# Energy of the molecule C₄H₁₀O (SMILES CCCOC): bounds proved in Lean

## Problem

I want rigorous lower and upper bounds on the ground-state energy of the molecule C₄H₁₀O (SMILES CCCOC), in hartree. It has 42 electrons, whose total spin is free. The Hamiltonian is the nonrelativistic Coulomb one, with fixed point nuclei, and the energy includes their repulsion. The Lean file below gives their positions in bohr.

## Result

The exact value is between -240.1607 and -232.1785. The bounds differ by 3.3% of the size of the lower one.

## The claim in Lean 4

```lean
import Mathlib

open MeasureTheory

abbrev Space := EuclideanSpace ℝ (Fin 3)

/-- `N` quantum particles: their masses, their potential energy, and a condition on their wave function. -/
structure Particles (N : ℕ) where
  mass : Fin N → ℝ
  potential : (Fin N → Space) → ℝ
  Allowed : ((Fin N → Space) → ℝ) → Prop

def Particles.IsState {N : ℕ} (S : Particles N) (ψ : (Fin N → Space) → ℝ) : Prop :=
  ContDiff ℝ (⊤ : ℕ∞) ψ ∧ HasCompactSupport ψ ∧ S.Allowed ψ ∧ ∫ x, ψ x ^ 2 = 1

noncomputable def kinetic {N : ℕ} (mass : Fin N → ℝ) (ψ : (Fin N → Space) → ℝ)
    (x : Fin N → Space) : ℝ :=
  ∑ i, ∑ k, fderiv ℝ ψ x (Pi.single i (EuclideanSpace.single k 1)) ^ 2 / (2 * mass i)

noncomputable def Particles.energy {N : ℕ} (S : Particles N) (ψ : (Fin N → Space) → ℝ) : ℝ :=
  ∫ x, (kinetic S.mass ψ x + S.potential x * ψ x ^ 2)

noncomputable def Particles.groundEnergy {N : ℕ} (S : Particles N) : ℝ :=
  sInf (S.energy '' {ψ | S.IsState ψ})

/-- The Pauli principle for electrons, of which the first `up` have spin up and the rest spin down. -/
def Pauli {N : ℕ} (up : ℕ) (ψ : (Fin N → Space) → ℝ) : Prop :=
  ∀ i j : Fin N, i ≠ j → (i.val < up ↔ j.val < up) → ∀ x, ψ (x ∘ Equiv.swap i j) = -ψ x

/-- The Coulomb energy of electrons at `x`, among nuclei given as (charge, position). -/
noncomputable def coulomb {N : ℕ} (nuclei : List (ℝ × Space)) (x : Fin N → Space) : ℝ :=
  ∑ i, ((∑ j ∈ Finset.Iio i, 1 / ‖x i - x j‖) - (nuclei.map fun n => n.1 / ‖x i - n.2‖).sum)

/-- The Coulomb repulsion of the nuclei, with each pair counted once. -/
noncomputable def nuclearRepulsion : List (ℝ × Space) → ℝ
  | [] => 0
  | n :: rest => (rest.map fun m => n.1 * m.1 / ‖n.2 - m.2‖).sum + nuclearRepulsion rest

/-- `N` electrons, `up` of them with spin up, among fixed nuclei. -/
noncomputable def molecule (N up : ℕ) (nuclei : List (ℝ × Space)) : Particles N where
  mass _ := 1
  potential x := coulomb nuclei x + nuclearRepulsion nuclei
  Allowed := Pauli up

/-- The same particles, with a further condition on their wave function. -/
def Particles.restrict {N : ℕ} (S : Particles N) (P : ((Fin N → Space) → ℝ) → Prop) : Particles N :=
  { S with Allowed := fun ψ => S.Allowed ψ ∧ P ψ }

/-- The same particles, with `V` added to their potential energy. -/
def Particles.perturb {N : ℕ} (S : Particles N) (V : (Fin N → Space) → ℝ) : Particles N :=
  { S with potential := fun x => S.potential x + V x }

/-- The energy levels, by the min-max principle. They are counted from 0, with multiplicity. -/
noncomputable def Particles.level {N : ℕ} (S : Particles N) (k : ℕ) : ℝ :=
  sInf {E | ∃ ψ : Fin (k + 1) → (Fin N → Space) → ℝ, ∀ c : Fin (k + 1) → ℝ, ∑ a, c a ^ 2 = 1 →
    S.IsState (∑ a, c a • ψ a) ∧ S.energy (∑ a, c a • ψ a) ≤ E}

noncomputable def mean {N : ℕ} (f ψ : (Fin N → Space) → ℝ) : ℝ :=
  ∫ x, f x * ψ x ^ 2

/-- The value of `A` in the ground state, or its least value if there are several: the lower limit of
`A ψ` as the energy of `ψ` tends to the lowest. -/
noncomputable def Particles.groundValue {N : ℕ} (S : Particles N) (A : ((Fin N → Space) → ℝ) → ℝ) : ℝ :=
  sSup {a | ∃ ε > 0, ∀ ψ, S.IsState ψ → S.energy ψ ≤ S.groundEnergy + ε → a ≤ A ψ}

noncomputable def nuclei : List (ℝ × Space) :=
  [(6, !₂[-0.003, -0.549, -4.657]), (6, !₂[0.005, 1.029, -2.251]), (6, !₂[0.001, -0.624, 0.107]),
   (8, !₂[-0.007, 0.948, 2.259]), (6, !₂[0.002, -0.406, 4.535]), (1, !₂[-1.677, -1.74, -4.737]),
   (1, !₂[1.657, -1.76, -4.734]), (1, !₂[0.006, 0.671, -6.31]), (1, !₂[1.674, 2.238, -2.198]),
   (1, !₂[-1.655, 2.249, -2.194]), (1, !₂[1.686, -1.85, 0.129]), (1, !₂[-1.678, -1.857, 0.119]),
   (1, !₂[-0.008, 0.984, 6.05]), (1, !₂[-1.674, -1.619, 4.701]), (1, !₂[1.694, -1.595, 4.7])]

noncomputable def quantity : ℝ :=
  (molecule 42 21 nuclei).groundEnergy

def Claim (bound : ℝ) : Prop :=
  bound ≤ quantity
```

## Numerical facts

These assertions were checked in ball arithmetic. The proof assumes them, as the proposition `Facts` about exact real numbers, with their definitions in the namespace `Numerics`. A body of `...` stands for an array in the certificate.

```python
bits = 80

# ---------- Sizes ----------
def dim(i: Nat) -> Nat: ...
def par(i: Nat) -> Real: ...
NG = dim(0)   # all Gaussians
M = dim(1)    # the basis comes first,
Mz = dim(2)   # then further fitting functions
oN = dim(3)   # where the nuclei are
oU = dim(4)   # where the basis of the upper bound is
nU = dim(5)
nSet = dim(6)
nK = dim(7)   # terms of the long-range kernel
nk = dim(8)   # terms of the inverse of the short-range kernel
nP = dim(9)   # groups of pair functions
ND = dim(10)
R2 = dim(11)
R1 = dim(12)
NS = dim(13)  # sites of density modes
NM = dim(14)
nV = dim(15)  # pieces of the potential
nVf = dim(16)
nO = dim(17)
nS1 = dim(18)
nS2 = dim(19)
nT = dim(20)  # inner nodes of the tree of boxes
nC = dim(21)
PI = pi
kap = exp(par(0))
dl = exp(par(1))
dc = exp(par(2))
th = 1 - dl - dc
assert 0 < th

# ---------- Gaussians ----------
def lex(i: Nat) -> Real: ...
def raw(i: Nat, k: Nat) -> Real: ...
@table(NG)
def ex(i: Nat) -> Real:
    return exp(lex(i))
@table(NG, 3)
def ce(i: Nat, k: Nat) -> Real:
    return raw(i, k) / 1000
def ds(i: Nat, j: Nat) -> Real:
    return (ce(i, 0) - ce(j, 0)) ** 2 + (ce(i, 1) - ce(j, 1)) ** 2 + (ce(i, 2) - ce(j, 2)) ** 2
@table(NG, 5)
def P(i: Nat, k: Nat) -> Real:
    return ex(i) * (ce(i, k) if k < 3 else 1 if k == 3 else ce(i, 0) ** 2 + ce(i, 1) ** 2 + ce(i, 2) ** 2)
def vo(a: Real) -> Real:
    return sqrt(PI / a) ** 3
def gi(x: Real, y: Real, z: Real, a: Real, c: Real) -> Real:
    return exp((x * x + y * y + z * z) / a - c) * sqrt(PI / a) ** 3
def o2(i: Nat, j: Nat) -> Real:
    return exp(-(ex(i) * ex(j) / (ex(i) + ex(j))) * ds(i, j)) * vo(ex(i) + ex(j))
def kn(i: Nat, j: Nat) -> Real:
    return ex(i) * ex(j) / (ex(i) + ex(j)) * (6 - 4 * (ex(i) * ex(j) / (ex(i) + ex(j))) * ds(i, j)) * o2(i, j)
@table(oU + nU, oU + nU)
def S(i: Nat, j: Nat) -> Real:
    return o2(i, j)
@table(oU + nU, oU + nU)
def pa(i: Nat, j: Nat) -> Real:
    return ex(i) + ex(j)
@table(oU + nU, oU + nU)
def pk(i: Nat, j: Nat) -> Real:
    return exp(-(ex(i) * ex(j) / (ex(i) + ex(j))) * ds(i, j))
@table(oU + nU, oU + nU, 3)
def pc(i: Nat, j: Nat, k: Nat) -> Real:
    return (ex(i) * ce(i, k) + ex(j) * ce(j, k)) / (ex(i) + ex(j))
def pd(i: Nat, j: Nat, k: Nat, l: Nat) -> Real:
    return (pc(i, j, 0) - pc(k, l, 0)) ** 2 + (pc(i, j, 1) - pc(k, l, 1)) ** 2 + (pc(i, j, 2) - pc(k, l, 2)) ** 2
def de(i: Nat, j: Nat) -> Real:
    return real(1) if i == j else real(0)
def tw(i: Nat, j: Nat) -> Real:
    return real(1) if i == j else real(2)

# ---------- Index sets, with their inverses ----------
def sz(t: Nat) -> Nat: ...
def bd(t: Nat) -> Nat: ...
def ix(t: Nat, a: Nat) -> Nat: ...
def iv(t: Nat, p: Nat) -> Nat: ...
assert all(all(ix(t, a) < bd(t) and iv(t, ix(t, a)) == a for a in range(sz(t))) and all(sz(t) <= iv(t, p) or ix(t, iv(t, p)) == p for p in range(bd(t))) for t in range(nSet))

# ---------- Nuclei ----------
def ZN(A: Nat) -> Real:
    return real(8) if A == 3 else real(6) if A < 5 else real(1)
def off(A: Nat, x: Real, y: Real, z: Real) -> Real:
    return abs(raw(oN + A, 0) - x) + abs(raw(oN + A, 1) - y) + abs(raw(oN + A, 2) - z)
assert off(0, -3, -549, -4657) == 0 and off(1, 5, 1029, -2251) == 0 and off(2, 1, -624, 107) == 0 and off(3, -7, 948, 2259) == 0 and off(4, 2, -406, 4535) == 0 and off(5, -1677, -1740, -4737) == 0 and off(6, 1657, -1760, -4734) == 0 and off(7, 6, 671, -6310) == 0 and off(8, 1674, 2238, -2198) == 0 and off(9, -1655, 2249, -2194) == 0 and off(10, 1686, -1850, 129) == 0 and off(11, -1678, -1857, 119) == 0 and off(12, -8, 984, 6050) == 0 and off(13, -1674, -1619, 4701) == 0 and off(14, 1694, -1595, 4700) == 0
En = sum(ZN(A) * ZN(B) / sqrt(ds(oN + A, oN + B)) for B in range(15) for A in range(B))

# ---------- Upper bound: one Slater determinant ----------
def uc(i: Nat, p: Nat) -> Real: ...
@table(21, nU)
def uS(i: Nat, q: Nat) -> Real:
    return sum(uc(i, p) * S(oU + p, oU + q) for p in range(nU))
@table(21, nU)
def ug(i: Nat, p: Nat) -> Real:
    return uc(i, p) - sum(sum(uS(i, q) * ug(j, q) for q in range(nU)) / sum(uS(j, q) * ug(j, q) for q in range(nU)) * ug(j, p) for j in range(i))
@table(21)
def un(i: Nat) -> Real:
    return sum(uS(i, q) * ug(i, q) for q in range(nU))
assert all(0 < un(i) for i in range(21))
@table(21, nU)
def uo(i: Nat, p: Nat) -> Real:
    return 1 / sqrt(un(i)) * ug(i, p)
@table(nU, nU)
def uD(p: Nat, q: Nat) -> Real:
    return sum(uo(i, p) * uo(i, q) for i in range(21))
def cp(a: Real, d: Real) -> Real:
    r = sqrt(d)
    return 2 / sqrt(PI) * sqrt(a) * boys(0, a * d) if d < 0.000000000001 else erf(sqrt(a) * r) / r
def er(p: Nat, q: Nat, r: Nat, s: Nat) -> Real:
    return S(p, q) * S(r, s) * cp(pa(p, q) * pa(r, s) / (pa(p, q) + pa(r, s)), pd(p, q, r, s))
def nu(p: Nat, q: Nat, i: Nat) -> Real:
    return S(p, q) * cp(pa(p, q), (pc(p, q, 0) - ce(i, 0)) ** 2 + (pc(p, q, 1) - ce(i, 1)) ** 2 + (pc(p, q, 2) - ce(i, 2)) ** 2)
def u4(p: Nat, q: Nat, r: Nat, s: Nat) -> Real:
    return (4 * uD(p, q) * uD(r, s) - uD(p, r) * uD(q, s) - uD(p, s) * uD(q, r)) * er(oU + p, oU + q, oU + r, oU + s)
# A quicker upper bound for u4, when it is tiny or the two charges are far apart.
@table(nU, nU)
def um(p: Nat, q: Nat) -> Real:
    return 2 / sqrt(PI) * sqrt(pa(oU + p, oU + q))
erf5 = erf(5)
def ux(x: Real, a: Real, d: Real) -> Real:
    return max(x, x * erf5) / sqrt(d) if 25.0001 < a * d else x * cp(a, d)
def u5(p: Nat, q: Nat, r: Nat, s: Nat) -> Real:
    x = (4 * uD(p, q) * uD(r, s) - uD(p, r) * uD(q, s) - uD(p, s) * uD(q, r)) * (S(oU + p, oU + q) * S(oU + r, oU + s))
    return 0.00000000001 if abs(x) * um(p, q) < 0.00000000001 else ux(x, pa(oU + p, oU + q) * pa(oU + r, oU + s) / (pa(oU + p, oU + q) + pa(oU + r, oU + s)), pd(oU + p, oU + q, oU + r, oU + s))
@table(nU, nU)
def u3(p: Nat, r: Nat) -> Real:
    return 0 if p < r else tw(p, r) * sum(tw(p, q) * sum(tw(r, s) * u5(p, q, r, s) for s in range(r + 1)) for q in range(p + 1))
upper = sum(uD(p, q) * kn(oU + p, oU + q) for p in range(nU) for q in range(nU)) - 2 * sum(ZN(A) * sum(uD(p, q) * nu(oU + p, oU + q, oN + A) for p in range(nU) for q in range(nU)) for A in range(15)) + sum(u3(p, r) for p in range(nU) for r in range(nU)) / 2 + En

# ---------- Inequalities in one variable ----------
def ng(w: Nat) -> Nat: ...
def sg(w: Nat, i: Nat) -> Real: ...
def gr(w: Nat, i: Nat) -> Real:
    return 0 if i == 0 else abs(sg(w, i))
def md(w: Nat, i: Nat) -> Real:
    return (gr(w, i) + gr(w, i + 1)) / 2
def lw(c: Real, b: Real, m: Real, s: Real) -> Real:
    return c * exp(-b * s) if c < 0 else c * exp(-b * m) * (1 - b * (s - m))
# 1/r is at least a sum of Gaussians, plus the inverse of another sum.
def lK(w: Nat, j: Nat) -> Real: ...
@table(nK)
def Kc(j: Nat) -> Real:
    return exp(lK(0, j))
@table(nK)
def Kb(j: Nat) -> Real:
    return exp(lK(1, j))
def kc(j: Nat) -> Real: ...
def kb(j: Nat) -> Real: ...
def km(i: Nat) -> Real: ...
c0 = par(3)
assert kb(0) <= 0 and all(kb(0) <= kb(j) for j in range(nk + 1))
assert all(0 < md(0, i) and 0.001 <= km(i) and all(km(i) <= sum(lw(kc(j), kb(j) - kb(0), md(0, i), gr(0, i + e)) for j in range(nk + 1)) and exp(kb(0) * gr(0, i)) / km(i) - c0 <= (3 - gr(0, i + e) / md(0, i)) / (2 * sqrt(md(0, i))) + sum(lw(-Kc(j), Kb(j), 0, gr(0, i + e)) for j in range(nK)) for e in range(2)) for i in range(ng(0)))
assert 1 <= kc(0) + sum(min(kc(j + 1), 0) * exp(-(kb(j + 1) - kb(0)) * gr(0, ng(0))) for j in range(nk)) and exp(kb(0) * gr(0, ng(0))) + sum(Kc(j) * exp(-Kb(j) * gr(0, ng(0))) for j in range(nK)) <= c0
# The mean field.
def mq(A: Nat, k: Nat) -> Real: ...
def ms(A: Nat, k: Nat) -> Real: ...
def Ka(j: Nat, s: Real) -> Real:
    return Kc(j) / sqrt(1 + Kb(j) * s) ** 3
def Ke(j: Nat, s: Real) -> Real:
    return Kb(j) / (1 + Kb(j) * s)
def KK(j: Nat, s: Real, d: Real) -> Real:
    return Ka(j, s) * exp(-Ke(j, s) * d)
Emf = sum(mq(A, k) * sum(mq(B, l) * KK(j, abs(ms(B, l)) + abs(ms(A, k)), ds(oN + B, oN + A)) for B in range(15) for l in range(3)) for A in range(15) for k in range(3) for j in range(nK))
# The screened nuclei are bounded by Gaussians.
def lr(A: Nat) -> Real: ...
def ac(A: Nat) -> Real: ...
def vn(s: Nat) -> Nat: ...
def vg(s: Nat, n: Nat) -> Nat: ...
def va(s: Nat, n: Nat) -> Nat: ...
def vc(s: Nat, n: Nat) -> Real: ...
assert all(0 <= vc(s, n) and va(s, n) < 15 and all(raw(vg(s, n), k) == raw(oN + va(s, n), k) for k in range(3)) for s in range(nV) for n in range(vn(s)))
def al(A: Nat, m: Real, x: Real) -> Real:
    return sum(lw(mq(A, k) * Ka(j, abs(ms(A, k))), Ke(j, abs(ms(A, k))), m, x) for k in range(3) for j in range(nK)) + sum(lw(vc(s, n), ex(vg(s, n)), m, x) if va(s, n) == A else 0 for s in range(nV) for n in range(vn(s))) + -(ZN(A) / sqrt(x + exp(lr(A)) ** 2))
assert all(-ac(A) <= al(A, md(1, i), gr(1, i + e)) for i in range(ng(1)) for A in range(15) for e in range(2))
assert all(ZN(A) / sqrt(gr(1, ng(1)) + exp(lr(A)) ** 2) <= ac(A) + sum(min(mq(A, k) * Ka(j, abs(ms(A, k))), 0) * exp(-Ke(j, abs(ms(A, k))) * gr(1, ng(1))) for k in range(3) for j in range(nK)) for A in range(15))
ka = 1 / real(2) - sum(ZN(A) * (1.5 * exp(lr(A))) for A in range(15))
assert 0 < ka
# Two bounds on the free resolvent.
def rn(w: Nat) -> Nat: ...
def rc(w: Nat, j: Nat) -> Real: ...
def rb(w: Nat, j: Nat) -> Real: ...
def re(w: Nat) -> Real: ...
assert all(all(0 <= rc(w, j) and 0 < rb(w, j) for j in range(rn(w))) and 1 / (ka * gr(2, ng(2)) + kap) <= re(w) and all(-re(w) <= sum(lw(rc(w, j), 1 / (4 * rb(w, j)), md(2, i), gr(2, i + e)) for j in range(rn(w))) + -(1 / (ka * gr(2, i + e) + kap)) for i in range(ng(2)) for e in range(2)) for w in range(2))

# ---------- Short range: pair functions ----------
# The set g lists the functions of group g, and the set nP + g lists their pairs.
def nn(k: Nat) -> Nat: ...
def ph(k: Nat, g: Nat, n: Nat, A: Nat) -> Real: ...
def ta(k: Nat, g: Nat, n: Nat, c: Nat) -> Real: ...
def tu(g: Nat, a: Nat, c: Nat) -> Real: ...
def tv0(g: Nat, a: Nat, c: Nat) -> Real: ...
mP = dim(22)
assert nP + nP <= nSet and all(bd(g) == M and bd(nP + g) == sz(g) * sz(g) and sz(nP + g) == ND for g in range(nP))
@table(nP, ND)
def dI(g: Nat, A: Nat) -> Nat:
    return ix(g, ix(nP + g, A) // sz(g))
@table(nP, ND)
def dJ(g: Nat, A: Nat) -> Nat:
    return ix(g, ix(nP + g, A) % sz(g))
assert all(0 < ex(dI(g, A)) + kb(0) and 0 < ex(dJ(g, A)) + kb(0) for g in range(nP) for A in range(ND))
def sn(k: Nat) -> Real:
    return real(1) if k == 0 else -1
def rt(k: Nat) -> Nat:
    return R2 + R1 if k == 0 else R2
def k1(c: Real, x: Real, d: Real) -> Real:
    return c * exp(x / d) / (d * sqrt(d))
def k2(m: Real, s: Real, x: Real) -> Real:
    return sum(k1(kc(j), x * kb(j), m + kb(j) * s) for j in range(nk + 1))
PI3 = PI ** 3
def k4(p: Nat, q: Nat, r: Nat, s: Nat) -> Real:
    m = pa(p, r) * pa(q, s)
    return pk(p, r) * pk(q, s) * PI3 * k2(m, pa(p, r) + pa(q, s), -m * pd(p, r, q, s))
def kx(x: Nat, a: Nat, b: Nat) -> Real:
    return k4(dI(a // ND, a % ND), dJ(a // ND, a % ND), dI(b // ND, b % ND), dJ(b // ND, b % ND)) if x == 0 else k4(dI(a // ND, a % ND), dJ(a // ND, a % ND), dJ(b // ND, b % ND), dI(b // ND, b % ND))
@table(nP * ND, nP * ND + 1)
def kt(a: Nat, b: Nat) -> Real:
    return kx(0, a, b) if b <= a else kx(1, b - 1, a)
@table(nP * ND + 1, nP * ND + 1)
def ks(a: Nat, b: Nat) -> Real:
    return 0 if a == b else tw(a - 1, b) * (kt(a - 1, b) + kt(b, a)) if b < a else tw(nP * ND - a - 1, nP * ND - b) * (kt(nP * ND - a - 1, nP * ND - b) - kt(nP * ND - b, nP * ND - a))
@table(2, nP * ND, nP, nn(0))
def kY(k: Nat, a: Nat, g: Nat, n: Nat) -> Real:
    return 0 if nn(k) <= n or a < g * ND else sum(0 if a < g * ND + B else (ks(a + 1, g * ND + B) if k == 0 else ks(nP * ND - a - 1, nP * ND - (g * ND + B))) * ph(k, g, n, B) for B in range(ND))
def kG(k: Nat, g: Nat, n: Nat, h: Nat, m: Nat) -> Real:
    return de(g, h) * (de(n, m) - sum(ta(k, g, n, c) * ta(k, g, m, c) for c in range(rt(k)))) - 2 * sum(ph(k, g, n, A) * kY(k, g * ND + A, h, m) for A in range(ND))
assert all(psd(nP * nn(k), lambda i, j: kG(k, i // nn(k), i % nn(k), j // nn(k), j % nn(k))) for k in range(2))
@table(nP, mP, R2 + R1)
def tv(g: Nat, a: Nat, c: Nat) -> Real:
    return tv0(g, a, c) if c < R2 else tu(g, a, c)
@table(nP, mP, mP)
def Sg(g: Nat, a: Nat, b: Nat) -> Real:
    return S(ix(g, a), ix(g, b))
@table(2, nP, nn(0), mP, R2 + R1)
def tt(k: Nat, g: Nat, n: Nat, a: Nat, c: Nat) -> Real:
    return ta(k, g, n, c) * tu(g, a, c)
@table(2, nP, nn(0), mP, mP)
def pX(k: Nat, g: Nat, n: Nat, a: Nat, b: Nat) -> Real:
    return (ph(k, g, n, iv(nP + g, a * sz(g) + b)) if iv(nP + g, a * sz(g) + b) < sz(nP + g) else 0) + sum(tt(k, g, n, a, c) * tv(g, b, c) for c in range(rt(k))) if n < nn(k) and a < sz(g) and b < sz(g) else 0
@table(2, nP, nn(0), mP, mP)
def pD(k: Nat, g: Nat, n: Nat, a: Nat, b: Nat) -> Real:
    return pX(k, g, n, a, b) + sn(k) * pX(k, g, n, b, a)
@table(2, nP, nn(0), mP, mP)
def pDS(k: Nat, g: Nat, n: Nat, a: Nat, d: Nat) -> Real:
    return sum(pD(k, g, n, a, b) * Sg(g, d, b) for b in range(sz(g))) if n < nn(k) and a < sz(g) and d < sz(g) else 0
@table(2, nP, mP, mP)
def pQ(k: Nat, g: Nat, a: Nat, c: Nat) -> Real:
    return 0 if a < c else tw(a, c) * sum(pDS(k, g, n, a, d) * pD(k, g, n, c, d) for n in range(nn(k)) for d in range(sz(g)))
@table(nP, R2 + R1)
def tn(g: Nat, c: Nat) -> Real:
    return (real(4) if c < R2 else real(2)) * sum(sum(Sg(g, a, b) * tv(g, b, c) for b in range(sz(g))) * tv(g, a, c) for a in range(sz(g)))
@table(nP, mP, mP)
def pF(g: Nat, a: Nat, b: Nat) -> Real:
    return pQ(0, g, a, b) + 3 * pQ(1, g, a, b) - (0 if a < b else tw(a, b) * sum(tn(g, c) * (tu(g, a, c) * tu(g, b, c)) for c in range(R2 + R1)))
EP = sum((pQ(0, g, a, b) + 3 * pQ(1, g, a, b)) * Sg(g, a, b) for g in range(nP) for a in range(sz(g)) for b in range(sz(g)))
def FP(p: Nat, q: Nat) -> Real:
    return sum((pF(g, iv(g, p), iv(g, q)) if iv(g, q) < sz(g) else 0) if iv(g, p) < sz(g) else 0 for g in range(nP))

# ---------- Long range: modes of density fluctuation ----------
def se(s: Nat) -> Nat: ...   # the set for the modes of a site
def sf(s: Nat) -> Nat: ...   # the set for fitting products
def sw(s: Nat) -> Nat: ...   # the weight for what is left
def lt(s: Nat) -> Real: ...
def nl(s: Nat) -> Nat: ...
def lj(s: Nat, l: Nat) -> Nat: ...
def lg(s: Nat, l: Nat) -> Nat: ...
def ls(s: Nat, l: Nat) -> Real: ...
def ly(s: Nat, a: Nat, l: Nat) -> Real: ...
def me(s: Nat, a: Nat, q: Nat) -> Real: ...   # NM nearly empty functions, then RF nearly full ones
def mb(s: Nat, a: Nat) -> Real: ...
def mp(s: Nat, a: Nat, k: Nat) -> Real: ...
def mA0(i: Nat, j: Nat) -> Real: ...
def mz(s: Nat, a: Nat, b: Nat) -> Real: ...
NL = dim(23)
RF = dim(29)
mE = dim(24)
mF = dim(25)
tau = exp(par(4))
lam0 = exp(par(5))
assert all(se(s) < nSet and bd(se(s)) == M and sf(s) < nSet and bd(sf(s)) == M and all(ex(sw(s)) < ex(ix(se(s), q)) for q in range(sz(se(s)))) and all(ex(sw(s)) < ex(ix(sf(s), q)) for q in range(sz(sf(s)))) and all(lj(s, l) < nK for l in range(nl(s))) for s in range(NS))
@table(NS * NM, NS * NM)
def mA(i: Nat, j: Nat) -> Real:
    return mA0(max(i, j), min(i, j))
@table(NS, NL, NS, NL)
def KL(s: Nat, l: Nat, t: Nat, m: Nat) -> Real:
    return KK(lj(s, l), abs(ls(s, l)) + abs(ls(t, m)), ds(lg(s, l), lg(t, m))) if lj(s, l) == lj(t, m) else 0
@table(NS, NL, NS, NM)
def Ky(s: Nat, l: Nat, t: Nat, c: Nat) -> Real:
    return sum(ly(t, c, m) * KL(s, l, t, m) for m in range(nl(t)))
def mV(s: Nat, a: Nat, t: Nat, c: Nat) -> Real:
    return sum(ly(s, a, l) * Ky(s, l, t, c) for l in range(nl(s)))
assert psd(NS * NM, lambda i, j: mA(i, j) - (0 if i < j else tw(i, j) * sum(mA(i, k) * mA(j, k) for k in range(NS * NM))) - mV(i // NM, i % NM, j // NM, j % NM))
# A mode has two functions, x = 0 and x = 1.
@table(NS, NM, 2, mE)
def mu2(s: Nat, a: Nat, x: Nat, q: Nat) -> Real:
    return me(s, a, q) if x == 0 else sum(mp(s, a, k) * me(s, NM + k, q) for k in range(RF))
@table(NS, NM + RF, M)
def Se(t: Nat, c: Nat, p: Nat) -> Real:
    return sum(me(t, c, q) * S(p, ix(se(t), q)) for q in range(sz(se(t))))
@table(NS, NM + RF, NS, NM + RF)
def mS0(s: Nat, a: Nat, t: Nat, c: Nat) -> Real:
    return sum(me(s, a, q) * Se(t, c, ix(se(s), q)) for q in range(sz(se(s))))
@table(NS, NM + RF, NS, NM, 2)
def mS1(s: Nat, a: Nat, t: Nat, c: Nat, z: Nat) -> Real:
    return mS0(s, a, t, c) if z == 0 else sum(mp(t, c, k) * mS0(s, a, t, NM + k) for k in range(RF))
def mS(s: Nat, a: Nat, x: Nat, t: Nat, c: Nat, z: Nat) -> Real:
    return mS1(s, a, t, c, z) if x == 0 else sum(mp(s, a, k) * mS1(s, NM + k, t, c, z) for k in range(RF))
@table(NS, NL, 5)
def LP(s: Nat, l: Nat, k: Nat) -> Real:
    return Ke(lj(s, l), abs(ls(s, l))) / ex(lg(s, l)) * P(lg(s, l), k)
@table(NS, NL)
def yy(s: Nat, l: Nat) -> Real:
    return Ka(lj(s, l), abs(ls(s, l)))
@table(NS, NL, mE, RF)
def mR(s: Nat, l: Nat, q: Nat, k: Nat) -> Real:
    return -sum(mp(s, a, k) * (ly(s, a, l) * me(s, a, q)) for a in range(NM))
def lam(a: Nat) -> Real:
    return lam0 if a < NM else 1
@table(NS, M, 5)
def WP(s: Nat, p: Nat, k: Nat) -> Real:
    return P(p, k) - P(sw(s), k)
# Test functions: the basis, and then the weighted fitting functions.
@table(NS, M + mF, 5)
def TP(s: Nat, p: Nat, k: Nat) -> Real:
    return P(p, k) + P(sw(s), k) if p < M else WP(s, ix(sf(s), p - M), k)
@table(NS, NL, mE, 5)
def QP(s: Nat, l: Nat, q: Nat, k: Nat) -> Real:
    return LP(s, l, k) + WP(s, ix(se(s), q), k)
@table(NS, M + mF, NL, mE)
def g3(s: Nat, p: Nat, l: Nat, q: Nat) -> Real:
    return gi(QP(s, l, q, 0) + TP(s, p, 0), QP(s, l, q, 1) + TP(s, p, 1), QP(s, l, q, 2) + TP(s, p, 2), QP(s, l, q, 3) + TP(s, p, 3), QP(s, l, q, 4) + TP(s, p, 4)) if l < nl(s) and q < sz(se(s)) and p < M + sz(sf(s)) else 0
@table(NS, M + mF, NL, RF)
def gf(s: Nat, p: Nat, l: Nat, k: Nat) -> Real:
    return sum(me(s, NM + k, q) * g3(s, p, l, q) for q in range(sz(se(s))))
@table(NS, NM + RF, M + mF)
def gT(s: Nat, a: Nat, p: Nat) -> Real:
    return sum(yy(s, l) * (ly(s, a, l) * sum(mp(s, a, k) * gf(s, p, l, k) for k in range(RF)) if a < NM else sum(mR(s, l, q, a - NM) * g3(s, p, l, q) for q in range(sz(se(s))))) for l in range(nl(s)))
@table(NS, NL, NL, RF, RF)
def gL(s: Nat, l: Nat, m: Nat, k: Nat, j: Nat) -> Real:
    return 2 * lam0 * sum(ly(s, a, l) * ly(s, a, m) * mp(s, a, k) * mp(s, a, j) for a in range(NM)) if m <= l else 0
def gO(s: Nat, l: Nat, q: Nat, m: Nat, r: Nat) -> Real:
    return gi(QP(s, l, q, 0) + QP(s, m, r, 0), QP(s, l, q, 1) + QP(s, m, r, 1), QP(s, l, q, 2) + QP(s, m, r, 2), QP(s, l, q, 3) + QP(s, m, r, 3), QP(s, l, q, 4) + QP(s, m, r, 4))
@table(NS, NL, mE, mE)
def gR(s: Nat, l: Nat, q: Nat, r: Nat) -> Real:
    return sum(mR(s, l, q, k) * mR(s, l, r, k) for k in range(RF))
@table(NS, NL, NL)
def g4(s: Nat, l: Nat, m: Nat) -> Real:
    @table(mE, RF)
    def w(r: Nat, k: Nat) -> Real:
        return sum(gL(s, l, m, k, j) * me(s, NM + j, r) for j in range(RF))
    @table(mE, RF)
    def u(r: Nat, k: Nat) -> Real:
        return mR(s, l, r, k) + mR(s, m, r, k)
    return sum(tw(q, r) * ((sum(u(q, k) * u(r, k) + me(s, NM + k, q) * w(r, k) for k in range(RF)) - gR(s, l, q, r) - gR(s, m, q, r)) * gO(s, l, q, m, r)) for q in range(sz(se(s))) for r in range(q + 1)) if m <= l and l < nl(s) else 0
@table(NS, mF, mF)
def g0(s: Nat, b: Nat, c: Nat) -> Real:
    return gi(TP(s, M + b, 0) + TP(s, M + c, 0), TP(s, M + b, 1) + TP(s, M + c, 1), TP(s, M + b, 2) + TP(s, M + c, 2), TP(s, M + b, 3) + TP(s, M + c, 3), TP(s, M + b, 4) + TP(s, M + c, 4))
@table(NS)
def gN(s: Nat) -> Real:
    return sum(tw(l, m) * (yy(s, l) * yy(s, m) * g4(s, l, m)) for l in range(nl(s)) for m in range(l + 1)) / 2 + sum(lam(a) * sum(mz(s, a, b) * (sum(mz(s, a, c) * g0(s, c, b) for c in range(sz(sf(s)))) - 2 * gT(s, a, M + b)) for b in range(sz(sf(s)))) for a in range(NM + RF))
@table(M, NS, NM + RF)
def gZ(p: Nat, s: Nat, a: Nat) -> Real:
    return mz(s, a, iv(sf(s), p)) if iv(sf(s), p) < sz(sf(s)) else 0
@table(M, NS, NM + RF)
def gD(p: Nat, s: Nat, a: Nat) -> Real:
    return sqrt(lam(a) / (4 * tau)) * (gT(s, a, p) - sum(mz(s, a, b) * S(ix(sf(s), b), p) for b in range(sz(sf(s)))))
def gc(s: Nat, a: Nat) -> Real:
    return (tau + gN(s) / (4 * exp(lt(s)))) / lam(a)
# Coefficients of the products of a mode's two functions with another mode's.
@table(NS, NM, 2, NS, NM, 2)
def mC(s: Nat, a: Nat, x: Nat, t: Nat, c: Nat, z: Nat) -> Real:
    return mA(s * NM + a, t * NM + c) * ((-(1 / real(2) + mb(s, a)) if z == 0 else mb(s, a)) if x == 0 else (-mb(s, a) if z == 0 else 1 / real(2) + mb(s, a))) * mS(s, a, 1 - x, t, c, 1 - z)
def gE(p: Nat, s: Nat, a: Nat, x: Nat) -> Real:
    return mu2(s, a, x, iv(se(s), p)) if iv(se(s), p) < sz(se(s)) else 0
def mCe(s: Nat, a: Nat, x: Nat, q: Nat) -> Real:
    return sum(sum(mC(s, a, x, t, c, 0) * mu2(t, c, 0, iv(se(t), q)) + mC(s, a, x, t, c, 1) * mu2(t, c, 1, iv(se(t), q)) for c in range(NM)) if iv(se(t), q) < sz(se(t)) else 0 for t in range(NS))
@table(M, NS, NM, 2)
def gW(q: Nat, s: Nat, a: Nat, x: Nat) -> Real:
    return mCe(s, a, x, q) + ((1 + mb(s, a)) ** 2 * mS(s, a, 1, s, a, 1) * gE(q, s, a, 0) + 2 * (1 + mb(s, a)) * mb(s, a) * mS(s, a, 0, s, a, 1) * gE(q, s, a, 1) if x == 0 else mb(s, a) ** 2 * mS(s, a, 0, s, a, 0) * gE(q, s, a, 1))
@table(M, NS, NM + RF)
def gY(q: Nat, s: Nat, a: Nat) -> Real:
    return gZ(q, s, a) + gc(s, a) * (me(s, a, iv(se(s), q)) if iv(se(s), q) < sz(se(s)) else 0)
def FG(p: Nat, q: Nat) -> Real:
    return sum(sum(me(s, a, iv(se(s), p)) * gY(q, s, a) for a in range(NM + RF)) + sum(mu2(s, a, 0, iv(se(s), p)) * gW(q, s, a, 0) + mu2(s, a, 1, iv(se(s), p)) * gW(q, s, a, 1) for a in range(NM)) if iv(se(s), p) < sz(se(s)) else 0 for s in range(NS))

# ---------- The potential, in and out of the basis ----------
def vw(s: Nat) -> Nat: ...
def vf(s: Nat) -> Nat: ...
def vt(s: Nat) -> Real: ...
def vW0(s: Nat, p: Nat, a: Nat) -> Real: ...
def vm(s: Nat, p: Nat) -> Nat: ...
mN = dim(26)
mW = dim(27)
@table(nVf, M, mW)
def vW(s: Nat, p: Nat, a: Nat) -> Real:
    return 0 if vm(s, p) == 0 else vW0(s, p, a)
assert M <= Mz and all(vf(s) < nSet and bd(vf(s)) == Mz and all(ex(vw(s)) < ex(vg(s, n)) for n in range(vn(s))) and all(ex(vw(s)) < ex(ix(vf(s), a)) for a in range(sz(vf(s)))) for s in range(nV))
@table(nV)
def vi(s: Nat) -> Real:
    return 1 / exp(vt(s))
@table(nV, mN, 5)
def VP(s: Nat, n: Nat, k: Nat) -> Real:
    return P(vg(s, n), k) - P(vw(s), k)
@table(nV, mN, mN, 5)
def VV(s: Nat, n: Nat, m: Nat, k: Nat) -> Real:
    return VP(s, n, k) + VP(s, m, k)
@table(nVf, mW, 5)
def ZP(s: Nat, a: Nat, k: Nat) -> Real:
    return P(ix(vf(s), a), k) - P(vw(s), k)
@table(M, M, 5)
def PP(p: Nat, q: Nat, k: Nat) -> Real:
    return P(p, k) + P(q, k)
def vU(s: Nat, p: Nat, q: Nat) -> Real:
    return sum(vc(s, n) * gi(P(vg(s, n), 0) + PP(p, q, 0), P(vg(s, n), 1) + PP(p, q, 1), P(vg(s, n), 2) + PP(p, q, 2), P(vg(s, n), 3) + PP(p, q, 3), P(vg(s, n), 4) + PP(p, q, 4)) for n in range(vn(s))) + vi(s) * sum(tw(n, m) * (vc(s, n) * vc(s, m) * gi(VV(s, n, m, 0) + PP(p, q, 0), VV(s, n, m, 1) + PP(p, q, 1), VV(s, n, m, 2) + PP(p, q, 2), VV(s, n, m, 3) + PP(p, q, 3), VV(s, n, m, 4) + PP(p, q, 4))) for n in range(vn(s)) for m in range(n + 1))
# Small entries are bounded by the diagonal ones.
@table(M, nV)
def vd(p: Nat, s: Nat) -> Real:
    return sqrt(vU(s, p, p) / S(p, p))
cut = exp(par(6))
@table(M, M)
def vT(p: Nat, q: Nat) -> Real:
    return 0 if p < q else tw(p, q) * sum(0 if vd(p, s) * vd(q, s) < cut else vU(s, p, q) for s in range(nV))
def vx(s: Nat, p: Nat, q: Nat) -> Real:
    return vd(p, s) * vd(q, s) if vd(p, s) * vd(q, s) < cut else 0
@table(M)
def ve(p: Nat) -> Real:
    return sum(vx(s, p, q) for q in range(M) for s in range(nV))
@table(nVf, mW, mW)
def v0(s: Nat, a: Nat, b: Nat) -> Real:
    return gi(ZP(s, a, 0) + ZP(s, b, 0), ZP(s, a, 1) + ZP(s, b, 1), ZP(s, a, 2) + ZP(s, b, 2), ZP(s, a, 3) + ZP(s, b, 3), ZP(s, a, 4) + ZP(s, b, 4))
@table(nVf, M, mW)
def vY(s: Nat, q: Nat, a: Nat) -> Real:
    return sum(v0(s, a, b) * vW(s, q, b) for b in range(sz(vf(s)))) - 2 * sum(vc(s, n) * gi(ZP(s, a, 0) + (VP(s, n, 0) + P(q, 0)), ZP(s, a, 1) + (VP(s, n, 1) + P(q, 1)), ZP(s, a, 2) + (VP(s, n, 2) + P(q, 2)), ZP(s, a, 3) + (VP(s, n, 3) + P(q, 3)), ZP(s, a, 4) + (VP(s, n, 4) + P(q, 4))) for n in range(vn(s))) if a < sz(vf(s)) else 0

# ---------- The resolvent outside the basis ----------
def cm(w: Nat) -> Nat: ...
def cl(w: Nat, k: Nat) -> Nat: ...
def cC(w: Nat, k: Nat, p: Nat) -> Real: ...
@table(M, M)
def H(p: Nat, q: Nat) -> Real:
    return ka * kn(p, q) + kap * S(p, q)
@table(2, M, M)
def HC(w: Nat, l: Nat, p: Nat) -> Real:
    return sum(cC(w, l, q) * H(p, q) for q in range(min(cl(w, l), M)))
assert all(psd(cm(w), lambda k, l: de(k, l) - (0 if k < l else tw(k, l) * sum(cC(w, l, p) * HC(w, k, p) for p in range(min(cl(w, l), M))))) for w in range(2))
@table(2, rn(0))
def rv(w: Nat, j: Nat) -> Real:
    return rc(w, j) / vo(rb(w, j))
def t2(a: Real, b: Real, c: Real, d: Real) -> Real:
    return (PI / sqrt(a * b + c * (a + b))) ** 3 * exp(-(a * b * c / (a * b + c * (a + b))) * d)
@table(Mz, cm(0))
def SC(i: Nat, k: Nat) -> Real:
    return sum(cC(0, k, p) * S(i, p) for p in range(min(cl(0, k), M)))
@table(Mz, Mz)
def Gl(i: Nat, l: Nat) -> Real:
    return 0 if i < l else sum(rv(0, j) * t2(ex(i), ex(l), rb(0, j), ds(i, l)) for j in range(rn(0))) + re(0) * S(i, l) - sum(SC(i, k) * SC(l, k) for k in range(cm(0)))
@table(Mz, Mz)
def Gp(i: Nat, l: Nat) -> Real:
    return 1 / dl * Gl(max(i, l), min(i, l))

# ---------- The one-electron inequality ----------
def fO(p: Nat, k: Nat) -> Real: ...
def fS(p: Nat, k: Nat) -> Real: ...
def fB0(p: Nat, q: Nat) -> Real: ...
EO = sum(sum(S(p, q) * fO(q, k) for q in range(M)) * fO(p, k) for k in range(nO) for p in range(M))
@table(M, M)
def fB(p: Nat, q: Nat) -> Real:
    return Gp(p, q) + fB0(max(p, q), min(p, q))
@table(M, nS1)
def SP(p: Nat, k: Nat) -> Real:
    return sum(fS(q, k) * S(q, p) for q in range(M))
@table(M, Mz)
def fZ(p: Nat, i: Nat) -> Real:
    return sum(vW(s, p, iv(vf(s), i)) if iv(vf(s), i) < sz(vf(s)) else 0 for s in range(nV)) - (sum(fS(i, k) * SP(p, k) for k in range(nS1)) if i < M else 0)
@table(M, Mz)
def GZ(p: Nat, i: Nat) -> Real:
    return sum(Gp(i, l) * fZ(p, l) for l in range(Mz))
@table(M, M)
def fA(p: Nat, q: Nat) -> Real:
    return H(p, q) - vT(p, q) - sum(0 if vm(s, p) == 0 else vi(s) * sum(vW(s, p, a) * vY(s, q, a) for a in range(sz(vf(s)))) for s in range(nV)) - de(p, q) * (ve(p) * S(p, p)) - (0 if p < q else tw(p, q) * sum(gD(p, s, a) * gD(q, s, a) for s in range(NS) for a in range(NM + RF))) + sum(SP(p, k) * SP(q, k) for k in range(nS1)) - (0 if p < q else tw(p, q) * sum(fZ(p, i) * GZ(q, i) for i in range(Mz)))
assert psd(M + M, lambda i, j: (fA(i, j) if j < M else 0) if i < M else -2 * (S(i - M, j) + GZ(j, i - M)) if j < M else fB(i - M, j - M) - Gp(i - M, j - M))
@table(M, M)
def fF(p: Nat, q: Nat) -> Real:
    return FP(p, q) - FG(p, q) + sum(fO(p, k) * fO(q, k) for k in range(nO)) - sum(fS(p, k) * fS(q, k) for k in range(nS1))
@table(M, M)
def fN0(p: Nat, q: Nat) -> Real:
    return 0 if p < q else sum(fS(p, nS1 + k) * fS(q, nS1 + k) for k in range(nS2)) - (fF(p, q) + fF(q, p)) / 2
@table(M, M)
def fN(p: Nat, q: Nat) -> Real:
    return fN0(max(p, q), min(p, q))
@table(M, M)
def BN(p: Nat, q: Nat) -> Real:
    return sum(fB(p, r) * fN(q, r) for r in range(M))
assert psd(M + M, lambda i, j: (fF(i, j) + 2 * fN(j, i) if j < M else 0) if i < M else -2 * BN(i - M, j) if j < M else fB(i - M, j - M))

# ---------- Boxes, for the attraction outside the basis ----------
def co(k: Nat, i: Nat) -> Real: ...
def bl(c: Nat, k: Nat) -> Nat: ...
def bh(c: Nat, k: Nat) -> Nat: ...
def ch(j: Nat) -> Nat: ...
def ci(j: Nat) -> Nat: ...
def ax(t: Nat) -> Nat: ...
def cu(c: Nat) -> Real: ...
nX = dim(28)
assert nC <= nT + 1 and all(ch(j) < 2 * nT and ci(ch(j)) == j for j in range(2 * nT))
assert all(co(k, bl(c, k)) < co(k, bh(c, k)) for c in range(2 * nT + 1) for k in range(3))
assert all(ax(t) < 3 and bl(ch(nT + t), ax(t)) == bh(ch(t), ax(t)) and all(bl(ch(t), k) == bl(nT + 1 + t, k) and bh(ch(nT + t), k) == bh(nT + 1 + t, k) and (k == ax(t) or bl(ch(nT + t), k) == bl(nT + 1 + t, k) and bh(ch(t), k) == bh(nT + 1 + t, k)) for k in range(3)) for t in range(nT))
def gap(k: Nat, i: Nat) -> Real:
    return max(0, min(ce(i, k) - co(k, bl(2 * nT, k)), co(k, bh(2 * nT, k)) - ce(i, k))) ** 2
def gm(c: Nat, i: Nat) -> Real:
    return exp(-ex(i) * (sum(max(0, max(co(k, bl(c, k)) - ce(i, k), ce(i, k) - co(k, bh(c, k)))) ** 2 for k in range(3)) if c < nT + 1 else min(gap(0, i), min(gap(1, i), gap(2, i)))))
assert all(sum(sum(vc(s, n) * gm(c, vg(s, n)) for n in range(vn(s))) + exp(vt(s)) * gm(c, vw(s)) ** 2 for s in range(nV)) + sum(exp(lt(s)) * gm(c, sw(s)) ** 2 for s in range(NS)) <= th * kap + (cu(c) if c < nC else 0) for c in range(nT + 2))
assert all(0 < cu(c) and all(cu(c) * ((co(k, bh(c, k)) - co(k, bl(c, k))) / 3.14) ** 2 <= th * ka for k in range(3)) for c in range(nC))
def j1(b: Real, u: Real) -> Real:
    return sqrt(PI) / (2 * sqrt(b)) * erf(sqrt(b) * u)
@table(3, nX, M)
def c1(k: Nat, i: Nat, p: Nat) -> Real:
    return j1(ex(p), co(k, i) - ce(p, k))
def j2(b: Real, u: Real) -> Real:
    return u * j1(b, u) + exp(-b * u ** 2) / (2 * b)
@table(3, nX, nX, rn(1))
def c2(k: Nat, i: Nat, l: Nat, j: Nat) -> Real:
    return j2(rb(1, j), co(k, l) - co(k, i))
@table(nC, M)
def cS(c: Nat, p: Nat) -> Real:
    return prod(c1(k, bh(c, k), p) - c1(k, bl(c, k), p) for k in range(3))
@table(nC, cm(1))
def cB(c: Nat, k: Nat) -> Real:
    return sum(cC(1, k, p) * cS(c, p) for p in range(min(cl(1, k), M)))
def cG(c: Nat, d: Nat) -> Real:
    return sum(rv(1, j) * prod(c2(k, bh(c, k), bl(d, k), j) - c2(k, bh(c, k), bh(d, k), j) - (c2(k, bl(c, k), bl(d, k), j) - c2(k, bl(c, k), bh(d, k), j)) for k in range(3)) for j in range(rn(1)))
# The Gram matrix of cB is taken from a rounded copy, in integers.
def search(x: Real, lo: Nat, k: Nat) -> Nat:
    return lo if k == 0 else search(x, lo if x < lo + 2 ** (k - 1) else lo + 2 ** (k - 1), k - 1)
@table(nC)
def cz(c: Nat) -> Real:
    return sqrt(prod(co(k, bh(c, k)) - co(k, bl(c, k)) for k in range(3)) / cu(c)) / 4194304
@table(nC, cm(1))
def cq(c: Nat, k: Nat) -> Nat:
    return search(cB(c, k) / cz(c) + 8388608.5, 0, 24)
assert all(abs(cB(c, k) - cz(c) * (real(cq(c, k)) - 8388608)) <= cz(c) for c in range(nC) for k in range(cm(1)))
@table(nC)
def cr(c: Nat) -> Nat:
    return sum(cq(c, k) for k in range(cm(1)))
def cQ(c: Nat, d: Nat) -> Real:
    return cz(c) * cz(d) * (real(sum(cq(c, k) * cq(d, k) for k in range(cm(1))) + cm(1) * (8388608 * 8388608)) - real(8388608 * (cr(c) + cr(d))))
assert psd(nC, lambda c, d: ((dc / cu(c) - re(1)) * prod(co(k, bh(c, k)) - co(k, bl(c, k)) for k in range(3)) if c == d else 0) - (0 if c < d else tw(c, d) * cG(c, d)) + ((0 if c < d else tw(c, d) * (0.99995 * cQ(c, d))) - (real(20000) * cm(1) * nC * cz(c) ** 2 if c == d else 0)))

lower = En - Emf / 2 - 21 * sum(Kc(j) for j in range(nK)) - 882 * abs(c0) - EP - 2 * EO - 42 * (kap + sum(ac(A) for A in range(15)))
assert show(upper) < -232.1785
assert -240.1607 <= show(lower)
```

The certificate's arrays, by value or by size: nn = [15, 10]; ph: 2 × 5 × 15 × 1000; ta: 2 × 5 × 15 × 370; tu: 5 × 216 × 370; tv0: 5 × 216 × 240; uc: 21 × 150; se = [10, 12, 14, 16, 18, 20, 22, 24, 26, 28, 30, 32, 34, 36, 38, 40, 42]; sf = [11, 13, 15, 17, 19, 21, 23, 25, 27, 29, 31, 33, 35, 37, 39, 41, 43]; sw = [1335, 1336, 1337, 1338, 1339, 1340, 1341, 1342, 1343, 1344, 1345, 1346, 1347, 1348, 1349, 1350, 1351]; lt: 17; nl = [61, 61, 61, 61, 61, 61, 61, 61, 61, 61, 61, 61, 61, 61, 61, 61, 40]; lj: 17 × 61; lg: 17 × 61; ls: 17 × 61; ly: 17 × 46 × 61; me: 17 × 51 × 88; mb: 17 × 46; mp: 17 × 46 × 5; mA0: 782 × 782; mz: 17 × 51 × 230; fO: 889 × 19; fS: 889 × 183; fB0: 889 × 889; vm: 90 × 889; vn: 90; vg: 90 × 12; va: 90 × 12; vc: 90 × 12; vw: 90; vf: 90; vt: 90; vW0: 50 × 889 × 246; lr: 15; ac: 15; mq: 15 × 3; ms: 15 × 3; cm = [889, 380]; cl: 2 × 889; cC: 2 × 889 × 889; rn = [45, 17]; rc: 2 × 45; rb: 2 × 45; re = [3.629043880242623e-10, 4.809624633113892e-10]; co: 3 × 337; bl: 6379 × 3; bh: 6379 × 3; ax: 3189; ch: 6378; ci: 6378; cu: 3131; ng = [52740, 3996, 9000]; sg: 3 × 52741; lK: 2 × 32; kc: 9; kb: 9; km: 52740; lex: 2698; raw: 2698 × 3; sz: 134; bd: 134; ix: 134 × 1000; iv: 134 × 46656; par: 7; dim: 30.

The calls to `show` printed:

```text
[-232.1791977064274133564579 +/- 8.57e-9]
[-240.1299053481658408559897 +/- 3.41e-18]
```

## Proof

Comments that start with `-->` or `/->` are Lean's own output: what is new in the first goal and its hypotheses before the next tactic, apart from very long entries. In them, … is a subterm that hasn't changed since that goal or hypothesis was last shown.

```lean
theorem Facts.th (hF : Facts) : ((0 : ℝ) < Numerics.«th») := hF.1

-- Left out here: 9 repetitive declarations (set, off, un, …, al2).
theorem Facts.ka (hF : Facts) : ((0 : ℝ) < Numerics.«ka») := hF.2.2.2.2.2.2.2.2.2.2.1

-- Left out here: 17 repetitive declarations (res, pset, pex, …, cell).
theorem Facts.up (hF : Facts) : ((Numerics.«upper») < (-(232.1785 : ℝ))) := hF.2.2.2.2.2.2.2.2.2.2.2.2.2.2.2.2.2.2.2.2.2.2.2.2.2.2.2.2.1
theorem Facts.low (hF : Facts) : ((-(240.1607 : ℝ)) ≤ (Numerics.«lower»)) := hF.2.2.2.2.2.2.2.2.2.2.2.2.2.2.2.2.2.2.2.2.2.2.2.2.2.2.2.2.2.1

noncomputable section
open MeasureTheory Finset
namespace Z

section
variable {X : Type} [MeasureSpace X]

@[fun_prop] def Bd (f : X → ℝ) : Prop := Measurable f ∧ ∃ C, ∀ x, |f x| ≤ C

@[fun_prop] lemma Bd.const (c : ℝ) : Bd (fun _ : X => c) := ⟨measurable_const, |c|, fun _ => le_rfl⟩
@[fun_prop] lemma Bd.add {f g : X → ℝ} (hf : Bd f) (hg : Bd g) : Bd (fun x => f x + g x) := …  -- left out, as it's much like another proof
@[fun_prop] lemma Bd.mul {f g : X → ℝ} (hf : Bd f) (hg : Bd g) : Bd (fun x => f x * g x) := …  -- left out, as it's much like another proof
lemma Bd.sum {α} (s : Finset α) {f : α → X → ℝ} (h : ∀ a ∈ s, Bd (f a)) : Bd (fun x => ∑ a ∈ s, f a x) := …  -- left out, as it's much like another proof
lemma Bd.comp {Y : Type} [MeasureSpace Y] {f : X → ℝ} (hf : Bd f) {g : Y → X} (hg : Measurable g) :
    Bd (fun y => f (g y)) := ⟨hf.1.comp hg, hf.2.imp fun _ h _ => h _⟩
lemma Bd.int {f g : X → ℝ} (hf : Bd f) (hg : Integrable g) : Integrable (fun x => f x * g x) := by
  obtain ⟨a, C, hC⟩ := hf
  exact hg.bdd_mul a.aestronglyMeasurable (ae_of_all _ hC)
lemma Bd.int' {f g : X → ℝ} (hf : Bd f) (hg : Integrable g) : Integrable (fun x => g x * f x) := by
  simpa only [mul_comm] using hf.int hg

variable (X) in
def niceSub : Submodule ℝ (X → ℝ) where
  carrier := {f | Bd f ∧ Integrable f volume}
  add_mem' a b := ⟨a.1.add b.1, a.2.add b.2⟩
  zero_mem' := ⟨Bd.const 0, integrable_zero _ _ _⟩
  smul_mem' c _ a := ⟨(Bd.const c).mul a.1, a.2.smul c⟩

variable (X) in
/-- Bounded integrable functions. -/
def V : Type := niceSub X
instance : AddCommGroup (V X) := inferInstanceAs (AddCommGroup (niceSub X))
instance : Module ℝ (V X) := inferInstanceAs (Module ℝ (niceSub X))
instance : FunLike (V X) X ℝ := ⟨fun f => f.1, fun _ _ h => Subtype.ext h⟩
def V.mk (f : X → ℝ) (h : Bd f) (h' : Integrable f) : V X := ⟨f, h, h'⟩
@[simp] lemma V.mk_apply (f : X → ℝ) (h h') (x : X) : V.mk f h h' x = f x := rfl
@[ext] lemma V.ext {f g : V X} (h : ∀ x, f x = g x) : f = g := DFunLike.ext _ _ h
@[fun_prop] lemma V.bd (f : V X) : Bd (fun x => f x) := f.2.1
lemma V.int (f : V X) : Integrable (fun x => f x) := f.2.2
@[fun_prop] lemma V.meas (f : V X) : Measurable (fun x => f x) := f.2.1.1
@[simp] lemma V.add_apply (f g : V X) (x : X) : (f + g) x = f x + g x := rfl
@[simp] lemma V.sub_apply (f g : V X) (x : X) : (f - g) x = f x - g x := rfl
@[simp] lemma V.neg_apply (f : V X) (x : X) : (-f) x = - f x := rfl
@[simp] lemma V.zero_apply (x : X) : (0 : V X) x = 0 := rfl
@[simp] lemma V.smul_apply (c : ℝ) (f : V X) (x : X) : (c • f) x = c * f x := rfl
@[simp] lemma V.sum_apply {α} (s : Finset α) (f : α → V X) (x : X) : (∑ a ∈ s, f a) x = ∑ a ∈ s, f a x := by
  classical
  induction s using Finset.induction_on <;> simp [*]
lemma V.int2 (f g : V X) : Integrable (fun x => f x * g x) := f.bd.int g.int

def ip : V X →ₗ[ℝ] V X →ₗ[ℝ] ℝ := LinearMap.mk₂ ℝ (fun f g => ∫ x, f x * g x)
  (fun f g h => by simp [add_mul, integral_add (f.int2 h) (g.int2 h)])
  (fun c f g => by simp [mul_assoc, integral_const_mul])
  (fun f g h => by simp [mul_add, integral_add (f.int2 g) (f.int2 h)])
  (fun c f g => by simp [mul_left_comm _ c, integral_const_mul])
lemma ip_def (f g : V X) : ip f g = ∫ x, f x * g x := rfl
lemma ip_comm (f g : V X) : ip f g = ip g f := by simp only [ip_def, mul_comm]
lemma ip_nn (f : V X) : 0 ≤ ip f f := integral_nonneg fun _ => mul_self_nonneg _

open Classical in
/-- Multiplication by a bounded function. -/
def mu (w : X → ℝ) : V X →ₗ[ℝ] V X := if h : Bd w then
  { toFun := fun f => V.mk (fun x => w x * f x) (h.mul f.bd) (h.int f.int)
    map_add' := fun f g => by ext; /-> x✝ : X  ⊢ (V.mk (fun x => w x * (f + g) x) ⋯ ⋯) x✝ = (V.mk (fun x => w x * f x) ⋯ ⋯ + V.mk (fun x => w x * g x) ⋯ ⋯) x✝ -/ simp [mul_add]
    map_smul' := fun c f => by ext; simp [mul_left_comm] } else 0
lemma mu_apply {w : X → ℝ} (h : Bd w) (f : V X) (x : X) : mu w f x = w x * f x := by simp [mu, h]
lemma ip_mu (w : X → ℝ) (f g : V X) : ip (mu w f) g = ip f (mu w g) := by
  by_cases h : Bd w
  --> h : Bd w
  · simp only [ip_def, mu_apply h]; congr; ext; /-> x✝ : X  ⊢ w x✝ * f x✝ * g x✝ = f x✝ * (w x✝ * g x✝) -/ ring
  --> h : ¬Bd w
  · simp [mu, h]
lemma ip_mu_nn {w : X → ℝ} (hw : ∀ x, 0 ≤ w x) (f : V X) : 0 ≤ ip f (mu w f) := by
  by_cases h : Bd w
  --> h : Bd w
  · simp only [ip_def, mu_apply h]
    --> ⊢ 0 ≤ ∫ (x : X), f x * (w x * f x)
    exact integral_nonneg fun x => by have := mul_nonneg (hw x) (mul_self_nonneg (f x)); simp only [Pi.zero_apply]; /-> x : X;  this : 0 ≤ w x * (f x * f x)  ⊢ 0 ≤ f x * (w x * f x) -/ linarith
  --> h : ¬Bd w
  · simp [mu, h]

/-- Finite linear combinations of evaluations. -/
inductive Lin {α : Type} : ((α → ℝ) → ℝ) → Prop
  | ev (a : α) : Lin (fun g => g a)
  | zero : Lin (fun _ => 0)
  | add {f f' : (α → ℝ) → ℝ} : Lin f → Lin f' → Lin (fun g => f g + f' g)
  | mul (c : ℝ) {f : (α → ℝ) → ℝ} : Lin f → Lin (fun g => c * f g)

variable {α : Type} {f f' : (α → ℝ) → ℝ}
lemma Lin.sub (h : Lin f) (h' : Lin f') : Lin (fun g => f g - f' g) := by
  simpa [sub_eq_add_neg] using h.add (h'.mul (-1))
lemma Lin.sum {β} (s : Finset β) {f : β → (α → ℝ) → ℝ} (h : ∀ b, Lin (f b)) : Lin (fun g => ∑ b ∈ s, f b g) := by
  classical
  induction s using Finset.induction_on with
  --> ⊢ Lin fun g => ∑ b ∈ ∅, f b g
  | empty => simpa using Lin.zero
  --> a : β;  ha : a ∉ s;  ih : Lin fun g => ∑ b ∈ s, f b g  ⊢ Lin fun g => ∑ b ∈ insert a s, f b g
  | insert a s ha ih => simp only [sum_insert ha]; /-> ⊢ Lin fun g => f a g + ∑ b ∈ s, f b g -/ exact (h a).add ih
lemma Lin.map_sum (h : Lin f) {β} (s : Finset β) (g : β → α → ℝ) : f (fun a => ∑ b ∈ s, g b a) = ∑ b ∈ s, f (g b) := by
  induction h <;> simp [*, sum_add_distrib, mul_sum]
lemma Lin.map_integral (h : Lin f) (g : X → α → ℝ) (hg : ∀ a, Integrable (fun x => g x a)) :
    Integrable (fun x => f (g x)) ∧ f (fun a => ∫ x, g x a) = ∫ x, f (g x) := by
  induction h with
  --> a : α
  --> ⊢ Integrable (fun x => (fun g => g a) (g x)) volume ∧ ((fun g => g a) fun a => ∫ (x : X), g x a) = ∫ (x : X), (fun g => g a) (g x)
  | ev a => exact ⟨hg a, rfl⟩
  --> ⊢ Integrable (fun x => (fun x => 0) (g x)) volume ∧ ((fun x => 0) fun a => ∫ (x : X), g x a) = ∫ (x : X), (fun x => 0) (g x)
  | zero => simp
  --> a✝¹ : Lin f✝;  a✝ : Lin f'✝
  --> a : Integrable (fun x => f✝ (g x)) volume ∧ (f✝ fun a => ∫ (x : X), g x a) = ∫ (x : X), f✝ (g x)
  --> b : Integrable (fun x => f'✝ (g x)) volume ∧ (f'✝ fun a => ∫ (x : X), g x a) = ∫ (x : X), f'✝ (g x)
  --> ⊢ Integrable (fun x => (fun g => f✝ g + f'✝ g) (g x)) volume ∧ ((fun g => f✝ g + f'✝ g) fun a => ∫ (x : X), g x a) = ∫ (x : X), (fun g => f✝ g + f'✝ g) (g x)
  | add _ _ a b => exact ⟨a.1.add b.1, by simp only [a.2, b.2, integral_add a.1 b.1]⟩
  --> c : ℝ;  a✝ : Lin f✝
  --> a : Integrable (fun x => f✝ (g x)) volume ∧ (f✝ fun a => ∫ (x : X), g x a) = ∫ (x : X), f✝ (g x)
  --> ⊢ Integrable (fun x => (fun g => c * f✝ g) (g x)) volume ∧ ((fun g => c * f✝ g) fun a => ∫ (x : X), g x a) = ∫ (x : X), (fun g => c * f✝ g) (g x)
  | mul c _ a => exact ⟨a.1.const_mul c, by simp only [a.2, integral_const_mul]⟩
end

section
open Function
variable {X : Type} [MeasureSpace X] [SigmaFinite (volume : Measure X)] {ι : Type} [Fintype ι] [DecidableEq ι]

lemma mp_int {A B : Type} [MeasurableSpace A] [MeasurableSpace B] {μ : Measure A} {ν : Measure B} {T : A → B}
    (h : MeasurePreserving T μ ν) {f : B → ℝ} (hf : AEStronglyMeasurable f ν) : ∫ a, f (T a) ∂μ = ∫ b, f b ∂ν := by
  rw [← h.map_eq] at hf ⊢
  exact (integral_map h.measurable.aemeasurable hf).symm

lemma mp_perm (σ : Equiv.Perm ι) : MeasurePreserving (fun x : ι → X => x ∘ σ) volume volume :=
  (volume_measurePreserving_piCongrLeft (fun _ : ι => X) σ).symm

lemma mp_cons : MeasurePreserving (fun p : (ι → X) × X => fun o : Option ι => o.elim p.2 p.1) (volume.prod volume) volume := by
  have h : MeasurePreserving (MeasurableEquiv.piOptionEquivProd (fun _ : Option ι => X)).symm (volume.prod volume) volume :=
    ⟨MeasurableEquiv.measurable _, Measure.pi_map_piOptionEquivProd (fun _ : Option ι => (volume : Measure X))⟩
  --> h : MeasurePreserving (⇑(MeasurableEquiv.piOptionEquivProd fun x => X).symm) (volume.prod volume) volume
  convert h using 1
  --> ⊢ (fun p o => o.elim p.2 p.1) = ⇑(MeasurableEquiv.piOptionEquivProd fun x => X).symm
  ext p o; /-> p : (ι → X) × X;  o : Option ι  ⊢ o.elim p.2 p.1 = (MeasurableEquiv.piOptionEquivProd fun x => X).symm p o -/ cases o <;> rfl

lemma mp_uncons : MeasurePreserving (fun z : Option ι → X => (fun i => z (some i), z none)) volume (volume.prod volume) := by
  have h : MeasurePreserving (MeasurableEquiv.piOptionEquivProd (fun _ : Option ι => X)).symm (volume.prod volume) volume :=
    ⟨MeasurableEquiv.measurable _, Measure.pi_map_piOptionEquivProd (fun _ : Option ι => (volume : Measure X))⟩
  --> h : MeasurePreserving (⇑(MeasurableEquiv.piOptionEquivProd fun x => X).symm) (volume.prod volume) volume
  exact h.symm

lemma mp_upd (i : ι) : MeasurePreserving (fun p : (ι → X) × X => (update p.1 i p.2, p.1 i)) (volume.prod volume) (volume.prod volume) := by
  convert (mp_uncons (X := X)).comp ((mp_perm (Equiv.swap none (some i))).comp mp_cons) using 1
  --> ⊢ … = (fun z => (fun i => z (some i), z none)) ∘ (fun x => x ∘ ⇑(Equiv.swap none (some i))) ∘ fun p o => o.elim p.2 p.1
  ext p j
  --> p : (ι → X) × X;  j : ι  ⊢ (update p.1 i p.2, p.1 i).1 j = ((… ∘ …) p).1 j
  · by_cases h : j = i <;> simp [h, Equiv.swap_apply_def]
  --> p : (ι → X) × X  ⊢ (update p.1 i p.2, p.1 i).2 = ((… ∘ …) p).2
  · simp

lemma upd_int (i : ι) {F : (ι → X) → ℝ} {g : X → ℝ} (hF : Integrable F) (hg : Integrable g) :
    Integrable (fun p : (ι → X) × X => F (update p.1 i p.2) * g (p.1 i)) (volume.prod volume) :=
  (mp_upd i).integrable_comp_of_integrable (hF.mul_prod hg)

lemma slot (i : ι) {F : (ι → X) → ℝ} {g : X → ℝ} (hF : Integrable F) (hg : Integrable g) :
    Integrable (fun x => (∫ y, F (update x i y)) * g (x i)) ∧
    ∫ x, (∫ y, F (update x i y)) * g (x i) = (∫ x, F x) * ∫ y, g y := by
  have h := upd_int i hF hg
  --> h : Integrable (fun p => F (update p.1 i p.2) * g (p.1 i)) (volume.prod volume)
  constructor
  --> ⊢ Integrable (fun x => (∫ (y : X), F (update x i y)) * g (x i)) volume
  · simpa only [integral_mul_const] using h.integral_prod_left
  --> ⊢ ∫ (x : ι → X), (∫ (y : X), F (update x i y)) * g (x i) = (∫ (x : ι → X), F x) * ∫ (y : X), g y
  · rw [← integral_prod_mul, ← mp_int (mp_upd i) (hF.mul_prod hg).1, integral_prod _ h]
    --> ⊢ … = ∫ (x : ι → X) (y : X), F (update (x, y).1 i (x, y).2) * g ((x, y).1 i)
    simp only [integral_mul_const]

variable (X) in
class HasBump : Prop where
  out : ∃ g : X → ℝ, Integrable g ∧ (∀ x, 0 ≤ g x) ∧ 0 < ∫ x, g x

lemma lift1 [HasBump X] (i : ι) {F : (ι → X) → ℝ} (hF : Integrable F) (h : ∀ x, 0 ≤ ∫ y, F (update x i y)) : 0 ≤ ∫ x, F x := by
  obtain ⟨g, a, b, c⟩ := HasBump.out (X := X)
  --> g : X → ℝ;  a : Integrable g volume;  b : ∀ (x : X), 0 ≤ g x;  c : 0 < ∫ (x : X), g x
  refine nonneg_of_mul_nonneg_left ?_ c
  --> ⊢ 0 ≤ (∫ (x : ι → X), F x) * ∫ (x : X), g x
  rw [← (slot i hF a).2]
  --> ⊢ 0 ≤ ∫ (x : ι → X), (∫ (y : X), F (update x i y)) * g (x i)
  exact integral_nonneg fun x => mul_nonneg (h x) (b _)

lemma lift2 [HasBump X] {i j : ι} (hij : i ≠ j) {F : (ι → X) → ℝ} (hF : Integrable F)
    (h : ∀ x, 0 ≤ ∫ y, ∫ z, F (update (update x i y) j z)) : 0 ≤ ∫ x, F x := by
  obtain ⟨g, a, b, c⟩ := HasBump.out (X := X)
  --> g : X → ℝ;  a : Integrable g volume;  b : ∀ (x : X), 0 ≤ g x;  c : 0 < ∫ (x : X), g x
  refine nonneg_of_mul_nonneg_left ?_ c
  --> ⊢ 0 ≤ (∫ (x : ι → X), F x) * ∫ (x : X), g x
  rw [← (slot j hF a).2]
  --> ⊢ 0 ≤ ∫ (x : ι → X), (∫ (y : X), F (update x j y)) * g (x j)
  refine lift1 i (slot j hF a).1 fun x => ?_
  --> x : ι → X  ⊢ 0 ≤ ∫ (y : X), (∫ (y_1 : X), F (update (update x i y) j y_1)) * g (update x i y j)
  simp only [update_of_ne hij.symm, integral_mul_const]
  --> ⊢ 0 ≤ (∫ (a : X) (y : X), F (update (update x i a) j y)) * g (x j)
  exact mul_nonneg (h x) (b _)

lemma sl_int (i : ι) (v : V X) (F : V (ι → X)) (x : ι → X) : Integrable (fun y => v y * F (update x i y)) :=
  (F.bd.comp (measurable_update x)).int' v.int

def E0 (i : ι) (u v : V X) (F : V (ι → X)) : V (ι → X) :=
  V.mk (fun x => u (x i) * ∫ y, v y * F (update x i y)) (by
    --> ⊢ Bd fun x => u (x i) * ∫ (y : X), v y * F (update x i y)
    refine (u.bd.comp (measurable_pi_apply i)).mul ⟨?_, ?_⟩
    --> ⊢ Measurable fun x => ∫ (y : X), v y * F (update x i y)
    · exact (StronglyMeasurable.integral_prod_right' (f := fun p : (ι → X) × X => v p.2 * F (update p.1 i p.2))
        ((v.meas.comp measurable_snd).mul (F.meas.comp measurable_update')).stronglyMeasurable).measurable
    --> ⊢ ∃ C, ∀ (x : ι → X), |(fun x => ∫ (y : X), v y * F (update x i y)) x| ≤ C
    · obtain ⟨C, hC⟩ := F.bd.2
      --> C : ℝ;  hC : ∀ (x : ι → X), |(fun x => F x) x| ≤ C
      refine ⟨∫ y, |v y| * C, fun x => ?_⟩
      --> x : ι → X  ⊢ |(fun x => ∫ (y : X), v y * F (update x i y)) x| ≤ ∫ (y : X), |v y| * C
      rw [← Real.norm_eq_abs]
      --> ⊢ ‖(fun x => ∫ (y : X), v y * F (update x i y)) x‖ ≤ ∫ (y : X), |v y| * C
      refine norm_integral_le_of_norm_le (v.int.abs.mul_const C) (ae_of_all _ fun y => ?_)
      --> y : X  ⊢ ‖v y * F (update x i y)‖ ≤ |v y| * C
      rw [Real.norm_eq_abs, abs_mul]; gcongr; exact hC _) (by
    --> ⊢ Integrable (fun x => u (x i) * ∫ (y : X), v y * F (update x i y)) volume
    have := (slot i ((v.bd.comp (measurable_pi_apply i)).int F.int) u.int).1
    --> this : Integrable (fun x => (∫ (y : X), v (update x i y i) * F (update x i y)) * u (x i)) volume
    simpa [mul_comm (u _)] using this)

/-- The rank-one operator `|u⟩⟨v|` on slot `i`. -/
def E (i : ι) : V X →ₗ[ℝ] V X →ₗ[ℝ] V (ι → X) →ₗ[ℝ] V (ι → X) :=
  LinearMap.mk₂ ℝ (fun u v =>
    { toFun := E0 i u v
      map_add' := fun F G => by ext x; /-> x : ι → X  ⊢ (E0 i u v (F + G)) x = (E0 i u v F + E0 i u v G) x -/ simp [E0, mul_add, integral_add (sl_int i v F x) (sl_int i v G x)]
      map_smul' := fun c F => by ext x; simp [E0, mul_left_comm _ c, integral_const_mul] })
  (fun u u' v => by ext F x; /-> F : V (ι → X);  x : ι → X  ⊢ ({ toFun := E0 i (u + u') v, map_add' := ⋯, map_smul' := ⋯ } F) x = (({ toFun := E0 i u v, map_add' := ⋯, map_smul' := ⋯ } + { toFun := E0 i u' v, map_add' := ⋯, map_smul' := ⋯ }) F) x -/ simp [E0, add_mul])
  (fun c u v => by ext F x; /-> F : V (ι → X);  x : ι → X  ⊢ ({ toFun := E0 i (c • u) v, map_add' := ⋯, map_smul' := ⋯ } F) x = ((c • { toFun := E0 i u v, map_add' := ⋯, map_smul' := ⋯ }) F) x -/ simp [E0, mul_assoc])
  (fun u v v' => by ext F x; /-> F : V (ι → X);  x : ι → X  ⊢ ({ toFun := E0 i u (v + v'), map_add' := ⋯, map_smul' := ⋯ } F) x = (({ toFun := E0 i u v, map_add' := ⋯, map_smul' := ⋯ } + { toFun := E0 i u v', map_add' := ⋯, map_smul' := ⋯ }) F) x -/ simp [E0, add_mul, mul_add, integral_add (sl_int i v F x) (sl_int i v' F x)])
  (fun c u v => by ext F x; /-> F : V (ι → X);  x : ι → X  ⊢ ({ toFun := E0 i u (c • v), map_add' := ⋯, map_smul' := ⋯ } F) x = ((c • { toFun := E0 i u v, map_add' := ⋯, map_smul' := ⋯ }) F) x -/ simp [E0, mul_assoc, mul_left_comm _ c, integral_const_mul])

lemma E_apply (i : ι) (u v : V X) (F : V (ι → X)) (x : ι → X) :
    E i u v F x = u (x i) * ∫ y, v y * F (update x i y) := rfl

lemma ip_E (i : ι) (u v : V X) (F G : V (ι → X)) :
    ip F (E i u v G) = ∫ p : (ι → X) × X, F p.1 * v p.2 * (u (p.1 i) * G (update p.1 i p.2)) ∂(volume.prod volume) := by
  rw [integral_prod]
  --> ⊢ (ip F) ((((E i) u) v) G) = ∫ (x : ι → X) (y : X), F (x, y).1 * v (x, y).2 * (u ((x, y).1 i) * G (update (x, y).1 i (x, y).2))
  · simp only [ip_def, E_apply, ← integral_const_mul]; congr; ext x; congr; ext y; /-> x : ι → X;  y : X  ⊢ F x * (u (x i) * (v y * G (update x i y))) = F x * v y * (u (x i) * G (update x i y)) -/ ring
  --> ⊢ Integrable (fun p => F p.1 * v p.2 * (u (p.1 i) * G (update p.1 i p.2))) (volume.prod volume)
  · exact ((u.bd.comp (g := fun p : (ι → X) × X => p.1 i) (by fun_prop)).mul (G.bd.comp measurable_update')).int' (F.int.mul_prod v.int)

lemma E_adj (i : ι) (u v : V X) (F G : V (ι → X)) : ip (E i u v F) G = ip F (E i v u G) := by
  rw [ip_comm, ip_E, ip_E, ← mp_int (mp_upd i)]
  --> ⊢ ∫ (a : (ι → X) × X), G (update a.1 i a.2, a.1 i).1 * v (update a.1 i a.2, a.1 i).2 * (u ((update a.1 i a.2, a.1 i).1 i) * F (update (update a.1 i a.2, a.1 i).1 i (update a.1 i a.2, a.1 i).2)) ∂volume.prod volume = ∫ (p : (ι → X) × X), F p.1 * u p.2 * (v (p.1 i) * G (update p.1 i p.2)) ∂volume.prod volume
  · congr; ext p; simp; /-> p : (ι → X) × X  ⊢ G (update p.1 i p.2) * v (p.1 i) * (u p.2 * F p.1) = F p.1 * u p.2 * (v (p.1 i) * G (update p.1 i p.2)) -/ ring
  --> ⊢ AEStronglyMeasurable (fun p => G p.1 * v p.2 * (u (p.1 i) * F (update p.1 i p.2))) (volume.prod volume)
  · exact Measurable.aestronglyMeasurable (by fun_prop)

lemma E_E (i : ι) (u v u' v' : V X) (F : V (ι → X)) : E i u v (E i u' v' F) = ip v u' • E i u v' F := by
  ext x; /-> x : ι → X  ⊢ ((((E i) u) v) ((((E i) u') v') F)) x = ((ip v) u' • (((E i) u) v') F) x -/ simp [E_apply, ip_def, ← mul_assoc, integral_mul_const, mul_comm (u _)]

lemma E_E' {i j : ι} (h : i ≠ j) (u v u' v' : V X) (F : V (ι → X)) (x : ι → X) : E i u v (E j u' v' F) x =
    u (x i) * u' (x j) * ∫ p : X × X, v p.1 * v' p.2 * F (update (update x i p.1) j p.2) ∂(volume.prod volume) := by
  rw [integral_prod]
  --> ⊢ … = u (x i) * u' (x j) * ∫ (x_1 : X) (y : X), v (x_1, y).1 * v' (x_1, y).2 * F (update (update x i (x_1, y).1) j (x_1, y).2)
  · simp only [E_apply, update_of_ne h.symm, ← integral_const_mul]; congr; ext y; congr; ext z; /-> y z : X  ⊢ u (x i) * (v y * (u' (x j) * (v' z * F (update (update x i y) j z)))) = u (x i) * u' (x j) * (v y * v' z * F (update (update x i y) j z)) -/ ring
  --> ⊢ Integrable (fun p => v p.1 * v' p.2 * F (update (update x i p.1) j p.2)) (volume.prod volume)
  · exact (F.bd.comp (g := fun p : X × X => update (update x i p.1) j p.2) (by fun_prop)).int' (v.int.mul_prod v'.int)

lemma E_comm {i j : ι} (h : i ≠ j) (u v u' v' : V X) (F : V (ι → X)) : E i u v (E j u' v' F) = E j u' v' (E i u v F) := by
  ext x
  --> x : ι → X  ⊢ ((((E i) u) v) ((((E j) u') v') F)) x = ((((E j) u') v') ((((E i) u) v) F)) x
  rw [E_E' h, E_E' h.symm, ← integral_prod_swap, mul_comm (u _)]
  --> ⊢ u' (x j) * u (x i) * ∫ (z : X × X), v z.swap.1 * v' z.swap.2 * F (update (update x i z.swap.1) j z.swap.2) ∂volume.prod volume = u' (x j) * u (x i) * ∫ (p : X × X), v' p.1 * v p.2 * F (update (update x j p.1) i p.2) ∂volume.prod volume
  congr; ext p; /-> p : X × X  ⊢ v p.swap.1 * v' p.swap.2 * F (update (update x i p.swap.1) j p.swap.2) = … -/ simp [update_comm h, mul_comm]

def pe (σ : Equiv.Perm ι) : V (ι → X) →ₗ[ℝ] V (ι → X) where
  toFun F := V.mk (fun x => F (x ∘ σ)) (F.bd.comp (mp_perm σ).measurable) ((mp_perm σ).integrable_comp_of_integrable F.int)
  map_add' _ _ := rfl
  map_smul' _ _ := rfl
lemma pe_apply (σ : Equiv.Perm ι) (F : V (ι → X)) (x) : pe σ F x = F (x ∘ σ) := rfl
lemma pe_pe (σ τ : Equiv.Perm ι) (F : V (ι → X)) : pe σ (pe τ F) = pe (σ * τ) F := rfl
lemma pe_swap (i j : ι) (F : V (ι → X)) : pe (Equiv.swap i j) (pe (Equiv.swap i j) F) = F := by
  rw [pe_pe, Equiv.swap_mul_self]; /-> ⊢ (pe 1) F = F -/ rfl
lemma ip_pe (σ : Equiv.Perm ι) (F G : V (ι → X)) : ip (pe σ F) (pe σ G) = ip F G :=
  mp_int (mp_perm σ) (F.int2 G).1
lemma pe_E (σ : Equiv.Perm ι) (i : ι) (u v : V X) (F : V (ι → X)) : pe σ (E i u v F) = E (σ i) u v (pe σ F) := by
  ext x; /-> x : ι → X  ⊢ ((pe σ) ((((E i) u) v) F)) x = ((((E (σ i)) u) v) ((pe σ) F)) x -/ simp [pe_apply, E_apply, update_comp_equiv]

lemma E_mu (i j : ι) {w : X → ℝ} (hw : Bd w) (u v : V X) (F : V (ι → X)) :
    mu (fun x => w (x j)) (E i u v F) - E i u v (mu (fun x => w (x j)) F) = if j = i then E i (mu w u) v F - E i u (mu w v) F else 0 := by
  have h := hw.comp (measurable_pi_apply (X := fun _ : ι => X) j)
  --> h : Bd fun y => w (y j)
  ext x
  --> x : ι → X  ⊢ (… - …) x = (if j = i then … else 0) x
  split_ifs with e
  --> e : j = i  ⊢ … = ((((E i) ((mu w) u)) v) F - (((E i) u) ((mu w) v)) F) x
  · subst e; /-> ⊢ ((mu fun x => w (x j)) ((((E j) u) v) F) - (((E j) u) v) ((mu fun x => w (x j)) F)) x = ((((E j) ((mu w) u)) v) F - (((E j) u) ((mu w) v)) F) x -/ simp [E_apply, mu_apply h, mu_apply hw, mul_assoc, mul_left_comm]
  --> e : ¬j = i
  --> ⊢ ((mu fun x => w (x j)) ((((E i) u) v) F) - (((E i) u) v) ((mu fun x => w (x j)) F)) x = 0 x
  · simp [E_apply, mu_apply h, e, mul_left_comm _ (w _), integral_const_mul]

def tp (u : V X) : V (ι → X) →ₗ[ℝ] V (Option ι → X) where
  toFun F := V.mk (fun z => F (fun i => z (some i)) * u (z none)) ((F.bd.comp (by fun_prop)).mul (u.bd.comp (by fun_prop)))
    (mp_uncons.integrable_comp_of_integrable (F.int.mul_prod u.int))
  map_add' _ _ := by ext; /-> x✝ : Option ι → X  ⊢ (V.mk (fun z => ((x✝² + x✝¹) fun i => z (some i)) * u (z none)) ⋯ ⋯) x✝ = (V.mk (fun z => (x✝² fun i => z (some i)) * u (z none)) ⋯ ⋯ + V.mk (fun z => (x✝¹ fun i => z (some i)) * u (z none)) ⋯ ⋯) x✝ -/ simp [add_mul]
  map_smul' _ _ := by ext; /-> x✝ : Option ι → X  ⊢ (V.mk (fun z => ((x✝² • x✝¹) fun i => z (some i)) * u (z none)) ⋯ ⋯) x✝ = ((RingHom.id ℝ) x✝² • V.mk (fun z => (x✝¹ fun i => z (some i)) * u (z none)) ⋯ ⋯) x✝ -/ simp [mul_assoc]
lemma tp_apply (u : V X) (F : V (ι → X)) (z) : tp u F z = F (fun i => z (some i)) * u (z none) := rfl
lemma ip_tp (u v : V X) (F G : V (ι → X)) : ip (tp u F) (tp v G) = ip F G * ip u v := by
  rw [ip_def, ip_def, ip_def, ← integral_prod_mul, ← mp_int mp_cons (V.int2 _ _).1]
  --> ⊢ ∫ (a : (ι → X) × X), (((tp u) F) fun o => o.elim a.2 a.1) * ((tp v) G) fun o => o.elim a.2 a.1 ∂volume.prod volume = ∫ (z : (ι → X) × X), F z.1 * G z.1 * (u z.2 * v z.2) ∂volume.prod volume
  congr; ext p; simp [tp_apply]; /-> p : (ι → X) × X  ⊢ (F fun i => p.1 i) * u p.2 * ((G fun i => p.1 i) * v p.2) = F p.1 * G p.1 * (u p.2 * v p.2) -/ ring
lemma ip_tp_sw (i : ι) (u v : V X) (F G : V (ι → X)) :
    ip (tp u F) (pe (Equiv.swap none (some i)) (tp v G)) = ip F (E i v u G) := by
  rw [ip_E, ip_def, ← mp_int mp_cons (V.int2 _ _).1]
  --> ⊢ ∫ (a : (ι → X) × X), (((tp u) F) fun o => o.elim a.2 a.1) * … fun o => o.elim a.2 a.1 ∂volume.prod volume = ∫ (p : (ι → X) × X), F p.1 * u p.2 * (v (p.1 i) * G (update p.1 i p.2)) ∂volume.prod volume
  congr; ext p
  --> p : (ι → X) × X  ⊢ ((((tp u) F) fun o => o.elim p.2 p.1) * … fun o => o.elim p.2 p.1) = …
  have : (fun j => (Equiv.swap none (some i) (some j)).elim p.2 p.1) = update p.1 i p.2 := by
    ext j; /-> j : ι  ⊢ ((Equiv.swap none (some i)) (some j)).elim p.2 p.1 = update p.1 i p.2 j -/ by_cases h : j = i <;> simp [h, Equiv.swap_apply_def]
  simp [tp_apply, pe_apply, this, mul_comm]
lemma E_tp_some (i : ι) (u v w : V X) (F : V (ι → X)) : E (some i) u v (tp w F) = tp w (E i u v F) := by
  ext z
  --> z : Option ι → X  ⊢ ((((E (some i)) u) v) ((tp w) F)) z = ((tp w) ((((E i) u) v) F)) z
  have : ∀ y, (fun j => update z (some i) y (some j)) = update (fun j => z (some j)) i y := by
    intro y; ext j; /-> y : X;  j : ι  ⊢ update z (some i) y (some j) = update (fun j => z (some j)) i y j -/ by_cases h : j = i <;> simp [h]
  simp [tp_apply, E_apply, this, ← mul_assoc, integral_mul_const]
lemma E_tp_none (u v w : V X) (F : V (ι → X)) : E none u v (tp w F) = ip v w • tp u F := by
  ext z
  --> z : Option ι → X  ⊢ ((((E none) u) v) ((tp w) F)) z = ((ip v) w • (tp u) F) z
  simp [tp_apply, E_apply, ip_def, mul_left_comm (v _), integral_const_mul]; /-> ⊢ u (z none) * ((F fun i => z (some i)) * ∫ (a : X), v a * w a) = (∫ (x : X), v x * w x) * ((F fun i => z (some i)) * u (z none)) -/ ring
end
end Z
end

noncomputable section
open MeasureTheory Finset
namespace Z
section
open Function
variable {X : Type} [MeasureSpace X] [SigmaFinite (volume : Measure X)] {ι : Type} [Fintype ι] [DecidableEq ι]

def Anti (s : ι → Bool) (F : V (ι → X)) : Prop := ∀ i j, i ≠ j → s i = s j → pe (Equiv.swap i j) F = -F

def cl (s : ι → Bool) (σ : Bool) : Finset ι := univ.filter (s · = σ)
@[simp] lemma mem_cl (s : ι → Bool) (σ : Bool) (i : ι) : i ∈ cl s σ ↔ s i = σ := by simp [cl]
lemma sum_cl {M} [AddCommMonoid M] (s : ι → Bool) (f : ι → M) : ∑ i, f i = ∑ i ∈ cl s true, f i + ∑ i ∈ cl s false, f i := by
  rw [← sum_fiberwise univ s f, Fintype.sum_bool]; /-> ⊢ ∑ i with s i = true, f i + ∑ i with s i = false, f i = ∑ i ∈ cl s true, f i + ∑ i ∈ cl s false, f i -/ rfl

def dG (I : Finset ι) (u v : V X) : V (ι → X) →ₗ[ℝ] V (ι → X) := ∑ i ∈ I, E i u v
lemma dG_apply (I : Finset ι) (u v : V X) (F) : dG I u v F = ∑ i ∈ I, E i u v F := by simp [dG]
lemma dG_adj (I : Finset ι) (u v : V X) (F G) : ip (dG I u v F) G = ip F (dG I v u G) := by simp [dG_apply, E_adj]

def cre (I : Finset ι) (u : V X) : V (ι → X) →ₗ[ℝ] V (Option ι → X) :=
  tp u - ∑ i ∈ I, pe (Equiv.swap none (some i)) ∘ₗ tp u
lemma cre_apply (I : Finset ι) (u : V X) (F) : cre I u F = tp u F - ∑ i ∈ I, pe (Equiv.swap none (some i)) (tp u F) := by
  simp [cre]

def ext (s : ι → Bool) (σ : Bool) : Option ι → Bool := fun o => o.elim σ s

lemma swap_some (i j k : ι) : Equiv.swap (some i) (some j) (some k) = some (Equiv.swap i j k) :=
  (Option.some_injective ι).swap_apply i j k

lemma pe_conj (σ : Equiv.Perm ι) (a b : ι) (F : V (ι → X)) : pe σ (pe (Equiv.swap a b) F) = pe (Equiv.swap (σ a) (σ b)) (pe σ F) := by
  rw [pe_pe, pe_pe, Equiv.mul_swap_eq_swap_mul]

lemma cre_anti {s : ι → Bool} {F : V (ι → X)} (h : Anti s F) (σ : Bool) (u : V X) : Anti (ext s σ) (cre (cl s σ) u F) := by
  have h1 : ∀ i j, i ≠ j → s i = s j → pe (Equiv.swap (some i) (some j)) (tp u F) = - tp u F := by
    intro i j a b
    --> i j : ι;  a : i ≠ j;  b : s i = s j
    rw [← map_neg, ← h i j a b]; ext z
    --> z : Option ι → X
    --> ⊢ ((pe (Equiv.swap (some i) (some j))) ((tp u) F)) z = ((tp u) ((pe (Equiv.swap i j)) F)) z
    simp [pe_apply, tp_apply, swap_some, Equiv.swap_apply_of_ne_of_ne, comp_def]
  have h2 : ∀ j, s j = σ → pe (Equiv.swap none (some j)) (cre (cl s σ) u F) = - cre (cl s σ) u F := by
    intro j hj
    --> j : ι;  hj : s j = σ
    rw [cre_apply, ← add_sum_erase _ _ ((mem_cl s σ j).2 hj), map_sub, map_add, pe_swap, map_sum,
      sum_congr rfl (g := fun i => - pe (Equiv.swap none (some i)) (tp u F))]
    --> ⊢ (pe (Equiv.swap none (some j))) ((tp u) F) - ((tp u) F + ∑ i ∈ (cl s σ).erase j, -(pe (Equiv.swap none (some i))) ((tp u) F)) = -((tp u) F - ((pe (Equiv.swap none (some j))) ((tp u) F) + ∑ x ∈ (cl s σ).erase j, (pe (Equiv.swap none (some x))) ((tp u) F)))
    · rw [sum_neg_distrib]; /-> ⊢ … - ((tp u) F + -…) = -((tp u) F - ((pe (Equiv.swap none (some j))) ((tp u) F) + ∑ x ∈ (cl s σ).erase j, (pe (Equiv.swap none (some x))) ((tp u) F))) -/ abel
    --> ⊢ ∀ x ∈ (cl s σ).erase j, (pe (Equiv.swap none (some j))) ((pe (Equiv.swap none (some x))) ((tp u) F)) = -(pe (Equiv.swap none (some x))) ((tp u) F)
    · intro i hi
      --> i : ι;  hi : i ∈ (cl s σ).erase j
      --> ⊢ (pe (Equiv.swap none (some j))) ((pe (Equiv.swap none (some i))) ((tp u) F)) = -(pe (Equiv.swap none (some i))) ((tp u) F)
      simp only [mem_erase, mem_cl] at hi
      --> hi : i ≠ j ∧ s i = σ
      rw [← map_neg, ← h1 i j hi.1 (hi.2.trans hj.symm), pe_conj (Equiv.swap none (some i))]
      --> ⊢ … = (pe (Equiv.swap ((Equiv.swap none (some i)) (some i)) ((Equiv.swap none (some i)) (some j)))) ((pe (Equiv.swap none (some i))) ((tp u) F))
      simp [Equiv.swap_apply_of_ne_of_ne, hi.1.symm]
  rintro (_|i) (_|j) a b
  --> a : none ≠ none;  b : ext s σ none = ext s σ none
  --> ⊢ (pe (Equiv.swap none none)) ((cre (cl s σ) u) F) = -(cre (cl s σ) u) F
  · simp at a
  --> j : ι;  a : none ≠ some j;  b : ext s σ none = ext s σ (some j)
  --> ⊢ (pe (Equiv.swap none (some j))) ((cre (cl s σ) u) F) = -(cre (cl s σ) u) F
  · exact h2 j b.symm
  --> i : ι;  a : some i ≠ none;  b : ext s σ (some i) = ext s σ none
  --> ⊢ (pe (Equiv.swap (some i) none)) ((cre (cl s σ) u) F) = -(cre (cl s σ) u) F
  · rw [Equiv.swap_comm]; /-> ⊢ (pe (Equiv.swap none (some i))) ((cre (cl s σ) u) F) = -(cre (cl s σ) u) F -/ exact h2 i b
  --> i j : ι;  a : some i ≠ some j;  b : ext s σ (some i) = ext s σ (some j)
  --> ⊢ (pe (Equiv.swap (some i) (some j))) ((cre (cl s σ) u) F) = -(cre (cl s σ) u) F
  · have b' : s i = s j := b
    simp only [cre_apply, map_sub, map_sum, pe_conj (Equiv.swap (some i) (some j)), h1 i j (by simpa using a) b', map_neg, swap_some, sum_neg_distrib]
    --> ⊢ -(tp u) F - -∑ x ∈ cl s σ, (pe (Equiv.swap ((Equiv.swap (some i) (some j)) none) (some ((Equiv.swap i j) x)))) ((tp u) F) = -((tp u) F - ∑ i ∈ cl s σ, (pe (Equiv.swap none (some i))) ((tp u) F))
    rw [Equiv.swap_apply_of_ne_of_ne (by simp) (by simp),
      sum_equiv (Equiv.swap i j) (t := cl s σ) (g := fun k => pe (Equiv.swap none (some k)) (tp u F)) _ (fun _ _ => rfl)]
    --> ⊢ -(tp u) F - -… = -((tp u) F - ∑ i ∈ cl s σ, (pe (Equiv.swap none (some i))) ((tp u) F))
    · abel
    --> ⊢ ∀ (i_1 : ι), i_1 ∈ cl s σ ↔ (Equiv.swap i j) i_1 ∈ cl s σ
    · intro k; /-> k : ι  ⊢ k ∈ cl s σ ↔ (Equiv.swap i j) k ∈ cl s σ -/ simp [Equiv.apply_swap_eq_self b']

lemma ip_cre {s : ι → Bool} {F : V (ι → X)} (h : Anti s F) (σ : Bool) (u v : V X) (G : V (ι → X)) :
    ip (cre (cl s σ) u F) (cre (cl s σ) v G) = (#(cl s σ) + 1) * (ip u v * ip F G - ip F (dG (cl s σ) v u G)) := by
  rw [cre_apply _ v, map_sub, map_sum, sum_congr rfl (g := fun _ => - ip (cre (cl s σ) u F) (tp v G))]
  --> ⊢ (ip ((cre (cl s σ) u) F)) ((tp v) G) - ∑ x ∈ cl s σ, -(ip ((cre (cl s σ) u) F)) ((tp v) G) = …
  · rw [sum_const, ip_comm, cre_apply, ← dG_adj, ip_comm _ G, ip_comm _ G, ip_comm u]
    --> ⊢ (ip ((tp v) G)) ((tp u) F - ∑ i ∈ cl s σ, (pe (Equiv.swap none (some i))) ((tp u) F)) - #(cl s σ) • -(ip ((tp v) G)) ((tp u) F - ∑ i ∈ cl s σ, (pe (Equiv.swap none (some i))) ((tp u) F)) = (↑(#(cl s σ)) + 1) * ((ip v) u * (ip G) F - (ip G) ((dG (cl s σ) u v) F))
    simp [ip_tp, ip_tp_sw, dG_apply]; /-> ⊢ (ip G) F * (ip v) u - ∑ x ∈ cl s σ, (ip G) ((((E x) u) v) F) - ↑(#(cl s σ)) * (∑ x ∈ cl s σ, (ip G) ((((E x) u) v) F) - (ip G) F * (ip v) u) = (↑(#(cl s σ)) + 1) * ((ip v) u * (ip G) F - ∑ x ∈ cl s σ, (ip G) ((((E x) u) v) F)) -/ ring
  --> ⊢ ∀ x ∈ cl s σ, (ip ((cre (cl s σ) u) F)) ((pe (Equiv.swap none (some x))) ((tp v) G)) = -(ip ((cre (cl s σ) u) F)) ((tp v) G)
  · intro i hi
    --> i : ι;  hi : i ∈ cl s σ
    --> ⊢ (ip ((cre (cl s σ) u) F)) ((pe (Equiv.swap none (some i))) ((tp v) G)) = -(ip ((cre (cl s σ) u) F)) ((tp v) G)
    rw [← ip_pe (Equiv.swap none (some i)), pe_swap, cre_anti h σ u none (some i) (by simp) ((mem_cl _ _ _).1 hi).symm]; /-> ⊢ (ip (-(cre (cl s σ) u) F)) ((tp v) G) = -(ip ((cre (cl s σ) u) F)) ((tp v) G) -/ simp

lemma dG_cre (s : ι → Bool) (F : V (ι → X)) (σ τ : Bool) (u v w : V X) :
    dG (cl (ext s σ) τ) u v (cre (cl s σ) w F) =
      cre (cl s σ) w (dG (cl s τ) u v F) + (if σ = τ then ip v w else 0) • cre (cl s σ) u F := by
  have h1 : dG (cl (ext s σ) τ) u v (tp w F) = tp w (dG (cl s τ) u v F) + (if σ = τ then ip v w else 0) • tp u F := by
    rw [dG_apply, dG_apply, map_sum, cl, cl, sum_filter, sum_filter, Fintype.sum_option, add_comm]
    --> ⊢ ((∑ i, if ext s σ (some i) = τ then (((E (some i)) u) v) ((tp w) F) else 0) + if ext s σ none = τ then (((E none) u) v) ((tp w) F) else 0) = (∑ a, if s a = τ then (tp w) ((((E a) u) v) F) else 0) + …
    simp [ext, E_tp_some, E_tp_none]
  have h2 : ∀ i ∈ cl s σ, dG (cl (ext s σ) τ) u v (pe (Equiv.swap none (some i)) (tp w F)) =
      pe (Equiv.swap none (some i)) (dG (cl (ext s σ) τ) u v (tp w F)) := by
    intro i hi
    --> i : ι;  hi : i ∈ cl s σ
    simp only [dG_apply, map_sum, pe_E]
    --> ⊢ ∑ i_1 ∈ cl (ext s σ) τ, (((E i_1) u) v) … = ∑ x ∈ cl (ext s σ) τ, (((E ((Equiv.swap none (some i)) x)) u) v) ((pe (Equiv.swap none (some i))) ((tp w) F))
    refine (sum_equiv (Equiv.swap none (some i)) (fun k => ?_) (fun _ _ => rfl)).symm
    --> k : Option ι  ⊢ k ∈ cl (ext s σ) τ ↔ (Equiv.swap none (some i)) k ∈ cl (ext s σ) τ
    have : ext s σ none = ext s σ (some i) := ((mem_cl _ _ _).1 hi).symm
    simp [Equiv.apply_swap_eq_self this]
  rw [cre_apply, map_sub, map_sum, sum_congr rfl h2, h1]
  --> ⊢ (tp w) ((dG (cl s τ) u v) F) + (if σ = τ then (ip v) w else 0) • (tp u) F - ∑ x ∈ cl s σ, (pe (Equiv.swap none (some x))) ((tp w) ((dG (cl s τ) u v) F) + (if σ = τ then (ip v) w else 0) • (tp u) F) = …
  simp only [cre_apply, map_add, map_smul, sum_add_distrib, smul_sub, smul_sum]; /-> ⊢ … - (∑ x ∈ cl s σ, (pe (Equiv.swap none (some x))) ((tp w) ((dG (cl s τ) u v) F)) + ∑ x ∈ cl s σ, (if σ = τ then (ip v) w else 0) • (pe (Equiv.swap none (some x))) ((tp u) F)) = (tp w) ((dG (cl s τ) u v) F) - ∑ x ∈ cl s σ, (pe (Equiv.swap none (some x))) ((tp w) ((dG (cl s τ) u v) F)) + (… - ∑ x ∈ cl s σ, (if σ = τ then (ip v) w else 0) • (pe (Equiv.swap none (some x))) ((tp u) F)) -/ abel

variable (Ψ : V (ι → X))

def g1 (I : Finset ι) : V X →ₗ[ℝ] V X →ₗ[ℝ] ℝ := LinearMap.mk₂ ℝ (fun u v => ∑ i ∈ I, ip Ψ (E i u v Ψ))
  (by intros; simp [sum_add_distrib]) (by intros; simp [mul_sum]) (by intros; simp [sum_add_distrib]) (by intros; /-> c✝ : ℝ;  m✝ n✝ : V X  ⊢ ∑ i ∈ I, (ip Ψ) ((((E i) m✝) (c✝ • n✝)) Ψ) = c✝ • ∑ i ∈ I, (ip Ψ) ((((E i) m✝) n✝) Ψ) -/ simp [mul_sum])
lemma g1_def (I : Finset ι) (u v : V X) : g1 Ψ I u v = ∑ i ∈ I, ip Ψ (E i u v Ψ) := rfl
lemma ip_dG (I : Finset ι) (u v : V X) : ip Ψ (dG I u v Ψ) = g1 Ψ I u v := by simp [g1_def, dG_apply]
lemma g1_comm (I : Finset ι) (u v : V X) : g1 Ψ I u v = g1 Ψ I v u := by rw [← ip_dG, ← dG_adj, ip_comm, ip_dG]
lemma g1_univ (s : ι → Bool) (u v : V X) : g1 Ψ univ u v = g1 Ψ (cl s true) u v + g1 Ψ (cl s false) u v := sum_cl s _

def g2 (I J : Finset ι) (p q r t : V X) : ℝ := ∑ i ∈ I, ∑ j ∈ J, if i = j then 0 else ip Ψ (E i p r (E j q t Ψ))
lemma g2_univ (s : ι → Bool) (p q r t : V X) : g2 Ψ univ univ p q r t = ∑ σ, ∑ τ, g2 Ψ (cl s σ) (cl s τ) p q r t := by
  simp only [Fintype.sum_bool]
  --> ⊢ g2 Ψ univ univ p q r t = g2 Ψ (cl s true) (cl s true) p q r t + g2 Ψ (cl s true) (cl s false) p q r t + (g2 Ψ (cl s false) (cl s true) p q r t + g2 Ψ (cl s false) (cl s false) p q r t)
  simp only [g2, sum_cl s, sum_add_distrib]

lemma ip_dG_dG (s : ι → Bool) (σ τ : Bool) (p q r t : V X) : ip Ψ (dG (cl s σ) p r (dG (cl s τ) q t Ψ)) =
    g2 Ψ (cl s σ) (cl s τ) p q r t + (if σ = τ then ip r q else 0) * g1 Ψ (cl s σ) p t := by
  rw [dG_apply, map_sum, g2, g1_def, mul_sum, ← sum_add_distrib]
  --> ⊢ ∑ x ∈ cl s σ, (ip Ψ) ((((E x) p) r) ((dG (cl s τ) q t) Ψ)) = ∑ x ∈ cl s σ, ((∑ j ∈ cl s τ, if x = j then 0 else (ip Ψ) ((((E x) p) r) ((((E j) q) t) Ψ))) + (if σ = τ then (ip r) q else 0) * (ip Ψ) ((((E x) p) t) Ψ))
  refine sum_congr rfl fun i hi => ?_
  --> i : ι;  hi : i ∈ cl s σ
  --> ⊢ (ip Ψ) ((((E i) p) r) ((dG (cl s τ) q t) Ψ)) = (∑ j ∈ cl s τ, if i = j then 0 else (ip Ψ) ((((E i) p) r) ((((E j) q) t) Ψ))) + (if σ = τ then (ip r) q else 0) * (ip Ψ) ((((E i) p) t) Ψ)
  have : (if σ = τ then ip r q else 0) * ip Ψ (E i p t Ψ) = ∑ j ∈ cl s τ, if i = j then ip Ψ (E i p r (E j q t Ψ)) else 0 := by
    rw [mem_cl] at hi; /-> hi : s i = σ -/ simp [hi, E_E]
  rw [this, ← sum_add_distrib, dG_apply, map_sum, map_sum]
  --> ⊢ ∑ x ∈ cl s τ, (ip Ψ) ((((E i) p) r) ((((E x) q) t) Ψ)) = ∑ x ∈ cl s τ, ((if i = x then 0 else (ip Ψ) ((((E i) p) r) ((((E x) q) t) Ψ))) + if i = x then (ip Ψ) ((((E i) p) r) ((((E x) q) t) Ψ)) else 0)
  refine sum_congr rfl fun j _ => ?_
  --> j : ι;  x✝ : j ∈ cl s τ
  --> ⊢ (ip Ψ) ((((E i) p) r) ((((E j) q) t) Ψ)) = (if i = j then 0 else (ip Ψ) ((((E i) p) r) ((((E j) q) t) Ψ))) + if i = j then (ip Ψ) ((((E i) p) r) ((((E j) q) t) Ψ)) else 0
  split_ifs <;> simp

lemma g2_adj (I J : Finset ι) (p q r t : V X) : g2 Ψ I J p q r t = g2 Ψ I J r t p q := by
  refine sum_congr rfl fun i _ => sum_congr rfl fun j _ => ?_
  --> i : ι;  x✝¹ : i ∈ I;  j : ι;  x✝ : j ∈ J
  --> ⊢ (if i = j then 0 else (ip Ψ) ((((E i) p) r) ((((E j) q) t) Ψ))) = if i = j then 0 else (ip Ψ) ((((E i) r) p) ((((E j) t) q) Ψ))
  split_ifs with h
  --> h : i = j  ⊢ 0 = 0
  · rfl
  --> h : ¬i = j  ⊢ (ip Ψ) ((((E i) p) r) ((((E j) q) t) Ψ)) = (ip Ψ) ((((E i) r) p) ((((E j) t) q) Ψ))
  · rw [ip_comm, E_adj, E_adj, E_comm h]

variable {Ψ} {s : ι → Bool}

lemma g2_anti (h : Anti s Ψ) (σ : Bool) (p q r t : V X) : g2 Ψ (cl s σ) (cl s σ) p q r t = - g2 Ψ (cl s σ) (cl s σ) p q t r := by
  simp only [g2, ← sum_neg_distrib]
  --> ⊢ (∑ i ∈ cl s σ, ∑ j ∈ cl s σ, if i = j then 0 else (ip Ψ) ((((E i) p) r) ((((E j) q) t) Ψ))) = ∑ x ∈ cl s σ, ∑ x_1 ∈ cl s σ, -if x = x_1 then 0 else (ip Ψ) ((((E x) p) t) ((((E x_1) q) r) Ψ))
  refine sum_congr rfl fun i hi => sum_congr rfl fun j hj => ?_
  --> i : ι;  hi : i ∈ cl s σ;  j : ι;  hj : j ∈ cl s σ
  --> ⊢ (if i = j then 0 else …) = -if i = j then 0 else (ip Ψ) ((((E i) p) t) ((((E j) q) r) Ψ))
  split_ifs with e
  --> e : i = j  ⊢ 0 = -0
  · simp
  --> e : ¬i = j  ⊢ (ip Ψ) ((((E i) p) r) ((((E j) q) t) Ψ)) = -(ip Ψ) ((((E i) p) t) ((((E j) q) r) Ψ))
  rw [← map_neg]; congr 1; ext x
  --> x : ι → X  ⊢ ((((E i) p) r) ((((E j) q) t) Ψ)) x = (-(((E i) p) t) ((((E j) q) r) Ψ)) x
  rw [V.neg_apply, E_E' e, E_E' e, ← integral_prod_swap, ← mul_neg, ← integral_neg]
  --> ⊢ p (x i) * q (x j) * ∫ (z : X × X), r z.swap.1 * t z.swap.2 * Ψ (update (update x i z.swap.1) j z.swap.2) ∂volume.prod volume = p (x i) * q (x j) * ∫ (a : X × X), -(t a.1 * r a.2 * Ψ (update (update x i a.1) j a.2)) ∂volume.prod volume
  congr; ext z
  --> z : X × X  ⊢ … = -(t z.1 * r z.2 * Ψ (update (update x i z.1) j z.2))
  rw [← mul_neg, ← V.neg_apply, ← h i j e (by simp_all), pe_apply]
  --> ⊢ … = t z.1 * r z.2 * Ψ (update (update x i z.1) j z.2 ∘ ⇑(Equiv.swap i j))
  simp only [Prod.fst_swap, Prod.snd_swap, mul_comm (r _)]
  --> ⊢ t z.1 * r z.2 * Ψ (update (update x i z.2) j z.1) = …
  congr 2; ext k
  --> k : ι  ⊢ update (update x i z.2) j z.1 k = (update (update x i z.1) j z.2 ∘ ⇑(Equiv.swap i j)) k
  by_cases a : k = i <;> by_cases b : k = j <;> simp_all [Equiv.swap_apply_def]

/-- The Q matrix of two spins. -/
def Qm (Ψ : V (ι → X)) (s : ι → Bool) (σ τ : Bool) (p q r t : V X) : ℝ :=
  g2 Ψ (cl s σ) (cl s τ) p q r t + ip p r * ip q t - ip q t * g1 Ψ (cl s σ) p r - ip p r * g1 Ψ (cl s τ) q t +
    if σ = τ then ip p t * g1 Ψ (cl s σ) q r + ip q r * g1 Ψ (cl s σ) p t - ip q r * ip p t else 0

lemma Qm_psd (h : Anti s Ψ) (h1 : ip Ψ Ψ = 1) (σ τ : Bool) {α} (A : Finset α) (c : α → ℝ) (u v : α → V X) :
    0 ≤ ∑ a ∈ A, ∑ b ∈ A, c a * c b * Qm Ψ s σ τ (u a) (v a) (u b) (v b) := by
  have key : ∀ p q r t, ip (cre (cl (ext s σ) τ) q (cre (cl s σ) p Ψ)) (cre (cl (ext s σ) τ) t (cre (cl s σ) r Ψ)) =
      ((#(cl (ext s σ) τ) + 1) * (#(cl s σ) + 1)) * Qm Ψ s σ τ p q r t := by
    intro p q r t
    --> p q r t : V X
    rw [ip_cre (cre_anti h σ p), dG_cre]
    --> ⊢ (↑(#(cl (ext s σ) τ)) + 1) * ((ip q) t * (ip ((cre (cl s σ) p) Ψ)) ((cre (cl s σ) r) Ψ) - (ip ((cre (cl s σ) p) Ψ)) ((cre (cl s σ) r) ((dG (cl s τ) t q) Ψ) + (if σ = τ then (ip q) r else 0) • (cre (cl s σ) t) Ψ)) = …
    simp only [map_add, map_smul, ip_cre h, ip_dG_dG, ip_dG, h1, Qm, smul_eq_mul]
    rw [g2_adj, g1_comm Ψ _ r p, g1_comm Ψ _ t q, g1_comm Ψ _ r q, g1_comm Ψ _ t p]
    split_ifs <;> ring
  have := ip_nn (∑ a ∈ A, c a • cre (cl (ext s σ) τ) (v a) (cre (cl s σ) (u a) Ψ))
  --> this : 0 ≤ (ip (∑ a ∈ A, c a • (cre (cl (ext s σ) τ) (v a)) ((cre (cl s σ) (u a)) Ψ))) (∑ a ∈ A, c a • (cre (cl (ext s σ) τ) (v a)) ((cre (cl s σ) (u a)) Ψ))
  refine nonneg_of_mul_nonneg_right (a := ((#(cl (ext s σ) τ) + 1) * (#(cl s σ) + 1) : ℝ)) (this.trans_eq ?_) (by positivity)
  --> ⊢ (ip (∑ a ∈ A, c a • (cre (cl (ext s σ) τ) (v a)) ((cre (cl s σ) (u a)) Ψ))) (∑ a ∈ A, c a • (cre (cl (ext s σ) τ) (v a)) ((cre (cl s σ) (u a)) Ψ)) = (↑(#(cl (ext s σ) τ)) + 1) * (↑(#(cl s σ)) + 1) * …
  rw [map_sum ip, LinearMap.sum_apply]
  --> ⊢ ∑ d ∈ A, (ip (c d • (cre (cl (ext s σ) τ) (v d)) ((cre (cl s σ) (u d)) Ψ))) … = …
  simp only [map_sum, map_smul, LinearMap.smul_apply, key, mul_sum, smul_eq_mul]
  --> ⊢ ∑ x ∈ A, ∑ x_1 ∈ A, c x_1 * (c x * (… * Qm Ψ s σ τ (u x) (v x) (u x_1) (v x_1))) = ∑ x ∈ A, ∑ i ∈ A, (↑(#(cl (ext s σ) τ)) + 1) * (↑(#(cl s σ)) + 1) * (c x * c i * Qm Ψ s σ τ (u x) (v x) (u i) (v i))
  exact sum_congr rfl fun a _ => sum_congr rfl fun b _ => by ring

lemma g2_nn (I J : Finset ι) (u v : V X) (hu : 0 < ip u u) (hv : 0 < ip v v) : 0 ≤ g2 Ψ I J u v u v := by
  refine sum_nonneg fun i _ => sum_nonneg fun j _ => ?_
  --> i : ι;  x✝¹ : i ∈ I;  j : ι;  x✝ : j ∈ J
  --> ⊢ 0 ≤ if i = j then 0 else (ip Ψ) ((((E i) u) u) ((((E j) v) v) Ψ))
  split_ifs with e
  --> e : i = j  ⊢ 0 ≤ 0
  · rfl
  --> e : ¬i = j  ⊢ 0 ≤ (ip Ψ) ((((E i) u) u) ((((E j) v) v) Ψ))
  have := ip_nn (E i u u (E j v v Ψ))
  --> this : 0 ≤ (ip ((((E i) u) u) ((((E j) v) v) Ψ))) ((((E i) u) u) ((((E j) v) v) Ψ))
  rw [E_adj, E_E, map_smul, E_adj, ← E_comm e, E_E] at this
  --> this : 0 ≤ (ip u) u • (ip Ψ) ((((E i) u) u) ((ip v) v • (((E j) v) v) Ψ))
  simp only [map_smul, smul_eq_mul] at this
  --> this : 0 ≤ (ip u) u * ((ip v) v * (ip Ψ) ((((E i) u) u) ((((E j) v) v) Ψ)))
  exact nonneg_of_mul_nonneg_right (nonneg_of_mul_nonneg_right this hu) hv

lemma E_null (i : ι) (u v : V X) (h : ip v v = 0) (F : V (ι → X)) : E i u v F = 0 := by
  have := (integral_eq_zero_iff_of_nonneg (fun x => mul_self_nonneg (v x)) (v.int2 v)).1 h
  --> this : (fun x => v x * v x) =ᵐ[volume] 0
  ext x
  --> x : ι → X  ⊢ ((((E i) u) v) F) x = 0 x
  rw [E_apply, integral_eq_zero_of_ae]; /-> ⊢ u (x i) * 0 = 0 x -/ simp
  --> ⊢ (fun y => v y * F (update x i y)) =ᵐ[volume] 0
  filter_upwards [this] with y hy
  --> y : X;  hy : v y * v y = 0 y  ⊢ v y * F (update x i y) = 0 y
  simp_all

lemma g2_nn' (I J : Finset ι) (u v : V X) : 0 ≤ g2 Ψ I J u v u v := by
  rcases (ip_nn u).eq_or_lt with a | a
  --> a : 0 = (ip u) u
  · simp [g2, E_null _ _ u a.symm]
  --> a : 0 < (ip u) u
  rcases (ip_nn v).eq_or_lt with b | b
  --> b : 0 = (ip v) v
  · simp [g2, E_null _ _ v b.symm]
  --> b : 0 < (ip v) v
  exact g2_nn I J u v a b

lemma E_E_zero {F : V (ι → X)} {i j : ι} (e : i ≠ j) (h : pe (Equiv.swap i j) F = -F) (v : V X) : E i v v (E j v v F) = 0 := by
  ext x
  --> x : ι → X  ⊢ ((((E i) v) v) ((((E j) v) v) F)) x = 0 x
  have : E i v v (E j v v (pe (Equiv.swap i j) F)) x = E i v v (E j v v F) x := by
    rw [E_E' e, E_E' e, ← integral_prod_swap]
    --> ⊢ v (x i) * v (x j) * ∫ (z : X × X), v z.swap.1 * v z.swap.2 * ((pe (Equiv.swap i j)) F) (update (update x i z.swap.1) j z.swap.2) ∂volume.prod volume = v (x i) * v (x j) * ∫ (p : X × X), v p.1 * v p.2 * F (update (update x i p.1) j p.2) ∂volume.prod volume
    congr; ext z
    --> z : X × X  ⊢ … = v z.1 * v z.2 * F (update (update x i z.1) j z.2)
    simp only [Prod.fst_swap, Prod.snd_swap, pe_apply, mul_comm (v z.2)]
    --> ⊢ v z.1 * v z.2 * F (update (update x i z.2) j z.1 ∘ ⇑(Equiv.swap i j)) = …
    congr 2; ext k
    --> k : ι  ⊢ (update (update x i z.2) j z.1 ∘ ⇑(Equiv.swap i j)) k = update (update x i z.1) j z.2 k
    by_cases a : k = i <;> by_cases b : k = j <;> simp_all [Equiv.swap_apply_def]
  simp only [h, map_neg, V.neg_apply] at this
  --> this : -((((E i) v) v) ((((E j) v) v) F)) x = ((((E i) v) v) ((((E j) v) v) F)) x
  rw [V.zero_apply]; /-> ⊢ ((((E i) v) v) ((((E j) v) v) F)) x = 0 -/ linarith

lemma pauli1 {F : V (ι → X)} {I : Finset ι} (h : ∀ i ∈ I, ∀ j ∈ I, i ≠ j → pe (Equiv.swap i j) F = -F) (v : V X) :
    ip F (dG I v v F) ≤ ip v v * ip F F := by
  rcases (ip_nn v).eq_or_lt with b | b
  --> b : 0 = (ip v) v
  · simp [dG_apply, E_null _ _ v b.symm, ← b]
  --> b : 0 < (ip v) v
  have h1 : dG I v v (dG I v v F) = ip v v • dG I v v F := by
    rw [dG_apply, dG_apply, smul_sum]
    --> ⊢ ∑ i ∈ I, (((E i) v) v) (∑ i ∈ I, (((E i) v) v) F) = ∑ x ∈ I, (ip v) v • (((E x) v) v) F
    refine sum_congr rfl fun i hi => ?_
    --> i : ι;  hi : i ∈ I  ⊢ (((E i) v) v) (∑ i ∈ I, (((E i) v) v) F) = (ip v) v • (((E i) v) v) F
    rw [map_sum, sum_eq_single_of_mem i hi, E_E]
    --> ⊢ ∀ b ∈ I, b ≠ i → (((E i) v) v) ((((E b) v) v) F) = 0
    exact fun j hj e => E_E_zero e.symm (h i hi j hj e.symm) v
  have := ip_nn (ip v v • F - dG I v v F)
  --> this : 0 ≤ (ip ((ip v) v • F - (dG I v v) F)) ((ip v) v • F - (dG I v v) F)
  simp only [map_sub, map_smul, LinearMap.sub_apply, LinearMap.smul_apply, dG_adj, h1, smul_eq_mul] at this
  --> this : 0 ≤ (ip v) v * ((ip v) v * (ip F) F - (ip F) ((dG I v v) F)) - ((ip v) v * (ip F) ((dG I v v) F) - (ip v) v * (ip F) ((dG I v v) F))
  exact le_of_mul_le_mul_left (by linarith) b

lemma g2_le (h : Anti s Ψ) (I : Finset ι) (τ : Bool) (u v : V X) : g2 Ψ I (cl s τ) u v u v ≤ ip v v * g1 Ψ I u u := by
  rcases (ip_nn u).eq_or_lt with a | a
  --> a : 0 = (ip u) u
  · simp [g2, g1_def, E_null _ _ u a.symm]
  --> a : 0 < (ip u) u
  rw [g1_def, mul_sum]
  --> ⊢ g2 Ψ I (cl s τ) u v u v ≤ ∑ i ∈ I, (ip v) v * (ip Ψ) ((((E i) u) u) Ψ)
  refine sum_le_sum fun i _ => le_of_mul_le_mul_left ?_ a
  --> i : ι;  x✝ : i ∈ I
  --> ⊢ ((ip u) u * ∑ j ∈ cl s τ, if i = j then 0 else (ip Ψ) ((((E i) u) u) ((((E j) v) v) Ψ))) ≤ (ip u) u * ((ip v) v * (ip Ψ) ((((E i) u) u) Ψ))
  have := pauli1 (F := E i u u Ψ) (I := (cl s τ).filter (fun j => ¬ i = j)) (by
    --> ⊢ ∀ i_1 ∈ {j ∈ cl s τ | ¬i = j}, ∀ j ∈ {j ∈ cl s τ | ¬i = j}, i_1 ≠ j → (pe (Equiv.swap i_1 j)) ((((E i) u) u) Ψ) = -(((E i) u) u) Ψ
    intro j hj k hk e
    --> j : ι;  hj : j ∈ {j ∈ cl s τ | ¬i = j};  k : ι;  hk : k ∈ {j ∈ cl s τ | ¬i = j};  e : j ≠ k
    --> ⊢ (pe (Equiv.swap j k)) ((((E i) u) u) Ψ) = -(((E i) u) u) Ψ
    simp only [mem_filter, mem_cl] at hj hk
    --> hj : s j = τ ∧ ¬i = j;  hk : s k = τ ∧ ¬i = k
    rw [pe_E, Equiv.swap_apply_of_ne_of_ne hj.2 hk.2, h j k e (hj.1.trans hk.1.symm), map_neg]) v
  --> this : (ip ((((E i) u) u) Ψ)) ((dG ({j ∈ cl s τ | ¬i = j}) v v) ((((E i) u) u) Ψ)) ≤ (ip v) v * (ip ((((E i) u) u) Ψ)) ((((E i) u) u) Ψ)
  refine le_of_eq_of_le ?_ (this.trans_eq ?_)
  --> ⊢ … = (ip ((((E i) u) u) Ψ)) ((dG ({j ∈ cl s τ | ¬i = j}) v v) ((((E i) u) u) Ψ))
  · rw [dG_apply, map_sum, sum_filter, mul_sum]
    --> ⊢ (∑ i_1 ∈ cl s τ, (ip u) u * if i = i_1 then 0 else (ip Ψ) ((((E i) u) u) ((((E i_1) v) v) Ψ))) = ∑ a ∈ cl s τ, if ¬i = a then (ip ((((E i) u) u) Ψ)) ((((E a) v) v) ((((E i) u) u) Ψ)) else 0
    refine sum_congr rfl fun j _ => ?_
    --> j : ι;  x✝ : j ∈ cl s τ
    --> ⊢ ((ip u) u * if i = j then 0 else (ip Ψ) ((((E i) u) u) ((((E j) v) v) Ψ))) = if ¬i = j then (ip ((((E i) u) u) Ψ)) ((((E j) v) v) ((((E i) u) u) Ψ)) else 0
    by_cases e : i = j
    --> e : i = j
    · simp [e]
    --> e : ¬i = j
    · rw [if_neg e, if_pos e, E_adj, ← E_comm e, E_E, map_smul]; /-> ⊢ (ip u) u * (ip Ψ) ((((E i) u) u) ((((E j) v) v) Ψ)) = (ip u) u • (ip Ψ) ((((E i) u) u) ((((E j) v) v) Ψ)) -/ rfl
  --> ⊢ (ip v) v * (ip ((((E i) u) u) Ψ)) ((((E i) u) u) Ψ) = (ip u) u * ((ip v) v * (ip Ψ) ((((E i) u) u) Ψ))
  · rw [E_adj, E_E, map_smul, smul_eq_mul]; /-> ⊢ (ip v) v * ((ip u) u * (ip Ψ) ((((E i) u) u) Ψ)) = (ip u) u * ((ip v) v * (ip Ψ) ((((E i) u) u) Ψ)) -/ ring

/-- What we use of the one- and two-body density matrices. -/
structure Rep (γ : V X →ₗ[ℝ] V X →ₗ[ℝ] ℝ) (Γ : V X → V X → V X → V X → ℝ) : Prop where
  symm : ∀ u v, γ u v = γ v u
  pauli : ∀ u, γ u u ≤ 2 * ip u u
  t1 : ∀ u, Γ u u u u ≤ ip u u * γ u u
  t2 : ∀ u v, Γ u v u v ≤ 2 * ip v v * γ u u
  t3 : ∀ u v, Γ v u v u = Γ u v u v
  q : ∀ (A : Finset (ℕ × ℕ)) (c : ℕ × ℕ → ℝ) (u v : ℕ × ℕ → V X), 0 ≤ ∑ a ∈ A, ∑ b ∈ A, c a * c b *
    (Γ (u a) (v a) (u b) (v b) + 2 * ip (u a) (u b) * (ip (v a) (v b) - γ (v a) (v b)) + 2 * ip (v a) (v b) * (ip (u a) (u b) - γ (u a) (u b))
      - ip (u a) (v b) * (ip (v a) (u b) - γ (v a) (u b)) - ip (v a) (u b) * (ip (u a) (v b) - γ (u a) (v b)))

lemma rep (h : Anti s Ψ) (h1 : ip Ψ Ψ = 1) : Rep (g1 Ψ univ) (g2 Ψ univ univ) where
  symm := g1_comm Ψ univ
  pauli u := by
    --> ⊢ ((g1 Ψ univ) u) u ≤ 2 * (ip u) u
    have := fun σ => pauli1 (F := Ψ) (I := cl s σ) (fun i hi j hj e => h i j e (by simp_all)) u
    --> this : ∀ (σ : Bool), (ip Ψ) ((dG (cl s σ) u u) Ψ) ≤ (ip u) u * (ip Ψ) Ψ
    simp only [ip_dG, h1] at this
    --> this : ∀ (σ : Bool), ((g1 Ψ (cl s σ)) u) u ≤ (ip u) u * 1
    rw [g1_univ Ψ s]; /-> ⊢ ((g1 Ψ (cl s true)) u) u + ((g1 Ψ (cl s false)) u) u ≤ 2 * (ip u) u -/ linarith [this true, this false]
  t1 u := by
    --> ⊢ g2 Ψ univ univ u u u u ≤ (ip u) u * ((g1 Ψ univ) u) u
    simp only [g2_univ Ψ s, g1_univ Ψ s, Fintype.sum_bool]
    --> ⊢ g2 Ψ (cl s true) (cl s true) u u u u + g2 Ψ (cl s true) (cl s false) u u u u + (g2 Ψ (cl s false) (cl s true) u u u u + g2 Ψ (cl s false) (cl s false) u u u u) ≤ (ip u) u * (((g1 Ψ (cl s true)) u) u + ((g1 Ψ (cl s false)) u) u)
    linarith [g2_anti h true u u u u, g2_anti h false u u u u, g2_le h (cl s true) false u u, g2_le h (cl s false) true u u]
  t2 u v := by
    --> ⊢ g2 Ψ univ univ u v u v ≤ 2 * (ip v) v * ((g1 Ψ univ) u) u
    simp only [g2_univ Ψ s, g1_univ Ψ s, Fintype.sum_bool]
    --> ⊢ g2 Ψ (cl s true) (cl s true) u v u v + g2 Ψ (cl s true) (cl s false) u v u v + (g2 Ψ (cl s false) (cl s true) u v u v + g2 Ψ (cl s false) (cl s false) u v u v) ≤ 2 * (ip v) v * (((g1 Ψ (cl s true)) u) u + ((g1 Ψ (cl s false)) u) u)
    linarith [g2_le h (cl s true) false u v, g2_le h (cl s false) true u v, g2_le h (cl s true) true u v, g2_le h (cl s false) false u v]
  t3 u v := by
    --> ⊢ g2 Ψ univ univ v u v u = g2 Ψ univ univ u v u v
    rw [g2, sum_comm]
    --> ⊢ (∑ y, ∑ x, if x = y then 0 else (ip Ψ) ((((E x) v) v) ((((E y) u) u) Ψ))) = g2 Ψ univ univ u v u v
    refine sum_congr rfl fun i _ => sum_congr rfl fun j _ => ?_
    --> i : ι;  x✝¹ : i ∈ univ;  j : ι;  x✝ : j ∈ univ
    --> ⊢ (if j = i then 0 else (ip Ψ) ((((E j) v) v) ((((E i) u) u) Ψ))) = if i = j then 0 else (ip Ψ) ((((E i) u) u) ((((E j) v) v) Ψ))
    by_cases e : i = j
    --> e : i = j
    · simp [e]
    --> e : ¬i = j
    · rw [if_neg e, if_neg (Ne.symm e), E_comm e]
  q A c u v := by
    --> ⊢ 0 ≤ ∑ a ∈ A, ∑ b ∈ A, c a * c b * (g2 Ψ univ univ (u a) (v a) (u b) (v b) + 2 * (ip (u a)) (u b) * ((ip (v a)) (v b) - ((g1 Ψ univ) (v a)) (v b)) + 2 * (ip (v a)) (v b) * ((ip (u a)) (u b) - ((g1 Ψ univ) (u a)) (u b)) - (ip (u a)) (v b) * ((ip (v a)) (u b) - ((g1 Ψ univ) (v a)) (u b)) - (ip (v a)) (u b) * ((ip (u a)) (v b) - ((g1 Ψ univ) (u a)) (v b)))
    have := fun σ τ => Qm_psd h h1 σ τ A c u v
    --> this : ∀ (σ τ : Bool), 0 ≤ ∑ a ∈ A, ∑ b ∈ A, c a * c b * Qm Ψ s σ τ (u a) (v a) (u b) (v b)
    refine (add_nonneg (add_nonneg (this true true) (this true false)) (add_nonneg (this false true) (this false false))).trans_eq ?_
    --> ⊢ ∑ a ∈ A, ∑ b ∈ A, c a * c b * Qm Ψ s true true (u a) (v a) (u b) (v b) + ∑ a ∈ A, ∑ b ∈ A, c a * c b * Qm Ψ s true false (u a) (v a) (u b) (v b) + (∑ a ∈ A, ∑ b ∈ A, c a * c b * Qm Ψ s false true (u a) (v a) (u b) (v b) + ∑ a ∈ A, ∑ b ∈ A, c a * c b * Qm Ψ s false false (u a) (v a) (u b) (v b)) = …
    simp only [← sum_add_distrib]
    --> ⊢ ∑ x ∈ A, ∑ x_1 ∈ A, (c x * c x_1 * Qm Ψ s true true (u x) (v x) (u x_1) (v x_1) + c x * c x_1 * Qm Ψ s true false (u x) (v x) (u x_1) (v x_1) + (c x * c x_1 * Qm Ψ s false true (u x) (v x) (u x_1) (v x_1) + c x * c x_1 * Qm Ψ s false false (u x) (v x) (u x_1) (v x_1))) = …
    refine sum_congr rfl fun a _ => sum_congr rfl fun b _ => ?_
    --> a : ℕ × ℕ;  x✝¹ : a ∈ A;  b : ℕ × ℕ;  x✝ : b ∈ A
    --> ⊢ c a * c b * Qm Ψ s true true (u a) (v a) (u b) (v b) + c a * c b * Qm Ψ s true false (u a) (v a) (u b) (v b) + (c a * c b * Qm Ψ s false true (u a) (v a) (u b) (v b) + c a * c b * Qm Ψ s false false (u a) (v a) (u b) (v b)) = …
    simp only [g2_univ Ψ s, g1_univ Ψ s, Fintype.sum_bool, Qm, if_true, Bool.true_eq_false, Bool.false_eq_true, if_false]
    ring

lemma dG_univ (s : ι → Bool) (u v : V X) (F) : dG univ u v F = dG (cl s true) u v F + dG (cl s false) u v F := by
  simp only [dG_apply]; /-> ⊢ ∑ i, (((E i) u) v) F = ∑ i ∈ cl s true, (((E i) u) v) F + ∑ i ∈ cl s false, (((E i) u) v) F -/ exact sum_cl s _

lemma dG_commut (I : Finset ι) (p r q t : V X) (F) :
    dG I p r (dG I q t F) - dG I q t (dG I p r F) = ip r q • dG I p t F - ip t p • dG I q r F := by
  simp only [dG_apply, map_sum]
  --> ⊢ ∑ x ∈ I, ∑ i ∈ I, (((E i) p) r) ((((E x) q) t) F) - ∑ x ∈ I, ∑ i ∈ I, (((E i) q) t) ((((E x) p) r) F) = (ip r) q • ∑ i ∈ I, (((E i) p) t) F - (ip t) p • ∑ i ∈ I, (((E i) q) r) F
  rw [sum_comm]
  --> ⊢ ∑ y ∈ I, ∑ x ∈ I, (((E y) p) r) ((((E x) q) t) F) - … = …
  simp only [smul_sum, ← sum_sub_distrib]
  --> ⊢ ∑ x ∈ I, ∑ x_1 ∈ I, ((((E x) p) r) ((((E x_1) q) t) F) - (((E x_1) q) t) ((((E x) p) r) F)) = ∑ x ∈ I, ((ip r) q • (((E x) p) t) F - (ip t) p • (((E x) q) r) F)
  refine sum_congr rfl fun i hi => ?_
  --> i : ι;  hi : i ∈ I
  --> ⊢ ∑ x ∈ I, ((((E i) p) r) ((((E x) q) t) F) - (((E x) q) t) ((((E i) p) r) F)) = (ip r) q • (((E i) p) t) F - (ip t) p • (((E i) q) r) F
  rw [sum_eq_single_of_mem i hi, E_E, E_E]
  --> ⊢ ∀ b ∈ I, b ≠ i → (((E i) p) r) ((((E b) q) t) F) - (((E b) q) t) ((((E i) p) r) F) = 0
  intro j _ e; /-> j : ι;  a✝ : j ∈ I;  e : j ≠ i  ⊢ (((E i) p) r) ((((E j) q) t) F) - (((E j) q) t) ((((E i) p) r) F) = 0 -/ rw [E_comm e, sub_self]

/-- A mode `α |f⟩⟨e| + β |e⟩⟨f|` is bounded by a one-body operator. -/
lemma mode_le (h : Anti s Ψ) (h1 : ip Ψ Ψ = 1) (e f : V X) (α β w : ℝ) (w0 : 0 ≤ w) (w1 : w ≤ 1) :
    ip (α • dG univ f e Ψ + β • dG univ e f Ψ) (α • dG univ f e Ψ + β • dG univ e f Ψ) ≤
      2 * ((α ^ 2 - w * (α ^ 2 + β ^ 2)) * ip f f * g1 Ψ univ e e + (β ^ 2 - w * (α ^ 2 + β ^ 2)) * ip e e * g1 Ψ univ f f
        + 2 * (α * β + w * (α ^ 2 + β ^ 2)) * ip e f * g1 Ψ univ e f + 2 * w * (α ^ 2 + β ^ 2) * (ip e e * ip f f - ip e f ^ 2)) := by
  set O := fun σ => α • dG (cl s σ) f e Ψ + β • dG (cl s σ) e f Ψ with hO
  have key : ∀ σ, ip (O σ) (O σ) ≤ (α ^ 2 - w * (α ^ 2 + β ^ 2)) * ip f f * g1 Ψ (cl s σ) e e + (β ^ 2 - w * (α ^ 2 + β ^ 2)) * ip e e * g1 Ψ (cl s σ) f f
        + 2 * (α * β + w * (α ^ 2 + β ^ 2)) * ip e f * g1 Ψ (cl s σ) e f + w * (α ^ 2 + β ^ 2) * (ip e e * ip f f - ip e f ^ 2) := by
    intro σ
    --> σ : Bool
    have q := Qm_psd h h1 σ σ {()} (fun _ => 1) (fun _ => e) (fun _ => f)
    --> q : 0 ≤ ∑ a ∈ {()}, ∑ b ∈ {()}, 1 * 1 * Qm Ψ s σ σ e f e f
    simp only [sum_singleton, Qm, if_true, one_mul, ip_comm f e, g1_comm Ψ _ f e] at q
    --> q : 0 ≤ g2 Ψ (cl s σ) (cl s σ) e f e f + (ip e) e * (ip f) f - (ip f) f * ((g1 Ψ (cl s σ)) e) e - (ip e) e * ((g1 Ψ (cl s σ)) f) f + ((ip e) f * ((g1 Ψ (cl s σ)) e) f + (ip e) f * ((g1 Ψ (cl s σ)) e) f - (ip e) f * (ip e) f)
    have p := g2_nn' (Ψ := Ψ) (cl s σ) (cl s σ) e f
    --> p : 0 ≤ g2 Ψ (cl s σ) (cl s σ) e f e f
    have a1 : g2 Ψ (cl s σ) (cl s σ) e e f f = 0 := by linarith [g2_anti h σ e e f f]
    have a2 : g2 Ψ (cl s σ) (cl s σ) f f e e = 0 := by linarith [g2_anti h σ f f e e]
    simp only [hO, map_add, map_smul, LinearMap.add_apply, LinearMap.smul_apply, dG_adj, ip_dG_dG, if_true, smul_eq_mul, a1, a2,
      ip_comm f e, g1_comm Ψ _ f e, g2_adj Ψ _ _ f e e f, g2_anti h σ e f f e]
    --> ⊢ α * (α * (-g2 Ψ (cl s σ) (cl s σ) e f e f + (ip f) f * ((g1 Ψ (cl s σ)) e) e) + β * (0 + (ip e) f * ((g1 Ψ (cl s σ)) e) f)) + β * (α * (0 + (ip e) f * ((g1 Ψ (cl s σ)) e) f) + β * (-g2 Ψ (cl s σ) (cl s σ) e f e f + (ip e) e * ((g1 Ψ (cl s σ)) f) f)) ≤ …
    have n : 0 ≤ α ^ 2 + β ^ 2 := by positivity
    linarith [mul_nonneg (mul_nonneg w0 n) q, mul_nonneg (mul_nonneg (sub_nonneg.2 w1) n) p]
  have e1 : α • dG univ f e Ψ + β • dG univ e f Ψ = O true + O false := by
    simp only [hO, dG_univ s, smul_add]; /-> ⊢ α • (dG (cl s true) f e) Ψ + α • (dG (cl s false) f e) Ψ + (β • (dG (cl s true) e f) Ψ + β • (dG (cl s false) e f) Ψ) = α • (dG (cl s true) f e) Ψ + β • (dG (cl s true) e f) Ψ + (α • (dG (cl s false) f e) Ψ + β • (dG (cl s false) e f) Ψ) -/ abel
  have := ip_nn (O true - O false)
  --> this : 0 ≤ (ip (O true - O false)) (O true - O false)
  rw [e1]
  --> ⊢ (ip (O true + O false)) (O true + O false) ≤ …
  simp only [map_add, map_sub, LinearMap.add_apply, LinearMap.sub_apply, g1_univ Ψ s] at this ⊢
  --> this : 0 ≤ (ip (O true)) (O true) - (ip (O false)) (O true) - ((ip (O true)) (O false) - (ip (O false)) (O false))
  --> ⊢ (ip (O true)) (O true) + (ip (O false)) (O true) + ((ip (O true)) (O false) + (ip (O false)) (O false)) ≤ 2 * (… * (((g1 Ψ (cl s true)) e) e + ((g1 Ψ (cl s false)) e) e) + … * (((g1 Ψ (cl s true)) f) f + ((g1 Ψ (cl s false)) f) f) + … * (((g1 Ψ (cl s true)) e) f + ((g1 Ψ (cl s false)) e) f) + …)
  linarith [key true, key false]

end
end Z
end

noncomputable section
open MeasureTheory Finset Real
namespace Z

def pt (x y z : ℝ) : Space := !₂[x, y, z]
def d2 (A B : Space) : ℝ := (A 0 - B 0) ^ 2 + (A 1 - B 1) ^ 2 + (A 2 - B 2) ^ 2
lemma d2_eq (A B : Space) : d2 A B = ‖A - B‖ ^ 2 := by simp [EuclideanSpace.norm_sq_eq, Fin.sum_univ_three, d2]
lemma norm_d2 (A B : Space) : ‖A - B‖ = √(d2 A B) := by rw [d2_eq, sqrt_sq (norm_nonneg _)]
lemma d2_nn (A B : Space) : 0 ≤ d2 A B := by unfold d2; positivity
lemma d2_comm (A B : Space) : d2 A B = d2 B A := by unfold d2; ring
@[simp] lemma d2_self (A : Space) : d2 A A = 0 := by simp [d2]
def ga (a : ℝ) (A x : Space) : ℝ := exp (-a * d2 x A)
lemma ga_pos (a : ℝ) (A x : Space) : 0 < ga a A x := exp_pos _
lemma ga_le {a : ℝ} (h : 0 ≤ a) (A x : Space) : ga a A x ≤ 1 := exp_le_one_iff.2 (by nlinarith [d2_nn x A])
lemma ga_comm (a : ℝ) (A x : Space) : ga a A x = ga a x A := by rw [ga, ga, d2_comm]
@[fun_prop] lemma d2_cont {Y} [TopologicalSpace Y] {f g : Y → Space} (hf : Continuous f) (hg : Continuous g) :
    Continuous (fun y => d2 (f y) (g y)) := by simp only [d2_eq]; fun_prop
@[fun_prop] lemma ga_cont {Y} [TopologicalSpace Y] {a : Y → ℝ} {f g : Y → Space} (ha : Continuous a) (hf : Continuous f) (hg : Continuous g) :
    Continuous (fun y => ga (a y) (f y) (g y)) := by unfold ga; fun_prop
lemma ga_bd {a : ℝ} (h : 0 ≤ a) (A : Space) : Bd (ga a A) :=
  ⟨Continuous.measurable (by fun_prop), 1, fun x => by rw [abs_of_pos (ga_pos _ _ _)]; /-> ⊢ ga a A x ≤ 1 -/ exact ga_le h _ _⟩
def vol (a : ℝ) : ℝ := √(π / a) ^ 3
lemma vol_pos {a : ℝ} (h : 0 < a) : 0 < vol a := by unfold vol; positivity
lemma int_ga {a : ℝ} (h : 0 < a) (A : Space) : ∫ x, ga a A x = vol a := by
  simp only [ga, d2_eq]
  --> ⊢ ∫ (x : Space), rexp (-a * ‖x - A‖ ^ 2) = vol a
  rw [integral_sub_right_eq_self (fun x : Space => exp (-a * ‖x‖ ^ 2)), GaussianFourier.integral_rexp_neg_mul_sq_norm h, vol,
    sqrt_eq_rpow, ← rpow_natCast, ← rpow_mul (by positivity)]
  --> ⊢ (π / a) ^ (↑(Module.finrank ℝ Space) / 2) = (π / a) ^ (1 / 2 * ↑3)
  norm_num
lemma ga_int {a : ℝ} (h : 0 < a) (A : Space) : Integrable (ga a A) :=
  Integrable.of_integral_ne_zero (by rw [int_ga h]; /-> ⊢ vol a ≠ 0 -/ exact (vol_pos h).ne')
instance : HasBump Space := ⟨ga 1 0, ga_int one_pos _, fun _ => (ga_pos _ _ _).le, by rw [int_ga one_pos]; /-> ⊢ 0 < vol 1 -/ exact vol_pos one_pos⟩

def cen (a b : ℝ) (A B : Space) : Space := pt ((a * A 0 + b * B 0) / (a + b)) ((a * A 1 + b * B 1) / (a + b)) ((a * A 2 + b * B 2) / (a + b))
@[simp] lemma pt0 (x y z : ℝ) : pt x y z 0 = x := rfl
@[simp] lemma pt1 (x y z : ℝ) : pt x y z 1 = y := rfl
@[simp] lemma pt2 (x y z : ℝ) : pt x y z 2 = z := rfl
def pre (a b d : ℝ) : ℝ := exp (-(a * b / (a + b)) * d)
lemma ga_mul {a b : ℝ} (h : a + b ≠ 0) (A B x : Space) : ga a A x * ga b B x = pre a b (d2 A B) * ga (a + b) (cen a b A B) x := by
  simp only [ga, pre, ← exp_add, d2, cen, pt0, pt1, pt2]; congr 1; field_simp; ring
def ov (a b d : ℝ) : ℝ := pre a b d * vol (a + b)
lemma int_ga2 {a b : ℝ} (h : 0 < a + b) (A B : Space) : ∫ x, ga a A x * ga b B x = ov a b (d2 A B) := by
  simp only [ga_mul h.ne', integral_const_mul, int_ga h, ov]
lemma ov_pos {a b : ℝ} (h : 0 < a + b) (d : ℝ) : 0 < ov a b d := mul_pos (exp_pos _) (vol_pos h)

def G (a : ℝ) (A : Space) : V Space := if h : 0 < a then V.mk (ga a A) (ga_bd h.le A) (ga_int h A) else 0
lemma G_apply {a : ℝ} (h : 0 < a) (A x : Space) : G a A x = ga a A x := by simp [G, h]
lemma ip_G {a b : ℝ} (ha : 0 < a) (hb : 0 < b) (A B : Space) : ip (G a A) (G b B) = ov a b (d2 A B) := by
  simp only [ip_def, G_apply ha, G_apply hb, int_ga2 (add_pos ha hb)]

def two (a b β d : ℝ) : ℝ := (π / √(a * b + β * (a + b))) ^ 3 * exp (-(a * b * β / (a * b + β * (a + b))) * d)

/-- `f` is integrable, with integral `v`. -/
def HI {Y : Type} [MeasureSpace Y] (f : Y → ℝ) (v : ℝ) : Prop := Integrable f ∧ ∫ x, f x = v
section
variable {Y : Type} [MeasureSpace Y] {f g : Y → ℝ} {u v : ℝ}
lemma HI.add (a : HI f u) (b : HI g v) : HI (fun x => f x + g x) (u + v) := ⟨a.1.add b.1, by rw [integral_add a.1 b.1, a.2, b.2]⟩
lemma HI.sub (a : HI f u) (b : HI g v) : HI (fun x => f x - g x) (u - v) := ⟨a.1.sub b.1, by rw [integral_sub a.1 b.1, a.2, b.2]⟩
lemma HI.mul (c : ℝ) (a : HI f u) : HI (fun x => c * f x) (c * u) := ⟨a.1.const_mul c, by rw [integral_const_mul, a.2]⟩
lemma HI.sum {α} (s : Finset α) {f : α → Y → ℝ} {v : α → ℝ} (h : ∀ a ∈ s, HI (f a) (v a)) : HI (fun x => ∑ a ∈ s, f a x) (∑ a ∈ s, v a) :=
  ⟨integrable_finsetSum _ fun a b => (h a b).1, by rw [integral_finsetSum _ fun a b => (h a b).1]; exact sum_congr rfl fun a b => (h a b).2⟩
lemma HI.congr (a : HI f u) (h : ∀ x, f x = g x) (e : u = v) : HI g v := funext h ▸ e ▸ a
lemma HI.le (a : HI f u) (b : HI g v) (h : ∀ x, f x ≤ g x) : u ≤ v := a.2 ▸ b.2 ▸ integral_mono a.1 b.1 h
lemma HI.nn (a : HI f u) (h : ∀ x, 0 ≤ f x) : 0 ≤ u := a.2 ▸ integral_nonneg h
lemma HI.of (h : Integrable f) : HI f (∫ x, f x) := ⟨h, rfl⟩
lemma HI.ip (f g : V Y) : HI (fun x => f x * g x) (ip f g) := ⟨f.int2 g, rfl⟩
end

lemma int_two {a b β : ℝ} (hb : 0 < β + b) (h : 0 < a * b + β * (a + b)) (A B : Space) :
    HI (fun p : Space × Space => ga a A p.1 * ga b B p.2 * ga β p.1 p.2) (two a b β (d2 A B)) := by
  have h1 : ∀ x, ∫ y, ga a A x * ga b B y * ga β x y = vol (β + b) * (ga a A x * ga (β * b / (β + b)) B x) := by
    intro x
    --> x : Space
    simp only [mul_assoc, mul_comm (ga b B _), integral_const_mul, int_ga2 hb]
    --> ⊢ ga a A x * ov β b (d2 x B) = vol (β + b) * (ga a A x * ga (β * b / (β + b)) B x)
    simp only [ov, pre, ga]; /-> ⊢ rexp (-a * d2 x A) * (rexp (-(β * b / (β + b)) * d2 x B) * vol (β + b)) = vol (β + b) * (rexp (-a * d2 x A) * rexp (-(β * b / (β + b)) * d2 x B)) -/ ring
  have e : a + β * b / (β + b) = (a * b + β * (a + b)) / (β + b) := by field_simp; /-> ⊢ a * (β + b) + β * b = a * b + β * (a + b) -/ ring
  have h2 : 0 < a + β * b / (β + b) := by rw [e]; /-> ⊢ 0 < (a * b + β * (a + b)) / (β + b) -/ positivity
  have h3 : Integrable (fun p : Space × Space => ga a A p.1 * ga b B p.2 * ga β p.1 p.2) (volume.prod volume) := by
    refine (integrable_prod_iff (Continuous.aestronglyMeasurable (by fun_prop))).2 ⟨ae_of_all _ fun x => ?_, ?_⟩
    --> x : Space  ⊢ Integrable (fun y => ga a A (x, y).1 * ga b B (x, y).2 * ga β (x, y).1 (x, y).2) volume
    · refine Integrable.of_integral_ne_zero ?_
      --> ⊢ ∫ (a_1 : Space), ga a A (x, a_1).1 * ga b B (x, a_1).2 * ga β (x, a_1).1 (x, a_1).2 ≠ 0
      simp only [h1]; /-> ⊢ vol (β + b) * (ga a A x * ga (β * b / (β + b)) B x) ≠ 0 -/ exact (mul_pos (vol_pos hb) (mul_pos (ga_pos _ _ _) (ga_pos _ _ _))).ne'
    --> ⊢ Integrable (fun x => ∫ (y : Space), ‖ga a A (x, y).1 * ga b B (x, y).2 * ga β (x, y).1 (x, y).2‖) volume
    · refine Integrable.of_integral_ne_zero ?_
      --> ⊢ ∫ (a_1 : Space) (y : Space), ‖ga a A (a_1, y).1 * ga b B (a_1, y).2 * ga β (a_1, y).1 (a_1, y).2‖ ≠ 0
      simp only [norm_mul, norm_of_nonneg (ga_pos _ _ _).le, h1]
      --> ⊢ ∫ (a_1 : Space), vol (β + b) * (ga a A a_1 * ga (β * b / (β + b)) B a_1) ≠ 0
      rw [integral_const_mul, int_ga2 h2]; /-> ⊢ vol (β + b) * ov a (β * b / (β + b)) (d2 A B) ≠ 0 -/ exact (mul_pos (vol_pos hb) (ov_pos h2 _)).ne'
  refine ⟨h3, (integral_prod _ h3).trans ?_⟩
  --> ⊢ ∫ (x : Space) (y : Space), ga a A (x, y).1 * ga b B (x, y).2 * ga β (x, y).1 (x, y).2 = two a b β (d2 A B)
  simp only [h1]
  --> ⊢ ∫ (x : Space), vol (β + b) * (ga a A x * ga (β * b / (β + b)) B x) = two a b β (d2 A B)
  rw [integral_const_mul, int_ga2 h2, ov, mul_comm (pre _ _ _), ← mul_assoc, two, pre, e, vol, vol, ← mul_pow, ← sqrt_mul (by positivity)]
  --> ⊢ √(π / (β + b) * (π / ((a * b + β * (a + b)) / (β + b)))) ^ 3 * rexp (-(a * (β * b / (β + b)) / ((a * b + β * (a + b)) / (β + b))) * d2 A B) = (π / √(a * b + β * (a + b))) ^ 3 * rexp (-(a * b * β / (a * b + β * (a + b))) * d2 A B)
  generalize a * b + β * (a + b) = D at h
  --> D : ℝ;  h : 0 < D
  --> ⊢ √(π / (β + b) * (π / (D / (β + b)))) ^ 3 * rexp (-(a * (β * b / (β + b)) / (D / (β + b))) * d2 A B) = (π / √D) ^ 3 * rexp (-(a * b * β / D) * d2 A B)
  congr 2
  --> ⊢ √(π / (β + b) * (π / (D / (β + b)))) = π / √D
  · rw [show π / (β + b) * (π / (D / (β + b))) = π ^ 2 / D by field_simp, sqrt_div (by positivity), sqrt_sq pi_pos.le]
  --> ⊢ -(a * (β * b / (β + b)) / (D / (β + b))) * d2 A B = -(a * b * β / D) * d2 A B
  · field_simp

def boys0 (x : ℝ) : ℝ := ∫ t in (0 : ℝ)..1, exp (-x * t ^ 2)
def erf' (x : ℝ) : ℝ := … (left out)
def cpot (a d : ℝ) : ℝ := 2 / √π * √a * boys0 (a * d)
lemma cpot_erf {a d : ℝ} (ha : 0 < a) (hd : 0 < d) : cpot a d = erf' (√a * √d) / √d := by
  have := intervalIntegral.integral_comp_mul_left (a := 0) (b := 1) (fun t => exp (-t ^ 2)) (c := √a * √d) (by positivity)
  --> this : ∫ (x : ℝ) in 0..1, rexp (-(√a * √d * x) ^ 2) = (√a * √d)⁻¹ • ∫ (x : ℝ) in √a * √d * 0..√a * √d * 1, rexp (-x ^ 2)
  simp only [mul_pow, sq_sqrt ha.le, sq_sqrt hd.le, mul_zero, mul_one, smul_eq_mul] at this
  --> this : ∫ (x : ℝ) in 0..1, rexp (-(a * d * x ^ 2)) = (√a * √d)⁻¹ * ∫ (x : ℝ) in 0..√a * √d, rexp (-x ^ 2)
  simp only [cpot, boys0, erf', neg_mul, this]; field_simp

lemma tint {a : ℝ} (ha : 0 < a) (d : ℝ) :
    let f := fun t : ℝ => (√a / √(a + t ^ 2)) ^ 3 * exp (-(a * t ^ 2 / (a + t ^ 2)) * d)
    IntegrableOn f (Set.Ioi 0) ∧ ∫ t in Set.Ioi 0, f t = √a * boys0 (a * d) := by
  intro f
  --> f : ℝ → ℝ  ⊢ IntegrableOn f (Set.Ioi 0) volume ∧ ∫ (t : ℝ) in Set.Ioi 0, f t = √a * boys0 (a * d)
  set F := fun u : ℝ => ∫ t in (0 : ℝ)..u, exp (-(a * d) * t ^ 2)
  have hF : ∀ u, HasDerivAt F (exp (-(a * d) * u ^ 2)) u := fun u =>
    (Continuous.integral_hasStrictDerivAt (f := fun t => exp (-(a * d) * t ^ 2)) (by fun_prop) 0 u).hasDerivAt
  have hd : ∀ t ∈ Set.Ici (0 : ℝ), HasDerivAt (fun t => √a * F (t / √(a + t ^ 2))) (f t) t := by
    intro t _
    --> t : ℝ;  a✝ : t ∈ Set.Ici 0
    have p : 0 < a + t ^ 2 := by positivity
    have q := sqrt_pos.2 p
    --> q : 0 < √(a + t ^ 2)
    refine (((hF _).comp t ((hasDerivAt_id' t).div (((hasDerivAt_pow 2 t).const_add a).sqrt p.ne') q.ne')).const_mul √a).congr_deriv ?_
    --> ⊢ √a * (rexp (-(a * d) * ((fun x => x) / fun y => √(a + y ^ 2)) t ^ 2) * ((1 * √(a + t ^ 2) - t * (↑2 * t ^ (2 - 1) / (2 * √(a + t ^ 2)))) / √(a + t ^ 2) ^ 2)) = f t
    have e1 : -(a * d) * (t / √(a + t ^ 2)) ^ 2 = -(a * t ^ 2 / (a + t ^ 2)) * d := by rw [div_pow, sq_sqrt p.le]; /-> ⊢ -(a * d) * (t ^ 2 / (a + t ^ 2)) = -(a * t ^ 2 / (a + t ^ 2)) * d -/ ring
    simp only [f, Pi.div_apply, e1]
    --> ⊢ √a * (rexp (-(a * t ^ 2 / (a + t ^ 2)) * d) * …) = (√a / √(a + t ^ 2)) ^ 3 * rexp (-(a * t ^ 2 / (a + t ^ 2)) * d)
    field_simp
    --> ⊢ √(a + t ^ 2) ^ 2 * 2 - t * ↑2 * t ^ (2 - 1) = √a ^ 2 * 2
    rw [sq_sqrt p.le, sq_sqrt ha.le]; /-> ⊢ (a + t ^ 2) * 2 - t * ↑2 * t ^ (2 - 1) = a * 2 -/ ring
  have hl : Filter.Tendsto (fun t => √a * F (t / √(a + t ^ 2))) Filter.atTop (nhds (√a * F 1)) := by
    refine ((hF 1).continuousAt.tendsto.comp ?_).const_mul _
    --> ⊢ Filter.Tendsto (fun t => t / √(a + t ^ 2)) Filter.atTop (nhds 1)
    have : ContinuousAt (fun u : ℝ => 1 / √(a * u ^ 2 + 1)) 0 := by fun_prop (disch := simp)
    have := this.tendsto.comp tendsto_inv_atTop_zero
    --> this : Filter.Tendsto ((fun u => 1 / √(a * u ^ 2 + 1)) ∘ fun r => r⁻¹) Filter.atTop (nhds (1 / √(a * 0 ^ 2 + 1)))
    simp only [ne_eq, OfNat.ofNat_ne_zero, not_false_eq_true, zero_pow, mul_zero, zero_add, sqrt_one, div_one] at this
    --> this : Filter.Tendsto ((fun u => 1 / √(a * u ^ 2 + 1)) ∘ fun r => r⁻¹) Filter.atTop (nhds 1)
    refine this.congr' ((Filter.eventually_gt_atTop 0).mono fun t ht => ?_)
    --> t : ℝ;  ht : 0 < t
    --> ⊢ ((fun u => 1 / √(a * u ^ 2 + 1)) ∘ fun r => r⁻¹) t = (fun t => t / √(a + t ^ 2)) t
    simp only [Function.comp]
    --> ⊢ 1 / √(a * t⁻¹ ^ 2 + 1) = t / √(a + t ^ 2)
    rw [show a * t⁻¹ ^ 2 + 1 = (a + t ^ 2) / t ^ 2 by field_simp, sqrt_div (by positivity), sqrt_sq ht.le, one_div_div]
  have hp : ∀ t ∈ Set.Ioi (0 : ℝ), 0 ≤ f t := fun t _ => by positivity
  refine ⟨integrableOn_Ioi_deriv_of_nonneg' hd hp hl, (integral_Ioi_of_hasDerivAt_of_nonneg' hd hp hl).trans ?_⟩
  --> ⊢ √a * F 1 - √a * F (0 / √(a + 0 ^ 2)) = √a * boys0 (a * d)
  simp [F, boys0]

lemma coul_gen {Y : Type} [MeasureSpace Y] [SigmaFinite (volume : Measure Y)] {ρ s : Y → ℝ} (mρ : Measurable ρ) (ms : Measurable s)
    (hρ : ∀ y, 0 ≤ ρ y) {a : ℝ} (ha : 0 < a) (N d : ℝ)
    (h : ∀ t : ℝ, HI (fun y => ρ y * exp (-t ^ 2 * s y)) (N * ((√a / √(a + t ^ 2)) ^ 3 * exp (-(a * t ^ 2 / (a + t ^ 2)) * d)))) :
    HI (fun y => ρ y / √(s y)) (N * cpot a d) := by
  obtain ⟨t1, t2⟩ := tint ha d
  --> t1 : IntegrableOn (fun t => (√a / √(a + t ^ 2)) ^ 3 * rexp (-(a * t ^ 2 / (a + t ^ 2)) * d)) (Set.Ioi 0) volume
  --> t2 : ∫ (t : ℝ) in Set.Ioi 0, (fun t => (√a / √(a + t ^ 2)) ^ 3 * rexp (-(a * t ^ 2 / (a + t ^ 2)) * d)) t = √a * boys0 (a * d)
  have I : Integrable (fun p : ℝ × Y => ρ p.2 * exp (-p.1 ^ 2 * s p.2)) ((volume.restrict (Set.Ioi 0)).prod volume) := by
    refine (integrable_prod_iff (Measurable.aestronglyMeasurable (by fun_prop))).2 ⟨ae_of_all _ fun t => (h t).1, ?_⟩
    --> ⊢ Integrable (fun x => ∫ (y : Y), ‖ρ (x, y).2 * rexp (-(x, y).1 ^ 2 * s (x, y).2)‖) (volume.restrict (Set.Ioi 0))
    simp only [norm_mul, norm_of_nonneg (hρ _), norm_of_nonneg (exp_pos _).le, (h _).2]
    --> ⊢ Integrable (fun x => N * ((√a / √(a + x ^ 2)) ^ 3 * rexp (-(a * x ^ 2 / (a + x ^ 2)) * d))) (volume.restrict (Set.Ioi 0))
    exact t1.const_mul N
  have e : HI (fun y => ∫ t in Set.Ioi 0, ρ y * exp (-t ^ 2 * s y)) (N * (√a * boys0 (a * d))) := by
    refine ⟨I.integral_prod_right, ?_⟩
    --> ⊢ ∫ (x : Y), (fun y => ∫ (t : ℝ) in Set.Ioi 0, ρ y * rexp (-t ^ 2 * s y)) x = N * (√a * boys0 (a * d))
    rw [← integral_integral_swap (f := fun t y => ρ y * exp (-t ^ 2 * s y)) I, ← t2, ← integral_const_mul]
    --> ⊢ ∫ (x : ℝ) in Set.Ioi 0, ∫ (y : Y), ρ y * rexp (-x ^ 2 * s y) = ∫ (a_1 : ℝ) in Set.Ioi 0, N * ((√a / √(a + a_1 ^ 2)) ^ 3 * rexp (-(a * a_1 ^ 2 / (a + a_1 ^ 2)) * d))
    simp only [(h _).2]
  refine (e.mul (2 / √π)).congr (fun y => ?_) (by unfold cpot; /-> ⊢ 2 / √π * (N * (√a * boys0 (a * d))) = N * (2 / √π * √a * boys0 (a * d)) -/ ring)
  --> y : Y  ⊢ 2 / √π * ∫ (t : ℝ) in Set.Ioi 0, ρ y * rexp (-t ^ 2 * s y) = ρ y / √(s y)
  simp only [show ∀ t : ℝ, -t ^ 2 * s y = -s y * t ^ 2 from fun _ => by ring]
  --> ⊢ 2 / √π * ∫ (t : ℝ) in Set.Ioi 0, ρ y * rexp (-s y * t ^ 2) = ρ y / √(s y)
  rw [integral_const_mul, integral_gaussian_Ioi, sqrt_div pi_pos.le]; /-> ⊢ 2 / √π * (ρ y * (√π / √(s y) / 2)) = ρ y / √(s y) -/ field_simp

lemma int_nuc {a : ℝ} (ha : 0 < a) (A C : Space) : HI (fun x => ga a A x / ‖x - C‖) (vol a * cpot a (d2 A C)) := by
  simp only [norm_d2]
  --> ⊢ HI (fun x => ga a A x / √(d2 x C)) (vol a * cpot a (d2 A C))
  refine coul_gen (ga_bd ha.le A).1 (Continuous.measurable (by fun_prop)) (fun _ => (ga_pos _ _ _).le) ha _ _ fun t => ?_
  --> t : ℝ
  --> ⊢ HI (fun y => ga a A y * rexp (-t ^ 2 * d2 y C)) (vol a * ((√a / √(a + t ^ 2)) ^ 3 * rexp (-(a * t ^ 2 / (a + t ^ 2)) * d2 A C)))
  refine ⟨(ga_bd (sq_nonneg t) C).int' (ga_int ha A), (int_ga2 (b := t ^ 2) (by positivity) A C).trans ?_⟩
  --> ⊢ ov a (t ^ 2) (d2 A C) = vol a * ((√a / √(a + t ^ 2)) ^ 3 * rexp (-(a * t ^ 2 / (a + t ^ 2)) * d2 A C))
  simp only [ov, pre, vol, sqrt_div pi_pos.le]; /-> ⊢ … * (√π / √(a + t ^ 2)) ^ 3 = (√π / √a) ^ 3 * ((√a / √(a + t ^ 2)) ^ 3 * rexp (-(a * t ^ 2 / (a + t ^ 2)) * d2 A C)) -/ field_simp

lemma int_eri {a b : ℝ} (ha : 0 < a) (hb : 0 < b) (A B : Space) :
    HI (fun p : Space × Space => ga a A p.1 * ga b B p.2 / ‖p.1 - p.2‖) (vol a * vol b * cpot (a * b / (a + b)) (d2 A B)) := by
  simp only [norm_d2]
  --> ⊢ HI (fun p => ga a A p.1 * ga b B p.2 / √(d2 p.1 p.2)) (vol a * vol b * cpot (a * b / (a + b)) (d2 A B))
  refine coul_gen (Continuous.measurable (by fun_prop)) (Continuous.measurable (by fun_prop))
    (fun _ => (mul_pos (ga_pos _ _ _) (ga_pos _ _ _)).le) (by positivity) _ _ fun t => ?_
  --> t : ℝ
  --> ⊢ HI (fun y => ga a A y.1 * ga b B y.2 * rexp (-t ^ 2 * d2 y.1 y.2)) (vol a * vol b * ((√(a * b / (a + b)) / √(a * b / (a + b) + t ^ 2)) ^ 3 * rexp (-(a * b / (a + b) * t ^ 2 / (a * b / (a + b) + t ^ 2)) * d2 A B)))
  refine (int_two (a := a) (b := b) (β := t ^ 2) (by positivity) (by positivity) A B).congr (fun p => by rw [ga_comm _ p.1]; rfl) ?_
  --> ⊢ two a b (t ^ 2) (d2 A B) = vol a * vol b * …
  rw [two, ← mul_assoc]
  --> ⊢ (π / √(a * b + t ^ 2 * (a + b))) ^ 3 * rexp (-(a * b * t ^ 2 / (a * b + t ^ 2 * (a + b))) * d2 A B) = vol a * vol b * … * …
  congr 1
  --> ⊢ (π / √(a * b + t ^ 2 * (a + b))) ^ 3 = vol a * vol b * (√(a * b / (a + b)) / √(a * b / (a + b) + t ^ 2)) ^ 3
  · rw [show a * b / (a + b) + t ^ 2 = (a * b + t ^ 2 * (a + b)) / (a + b) by field_simp]
    --> ⊢ … = vol a * vol b * (√(a * b / (a + b)) / √((a * b + t ^ 2 * (a + b)) / (a + b))) ^ 3
    simp only [vol, sqrt_div pi_pos.le, sqrt_div' _ (add_pos ha hb).le, sqrt_mul ha.le]; field_simp
    --> ⊢ π ^ 3 = √π ^ 6
    rw [show √π ^ 6 = (√π ^ 2) ^ 3 by ring, sq_sqrt pi_pos.le]
  --> ⊢ rexp (-(a * b * t ^ 2 / (a * b + t ^ 2 * (a + b))) * d2 A B) = rexp (-(a * b / (a + b) * t ^ 2 / (a * b / (a + b) + t ^ 2)) * d2 A B)
  · congr 1; /-> ⊢ … * d2 A B = … * d2 A B -/ field_simp

lemma pot_bd (f : V Space) : ∃ K, ∀ C, Integrable (fun x => f x / ‖x - C‖) ∧ ∫ x, |f x / ‖x - C‖| ≤ K := by
  obtain ⟨B, hB⟩ := f.bd.2
  --> B : ℝ;  hB : ∀ (x : Space), |(fun x => f x) x| ≤ B
  refine ⟨(∫ x, |f x|) + B * exp 1 * (vol 1 * cpot 1 0), fun C => ?_⟩
  --> C : Space
  --> ⊢ … ∧ ∫ (x : Space), |f x / ‖x - C‖| ≤ (∫ (x : Space), |f x|) + B * rexp 1 * (vol 1 * cpot 1 0)
  have h := (HI.of f.int.abs).add ((int_nuc one_pos C C).mul (B * exp 1))
  --> h : HI (fun x => |f x| + B * rexp 1 * (ga 1 C x / ‖x - C‖)) ((∫ (x : Space), |f x|) + B * rexp 1 * (vol 1 * cpot 1 (d2 C C)))
  have b0 : 0 ≤ B := (abs_nonneg _).trans (hB 0)
  have l : ∀ x, |f x / ‖x - C‖| ≤ |f x| + B * exp 1 * (ga 1 C x / ‖x - C‖) := by
    intro x
    --> x : Space
    rw [abs_div, abs_norm]
    --> ⊢ |f x| / ‖x - C‖ ≤ |f x| + B * rexp 1 * (ga 1 C x / ‖x - C‖)
    have := ga_pos 1 C x
    --> this : 0 < ga 1 C x
    rcases le_total 1 ‖x - C‖ with e | e
    --> e : 1 ≤ ‖x - C‖
    · exact le_add_of_le_of_nonneg (div_le_self (abs_nonneg _) e) (by positivity)
    --> e : ‖x - C‖ ≤ 1
    · refine le_add_of_nonneg_of_le (abs_nonneg _) ?_
      --> ⊢ |f x| / ‖x - C‖ ≤ B * rexp 1 * (ga 1 C x / ‖x - C‖)
      rw [← mul_div_assoc, mul_assoc]; gcongr
      --> ⊢ |f x| ≤ B * (rexp 1 * ga 1 C x)
      refine (hB x).trans (le_mul_of_one_le_right b0 ?_)
      --> ⊢ 1 ≤ rexp 1 * ga 1 C x
      rw [ga, ← exp_add, d2_eq]; /-> ⊢ 1 ≤ rexp (1 + -1 * ‖x - C‖ ^ 2) -/ exact one_le_exp (by nlinarith [norm_nonneg (x - C)])
  have i : Integrable (fun x => f x / ‖x - C‖) := h.1.mono' (Measurable.aestronglyMeasurable (by fun_prop)) (ae_of_all _ l)
  exact ⟨i, by simpa using (HI.of i.abs).le h l⟩

lemma nuc_int (f g : V Space) (C : Space) : Integrable (fun x => f x * g x / ‖x - C‖) := by
  obtain ⟨K, h⟩ := pot_bd g
  --> K : ℝ
  --> h : ∀ (C : Space), Integrable (fun x => g x / ‖x - C‖) volume ∧ ∫ (x : Space), |g x / ‖x - C‖| ≤ K
  simpa only [mul_div_assoc] using f.bd.int (h C).1

/-! Derivatives. -/
def ek (k : Fin 3) : Space := EuclideanSpace.single k 1

def h1Sub : Submodule ℝ (V Space × (Fin 3 → V Space)) where
  carrier := {f | ContDiff ℝ (⊤ : ℕ∞) (fun x => f.1 x) ∧ ∀ k x, f.2 k x = fderiv ℝ (fun x => f.1 x) x (ek k)}
  add_mem' {f g} a b := ⟨a.1.add b.1, fun k x => by
    --> ⊢ ((f + g).2 k) x = (fderiv ℝ (fun x => (f + g).1 x) x) (ek k)
    simp [a.2, b.2, fderiv_fun_add (a.1.differentiable (by simp) x) (b.1.differentiable (by simp) x)]⟩
  zero_mem' := ⟨contDiff_const, by simp⟩
  smul_mem' c f a := ⟨contDiff_const.mul a.1, fun k x => by simp [a.2, fderiv_const_mul (a.1.differentiable (by simp) x)]⟩

def H1 : Type := h1Sub
instance : AddCommGroup H1 := inferInstanceAs (AddCommGroup h1Sub)
instance : Module ℝ H1 := inferInstanceAs (Module ℝ h1Sub)
def vl : H1 →ₗ[ℝ] V Space := ⟨⟨fun f => f.1.1, fun _ _ => rfl⟩, fun _ _ => rfl⟩
def dv (k : Fin 3) : H1 →ₗ[ℝ] V Space := ⟨⟨fun f => f.1.2 k, fun _ _ => rfl⟩, fun _ _ => rfl⟩
lemma H1.cd (f : H1) : ContDiff ℝ (⊤ : ℕ∞) (fun x => vl f x) := f.2.1
lemma H1.diff (f : H1) : Differentiable ℝ (fun x => vl f x) := f.cd.differentiable (by simp)
lemma dv_eq (f : H1) (k : Fin 3) (x : Space) : dv k f x = fderiv ℝ (fun x => vl f x) x (ek k) := f.2.2 k x
lemma H1.dc (f : H1) (k : Fin 3) : Continuous (fun x => dv k f x) := by
  simp only [dv_eq]; /-> ⊢ Continuous fun x => (fderiv ℝ (fun x => (vl f) x) x) (ek k) -/ exact (f.cd.continuous_fderiv (by simp)).clm_apply continuous_const
def kin : H1 →ₗ[ℝ] H1 →ₗ[ℝ] ℝ := ∑ k, ip.compl₁₂ (dv k) (dv k)
lemma kin_def (f g : H1) : kin f g = ∑ k, ip (dv k f) (dv k g) := by simp [kin]
def H0 (a κ : ℝ) : H1 →ₗ[ℝ] H1 →ₗ[ℝ] ℝ := a • kin + κ • ip.compl₁₂ vl vl
lemma H0_def (a κ : ℝ) (f g : H1) : H0 a κ f g = a * kin f g + κ * ip (vl f) (vl g) := rfl
lemma H0_comm (a κ : ℝ) (f g : H1) : H0 a κ f g = H0 a κ g f := by simp only [H0_def, kin_def, ip_comm]
lemma H0_nn {a κ : ℝ} (ha : 0 ≤ a) (hk : 0 ≤ κ) (f : H1) : 0 ≤ H0 a κ f f := by
  rw [H0_def, kin_def]; /-> ⊢ 0 ≤ a * ∑ k, (ip ((dv k) f)) ((dv k) f) + κ * (ip (vl f)) (vl f) -/ exact add_nonneg (mul_nonneg ha (sum_nonneg fun _ _ => ip_nn _)) (mul_nonneg hk (ip_nn _))

lemma d2_deriv (A x : Space) : ∃ L : Space →L[ℝ] ℝ, HasFDerivAt (fun x => d2 x A) L x ∧ ∀ k, L (ek k) = 2 * (x k - A k) := by
  simp only [d2_eq]
  --> ⊢ ∃ L, HasFDerivAt (fun x => ‖x - A‖ ^ 2) L x ∧ ∀ (k : Fin 3), L (ek k) = 2 * (x.ofLp k - A.ofLp k)
  refine ⟨_, ((hasFDerivAt_id x).sub_const A).norm_sq, fun k => ?_⟩
  --> k : Fin 3
  --> ⊢ (2 • (innerSL ℝ) (id x - A) ∘SL ContinuousLinearMap.id ℝ Space) (ek k) = 2 * (x.ofLp k - A.ofLp k)
  simp [ek, EuclideanSpace.inner_single_right]
lemma ga_deriv (a : ℝ) (A x : Space) (k : Fin 3) : fderiv ℝ (fun x => ga a A x) x (ek k) = -2 * a * ((x k - A k) * ga a A x) := by
  obtain ⟨L, h, e⟩ := d2_deriv A x
  --> L : Space →L[ℝ] ℝ;  h : HasFDerivAt (fun x => d2 x A) L x
  --> e : ∀ (k : Fin 3), L (ek k) = 2 * (x.ofLp k - A.ofLp k)
  unfold ga
  --> ⊢ (fderiv ℝ (fun x => rexp (-a * d2 x A)) x) (ek k) = -2 * a * ((x.ofLp k - A.ofLp k) * rexp (-a * d2 x A))
  rw [(h.const_mul (-a)).exp.fderiv]; simp [e]; /-> ⊢ rexp (-(a * d2 x A)) * (a * (2 * (x.ofLp k - A.ofLp k))) = 2 * a * ((x.ofLp k - A.ofLp k) * rexp (-(a * d2 x A))) -/ ring
lemma ga_cd (a : ℝ) (A : Space) : ContDiff ℝ (⊤ : ℕ∞) (fun x => ga a A x) := by
  simp only [ga, d2_eq]; /-> ⊢ ContDiff ℝ ↑⊤ fun x => rexp (-a * ‖x - A‖ ^ 2) -/ exact (contDiff_const.mul ((contDiff_id.sub contDiff_const).norm_sq ℝ)).exp
lemma co_le (x A : Space) (k : Fin 3) : (x k - A k) ^ 2 ≤ d2 x A := by
  rw [d2, ← Fin.sum_univ_three (fun k => (x k - A k) ^ 2)]
  exact single_le_sum (f := fun k => (x k - A k) ^ 2) (fun _ _ => sq_nonneg _) (mem_univ k)

def V.dom {X : Type} [MeasureSpace X] (f : X → ℝ) (m : Measurable f) (g : V X) (h : ∀ x, |f x| ≤ g x) : V X :=
  V.mk f ⟨m, g.bd.2.imp fun _ c x => (h x).trans ((le_abs_self _).trans (c x))⟩ (g.int.mono' m.aestronglyMeasurable (ae_of_all _ h))

def GP {a : ℝ} (h : 0 < a) (A : Space) (k : Fin 3) : V Space :=
  V.dom (fun x => (x k - A k) * ga a A x) (Continuous.measurable (by fun_prop)) ((1 + 2 / a) • G (a / 2) A) (fun x => by
    --> ⊢ |(x.ofLp k - A.ofLp k) * ga a A x| ≤ ((1 + 2 / a) • G (a / 2) A) x
    have e : ga a A x = ga (a / 2) A x / exp (a / 2 * d2 x A) := by simp only [ga, ← exp_sub]; congr 1; /-> ⊢ -a * d2 x A = -(a / 2) * d2 x A - a / 2 * d2 x A -/ ring
    rw [V.smul_apply, G_apply (half_pos h), abs_mul, abs_of_pos (ga_pos _ _ _), e, ← mul_div_assoc, div_le_iff₀ (exp_pos _), mul_right_comm]
    --> ⊢ |x.ofLp k - A.ofLp k| * ga (a / 2) A x ≤ (1 + 2 / a) * rexp (a / 2 * d2 x A) * ga (a / 2) A x
    refine mul_le_mul_of_nonneg_right (le_trans ?_ (mul_le_mul_of_nonneg_left (add_one_le_exp _) (by positivity))) (ga_pos _ _ _).le
    --> ⊢ |x.ofLp k - A.ofLp k| ≤ (1 + 2 / a) * (a / 2 * d2 x A + 1)
    have := d2_nn x A
    --> this : 0 ≤ d2 x A
    have p : 0 ≤ a / 2 * d2 x A + 2 / a := by positivity
    rw [show (1 + 2 / a) * (a / 2 * d2 x A + 1) = 1 + d2 x A + (a / 2 * d2 x A + 2 / a) by field_simp; /-> ⊢ (a + 2) * (a * d2 x A + 2) = 2 * a * (1 + d2 x A) + (a ^ 2 * d2 x A + 2 ^ 2) -/ ring]
    --> ⊢ |x.ofLp k - A.ofLp k| ≤ 1 + d2 x A + (a / 2 * d2 x A + 2 / a)
    nlinarith [co_le x A k, sq_abs (x k - A k), sq_nonneg (|x k - A k| - 1)])
lemma GP_apply {a : ℝ} (h : 0 < a) (A : Space) (k : Fin 3) (x) : GP h A k x = (x k - A k) * ga a A x := rfl

def H1.mk (f : V Space) (g : Fin 3 → V Space) (h : ContDiff ℝ (⊤ : ℕ∞) (fun x => f x) ∧ ∀ k x, g k x = fderiv ℝ (fun x => f x) x (ek k)) : H1 := ⟨(f, g), h⟩
def GH (a : ℝ) (A : Space) : H1 := if h : 0 < a then H1.mk (G a A) (fun k => (-2 * a) • GP h A k) (by
  --> ⊢ (ContDiff ℝ ↑⊤ fun x => (G a A) x) ∧ ∀ (k : Fin 3) (x : Space), ((-2 * a) • GP h A k) x = (fderiv ℝ (fun x => (G a A) x) x) (ek k)
  constructor <;> simp only [G_apply h, ga_cd, ga_deriv]
  --> ⊢ ∀ (k : Fin 3) (x : Space), ((-2 * a) • GP h A k) x = -2 * a * ((x.ofLp k - A.ofLp k) * ga a A x)
  intros; rfl) else 0
@[simp] lemma vl_GH (a : ℝ) (A : Space) : vl (GH a A) = G a A := by
  by_cases h : 0 < a
  --> h : 0 < a
  · rw [GH, dif_pos h]; /-> ⊢ vl (H1.mk (G a A) (fun k => (-2 * a) • GP h A k) ⋯) = G a A -/ rfl
  --> h : ¬0 < a
  · simp [GH, G, h]
lemma dv_GH {a : ℝ} (h : 0 < a) (A : Space) (k) : dv k (GH a A) = (-2 * a) • GP h A k := by rw [GH, dif_pos h]; /-> ⊢ (dv k) (H1.mk (G a A) (fun k => (-2 * a) • GP h A k) ⋯) = (-2 * a) • GP h A k -/ rfl

/-- Integration by parts. -/
lemma ibp {f g f' g' : Space → ℝ} (k : Fin 3) (hf : Differentiable ℝ f) (hg : Differentiable ℝ g)
    (ef : ∀ x, fderiv ℝ f x (ek k) = f' x) (eg : ∀ x, fderiv ℝ g x (ek k) = g' x)
    (a : Integrable fun x => f' x * g x) (b : Integrable fun x => f x * g' x) (c : Integrable fun x => f x * g x) :
    HI (fun x => f' x * g x + f x * g' x) 0 := by
  have := integral_mul_fderiv_eq_neg_fderiv_mul_of_integrable (μ := volume) (v := ek k) (f := f) (g := g) (by simpa only [ef]) (by simpa only [eg]) c
    (fun x _ => hf x) (fun x _ => hg x)
  --> this : ∫ (x : Space), f x * (fderiv ℝ g x) (ek k) = -∫ (x : Space), (fderiv ℝ f x) (ek k) * g x
  simp only [ef, eg] at this
  --> this : ∫ (x : Space), f x * g' x = -∫ (x : Space), f' x * g x
  exact ((HI.of a).add (HI.of b)).congr (fun _ => rfl) (by linarith)

lemma kin_G {a b : ℝ} (ha : 0 < a) (hb : 0 < b) (A B : Space) :
    kin (GH a A) (GH b B) = a * b / (a + b) * (6 - 4 * (a * b / (a + b)) * d2 A B) * ov a b (d2 A B) := by
  have hp := add_pos ha hb
  --> hp : 0 < a + b
  set P := cen a b A B
  have dg := (ga_cd (a + b) P).differentiable (by simp)
  --> dg : Differentiable ℝ fun x => ga (a + b) P x
  have i0 : HI (ga (a + b) P) _ := ⟨ga_int hp P, int_ga hp P⟩
  --> i0 : HI (ga (a + b) P) (vol (a + b))
  have key : ∀ k, ip (dv k (GH a A)) (dv k (GH b B)) = a * b / (a + b) * (2 - 4 * (a * b / (a + b)) * (A k - B k) ^ 2) * ov a b (d2 A B) := by
    intro k
    --> k : Fin 3
    have i1 := ibp (f := fun _ => 1) (f' := fun _ => 0) k (by fun_prop) dg (by simp) (fun x => ga_deriv _ _ x k) (by simp)
      (((GP hp P k).int.const_mul _).const_mul _) (i0.1.const_mul _)
    --> i1 : HI (fun x => 0 * ga (a + b) P x + 1 * (-2 * (a + b) * ((x.ofLp k - P.ofLp k) * ga (a + b) P x))) 0
    have hd : ∀ x : Space, HasFDerivAt (fun x : Space => x k - P k) (EuclideanSpace.proj (𝕜 := ℝ) k) x :=
      fun x => (EuclideanSpace.proj (𝕜 := ℝ) k).hasFDerivAt.sub_const _
    have i2 := ibp (f := fun x => x k - P k) (f' := fun _ => 1) k (fun x => (hd x).differentiableAt) dg (fun x => by rw [(hd x).fderiv]; /-> x : Space  ⊢ (EuclideanSpace.proj k) (ek k) = 1 -/ simp [ek])
      (fun x => ga_deriv _ _ x k) (i0.1.const_mul _) (by
        --> ⊢ Integrable (fun x => (x.ofLp k - P.ofLp k) * (-2 * (a + b) * ((x.ofLp k - P.ofLp k) * ga (a + b) P x))) volume
        convert ((GP (half_pos hp) P k).int2 (GP (half_pos hp) P k)).const_mul (-2 * (a + b)) using 2 with x
        --> x : Space  ⊢ … = -2 * (a + b) * ((GP ⋯ P k) x * (GP ⋯ P k) x)
        have : ga (a + b) P x = ga ((a + b) / 2) P x * ga ((a + b) / 2) P x := by simp only [ga, ← exp_add]; congr 1; /-> ⊢ -(a + b) * d2 x P = -((a + b) / 2) * d2 x P + -((a + b) / 2) * d2 x P -/ ring
        rw [GP_apply, this]; ring) (GP hp P k).int
    --> i2 : HI (fun x => 1 * ga (a + b) P x + (x.ofLp k - P.ofLp k) * (-2 * (a + b) * ((x.ofLp k - P.ofLp k) * ga (a + b) P x))) 0
    have ep : P k = (a * A k + b * B k) / (a + b) := by fin_cases k <;> rfl
    refine (((((i2.add (i1.mul (2 * P k - A k - B k))).sub i0).mul (-2 * a * b / (a + b))).add
      (i0.mul (4 * a * b * (P k - A k) * (P k - B k)))).mul (pre a b (d2 A B))).congr (fun x => ?_) ?_ |>.2
    --> x : Space
    --> ⊢ pre a b (d2 A B) * (-2 * a * b / (a + b) * (1 * ga (a + b) P x + (x.ofLp k - P.ofLp k) * (-2 * (a + b) * ((x.ofLp k - P.ofLp k) * ga (a + b) P x)) + (2 * P.ofLp k - A.ofLp k - B.ofLp k) * (0 * ga (a + b) P x + 1 * (-2 * (a + b) * ((x.ofLp k - P.ofLp k) * ga (a + b) P x))) - ga (a + b) P x) + 4 * a * b * (P.ofLp k - A.ofLp k) * (P.ofLp k - B.ofLp k) * ga (a + b) P x) = ((dv k) (GH a A)) x * ((dv k) (GH b B)) x
    · simp only [dv_GH ha, dv_GH hb, V.smul_apply, GP_apply]
      --> ⊢ … = -2 * a * ((x.ofLp k - A.ofLp k) * ga a A x) * (-2 * b * ((x.ofLp k - B.ofLp k) * ga b B x))
      rw [show -2 * a * ((x k - A k) * ga a A x) * (-2 * b * ((x k - B k) * ga b B x)) = 4 * a * b * (x k - A k) * (x k - B k) * (ga a A x * ga b B x) by ring,
        ga_mul hp.ne']
      --> ⊢ … = 4 * a * b * (x.ofLp k - A.ofLp k) * (x.ofLp k - B.ofLp k) * (pre a b (d2 A B) * ga (a + b) (cen a b A B) x)
      field_simp; /-> ⊢ pre a b (d2 A B) * ga (a + b) P x * (-(2 * (1 + -(2 * (a + b) * (x.ofLp k - P.ofLp k) ^ 2) + … * (0 + -(2 * (a + b) * (x.ofLp k - P.ofLp k))) - 1)) + (a + b) * 4 * (P.ofLp k - A.ofLp k) * (P.ofLp k - B.ofLp k)) = pre a b (d2 A B) * (a + b) * 4 * (x.ofLp k - A.ofLp k) * (x.ofLp k - B.ofLp k) * ga (a + b) (cen a b A B) x -/ ring
    --> ⊢ pre a b (d2 A B) * (-2 * a * b / (a + b) * (0 + (2 * P.ofLp k - A.ofLp k - B.ofLp k) * 0 - vol (a + b)) + 4 * a * b * (P.ofLp k - A.ofLp k) * (P.ofLp k - B.ofLp k) * vol (a + b)) = …
    · rw [ep, ov]; field_simp; /-> ⊢ pre a b (d2 A B) * (-(2 * (0 * (a + b + (2 * (a * A.ofLp k + b * B.ofLp k) - (a + b) * A.ofLp k - (a + b) * B.ofLp k)) - (a + b) * vol (a + b))) + vol (a + b) * 4 * (a * A.ofLp k + b * B.ofLp k - (a + b) * A.ofLp k) * (a * A.ofLp k + b * B.ofLp k - (a + b) * B.ofLp k)) = pre a b (d2 A B) * vol (a + b) * (2 * (a + b) - a * b * 4 * (A.ofLp k - B.ofLp k) ^ 2) -/ ring
  simp only [kin_def, key, Fin.sum_univ_three]
  --> ⊢ a * b / (a + b) * (2 - 4 * (a * b / (a + b)) * (A.ofLp 0 - B.ofLp 0) ^ 2) * ov a b (d2 A B) + a * b / (a + b) * (2 - 4 * (a * b / (a + b)) * (A.ofLp 1 - B.ofLp 1) ^ 2) * ov a b (d2 A B) + a * b / (a + b) * (2 - 4 * (a * b / (a + b)) * (A.ofLp 2 - B.ofLp 2) ^ 2) * ov a b (d2 A B) = …
  generalize ov a b (d2 A B) = o
  --> o : ℝ  ⊢ … * o + … * o + … * o = … * o
  unfold d2; /-> ⊢ … = a * b / (a + b) * (6 - 4 * (a * b / (a + b)) * ((A.ofLp 0 - B.ofLp 0) ^ 2 + (A.ofLp 1 - B.ofLp 1) ^ 2 + (A.ofLp 2 - B.ofLp 2) ^ 2)) * o -/ ring

lemma hardy (f : H1) (C : Space) {η : ℝ} (h : 0 < η) :
    Integrable (fun x => 1 / (d2 x C + η) * (vl f x * vl f x)) ∧ ∫ x, 1 / (d2 x C + η) * (vl f x * vl f x) ≤ 4 * kin f f := by
  have p : ∀ x, 0 < d2 x C + η := fun x => by linarith [d2_nn x C]
  have md : Measurable fun x => d2 x C := Continuous.measurable (by fun_prop)
  have b0 : Bd fun x => 1 / (d2 x C + η) := ⟨by fun_prop, 1 / η, fun x => by
    --> x : Space  ⊢ |(fun x => 1 / (d2 x C + η)) x| ≤ 1 / η
    rw [abs_of_pos (one_div_pos.2 (p x))]; /-> ⊢ 1 / (d2 x C + η) ≤ 1 / η -/ exact one_div_le_one_div_of_le h (by linarith [d2_nn x C])⟩
  have b1 : ∀ k, Bd fun x : Space => (x k - C k) / (d2 x C + η) := fun k => ⟨by fun_prop, 1 + 1 / η, fun x => by
    --> k : Fin 3;  x : Space  ⊢ |(fun x => (x.ofLp k - C.ofLp k) / (d2 x C + η)) x| ≤ 1 + 1 / η
    rw [abs_div, abs_of_pos (p x), div_le_iff₀ (p x), show (1 + 1 / η) * (d2 x C + η) = 1 + d2 x C + (η + d2 x C / η) by field_simp; /-> ⊢ (η + 1) * (d2 x C + η) = η * (1 + d2 x C) + (η ^ 2 + d2 x C) -/ ring]
    --> ⊢ |x.ofLp k - C.ofLp k| ≤ 1 + d2 x C + (η + d2 x C / η)
    nlinarith [co_le x C k, sq_abs (x k - C k), sq_nonneg (|x k - C k| - 1), div_nonneg (d2_nn x C) h.le]⟩
  have i0 := (vl f).int2 (vl f)
  --> i0 : Integrable (fun x => (vl f) x * (vl f) x) volume
  have hd : ∀ k x, ∃ L : Space →L[ℝ] ℝ, HasFDerivAt (fun x : Space => (x k - C k) / (d2 x C + η)) L x ∧
      L (ek k) = 1 / (d2 x C + η) + -2 * ((x k - C k) / (d2 x C + η) * ((x k - C k) / (d2 x C + η))) := by
    intro k x
    --> k : Fin 3;  x : Space
    obtain ⟨L, a, b⟩ := d2_deriv C x
    --> L : Space →L[ℝ] ℝ;  a : HasFDerivAt (fun x => d2 x C) L x
    --> b : ∀ (k : Fin 3), L (ek k) = 2 * (x.ofLp k - C.ofLp k)
    refine ⟨_, ((EuclideanSpace.proj (𝕜 := ℝ) k).hasFDerivAt.sub_const (C k)).mul ((hasDerivAt_inv (p x).ne').comp_hasFDerivAt x (a.add_const η)), ?_⟩
    --> ⊢ (((EuclideanSpace.proj k) x - C.ofLp k) • -((d2 x C + η) ^ 2)⁻¹ • L + (d2 x C + η)⁻¹ • EuclideanSpace.proj k) (ek k) = …
    have := (p x).ne'
    --> this : d2 x C + η ≠ 0
    simp [b]; simp [ek]; field_simp; /-> ⊢ -((x.ofLp k - C.ofLp k) ^ 2 * 2) + (d2 x C + η) = d2 x C + η + -((x.ofLp k - C.ofLp k) ^ 2 * 2) -/ ring
  have key := fun k => ibp (f := fun x => (x k - C k) / (d2 x C + η)) (g := fun x => vl f x * vl f x) (g' := fun x => 2 * (vl f x * dv k f x)) k
    (fun x => (hd k x).choose_spec.1.differentiableAt) (f.diff.mul f.diff) (fun x => by rw [(hd k x).choose_spec.1.fderiv]; /-> k : Fin 3;  x : Space  ⊢ ⋯.choose (ek k) = 1 / (d2 x C + η) + ?m.742 k * ((x.ofLp k - C.ofLp k) / (d2 x C + η) * ((x.ofLp k - C.ofLp k) / (d2 x C + η))) -/ exact (hd k x).choose_spec.2)
    (fun x => by rw [fderiv_fun_mul (f.diff x) (f.diff x)]; simp [dv_eq]; /-> k : Fin 3;  x : Space  ⊢ (vl f) x * (fderiv ℝ (fun x => (vl f) x) x) (ek k) + (vl f) x * (fderiv ℝ (fun x => (vl f) x) x) (ek k) = 2 * ((vl f) x * (fderiv ℝ (fun x => (vl f) x) x) (ek k)) -/ ring)
    ((b0.add ((Bd.const _).mul ((b1 k).mul (b1 k)))).int i0) ((b1 k).int ((V.int2 _ _).const_mul _)) ((b1 k).int i0)
  --> key : ∀ (k : Fin 3), HI (fun x => (1 / (d2 x C + η) + -2 * ((x.ofLp k - C.ofLp k) / (d2 x C + η) * ((x.ofLp k - C.ofLp k) / (d2 x C + η)))) * ((vl f) x * (vl f) x) + (x.ofLp k - C.ofLp k) / (d2 x C + η) * (2 * ((vl f) x * ((dv k) f) x))) 0
  refine ⟨b0.int i0, ?_⟩
  --> ⊢ ∫ (x : Space), 1 / (d2 x C + η) * ((vl f) x * (vl f) x) ≤ 4 * (kin f) f
  have := (HI.of (b0.int i0)).le (((HI.sum univ fun k _ => HI.ip (dv k f) (dv k f)).mul 4).add ((HI.sum univ fun k _ => key k).mul 2)) (fun x => by
    --> x : Space
    --> ⊢ … ≤ 4 * ∑ a, ((dv a) f) x * ((dv a) f) x + 2 * ∑ a, ((1 / (d2 x C + η) + -2 * ((x.ofLp a - C.ofLp a) / (d2 x C + η) * ((x.ofLp a - C.ofLp a) / (d2 x C + η)))) * ((vl f) x * (vl f) x) + (x.ofLp a - C.ofLp a) / (d2 x C + η) * (2 * ((vl f) x * ((dv a) f) x)))
    have e : (1 / (d2 x C + η)) ^ 2 * d2 x C ≤ 1 / (d2 x C + η) := by
      rw [sq, mul_assoc]; /-> ⊢ 1 / (d2 x C + η) * (1 / (d2 x C + η) * d2 x C) ≤ 1 / (d2 x C + η) -/ exact mul_le_of_le_one_right (one_div_pos.2 (p x)).le (by rw [one_div_mul_eq_div, div_le_one (p x)]; /-> ⊢ d2 x C ≤ d2 x C + η -/ linarith)
    simp only [Fin.sum_univ_three, div_eq_mul_inv] at e ⊢
    --> e : (1 * (d2 x C + η)⁻¹) ^ 2 * d2 x C ≤ 1 * (d2 x C + η)⁻¹  ⊢ (long)
    generalize (d2 x C + η)⁻¹ = w at e ⊢
    --> w : ℝ;  e : (1 * w) ^ 2 * d2 x C ≤ 1 * w  ⊢ (long)
    have q := fun k => sq_nonneg (2 * dv k f x + (x k - C k) * w * vl f x)
    --> q : ∀ (k : Fin 3), 0 ≤ (2 * ((dv k) f) x + (x.ofLp k - C.ofLp k) * w * (vl f) x) ^ 2  ⊢ (long)
    have e := mul_le_mul_of_nonneg_right e (mul_self_nonneg (vl f x))
    --> e : (1 * w) ^ 2 * d2 x C * ((vl f) x * (vl f) x) ≤ 1 * w * ((vl f) x * (vl f) x)  ⊢ (long)
    unfold d2 at e
    --> e : (1 * w) ^ 2 * ((x.ofLp 0 - C.ofLp 0) ^ 2 + (x.ofLp 1 - C.ofLp 1) ^ 2 + (x.ofLp 2 - C.ofLp 2) ^ 2) * ((vl f) x * (vl f) x) ≤ 1 * w * ((vl f) x * (vl f) x)
    --> ⊢ (long)
    linarith [q 0, q 1, q 2])
  --> this : ∫ (x : Space), 1 / (d2 x C + η) * ((vl f) x * (vl f) x) ≤ 4 * ∑ a, (ip ((dv a) f)) ((dv a) f) + 2 * ∑ a, 0
  simpa [kin_def] using this

lemma soft_bd (C : Space) {η : ℝ} (h : 0 < η) : Bd fun x => 1 / √(d2 x C + η) := by
  have md : Measurable fun x => d2 x C := Continuous.measurable (by fun_prop)
  refine ⟨by fun_prop, 1 / √η, fun x => ?_⟩
  --> x : Space  ⊢ |(fun x => 1 / √(d2 x C + η)) x| ≤ 1 / √η
  rw [abs_of_nonneg (by positivity)]; /-> ⊢ (fun x => 1 / √(d2 x C + η)) x ≤ 1 / √η -/ exact one_div_le_one_div_of_le (by positivity) (sqrt_le_sqrt (by linarith [d2_nn x C]))

lemma soften (f : H1) (C : Space) {r : ℝ} (h : 0 < r) :
    ∫ x, vl f x * vl f x / ‖x - C‖ ≤ (∫ x, 1 / √(d2 x C + r ^ 2) * (vl f x * vl f x)) + 1.5 * r * kin f f := by
  have i0 := (vl f).int2 (vl f)
  --> i0 : Integrable (fun x => (vl f) x * (vl f) x) volume
  have ne : ∀ᵐ x : Space, 0 < d2 x C := by
    filter_upwards [compl_mem_ae_iff.2 (measure_singleton (μ := volume) C)] with x hx
    --> x : Space;  hx : x ∈ {C}ᶜ
    rw [d2_eq]; /-> ⊢ 0 < ‖x - C‖ ^ 2 -/ exact pow_pos (norm_pos_iff.2 (sub_ne_zero.2 hx)) _
  have lim : Filter.Tendsto (fun η => ∫ x, 1 / √(d2 x C + η) * (vl f x * vl f x)) (nhdsWithin 0 (Set.Ioi 0)) (nhds (∫ x, vl f x * vl f x / ‖x - C‖)) := by
    refine tendsto_integral_filter_of_dominated_convergence _ (eventually_mem_nhdsWithin.mono fun η h => ((soft_bd C h).int i0).1)
      (eventually_mem_nhdsWithin.mono fun η (h : 0 < η) => ne.mono fun x hx => ?_) (nuc_int (vl f) (vl f) C) (ne.mono fun x hx => ?_)
    --> η : ℝ;  h : 0 < η;  x : Space;  hx : 0 < d2 x C
    --> ⊢ ‖1 / √(d2 x C + η) * ((vl f) x * (vl f) x)‖ ≤ (vl f) x * (vl f) x / ‖x - C‖
    · have := mul_self_nonneg (vl f x)
      --> this : 0 ≤ (vl f) x * (vl f) x
      rw [norm_of_nonneg (by positivity), one_div_mul_eq_div, norm_d2]; gcongr; linarith
    --> x : Space;  hx : 0 < d2 x C
    --> ⊢ Filter.Tendsto (fun n => 1 / √(d2 x C + n) * ((vl f) x * (vl f) x)) (nhdsWithin 0 (Set.Ioi 0)) (nhds ((vl f) x * (vl f) x / ‖x - C‖))
    · have : ContinuousAt (fun η => 1 / √(d2 x C + η) * (vl f x * vl f x)) 0 := by fun_prop (disch := positivity)
      convert this.tendsto.mono_left nhdsWithin_le_nhds using 2
      --> ⊢ (vl f) x * (vl f) x / ‖x - C‖ = 1 / √(d2 x C + 0) * ((vl f) x * (vl f) x)
      rw [add_zero, norm_d2]; /-> ⊢ (vl f) x * (vl f) x / √(d2 x C) = 1 / √(d2 x C) * ((vl f) x * (vl f) x) -/ ring
  refine le_of_tendsto lim (eventually_mem_nhdsWithin.mono fun η (e : 0 < η) => ?_)
  --> η : ℝ;  e : 0 < η  ⊢ ∫ (x : Space), 1 / √(d2 x C + η) * ((vl f) x * (vl f) x) ≤ …
  obtain ⟨a, b⟩ := hardy f C e
  --> a : Integrable (fun x => 1 / (d2 x C + η) * ((vl f) x * (vl f) x)) volume
  --> b : ∫ (x : Space), 1 / (d2 x C + η) * ((vl f) x * (vl f) x) ≤ 4 * (kin f) f
  refine ((HI.of ((soft_bd C e).int i0)).le ((HI.of ((soft_bd C (pow_pos h 2)).int i0)).add ((HI.of a).mul (3 / 8 * r))) fun x => ?_).trans (by nlinarith)
  --> x : Space  ⊢ … ≤ … + 3 / 8 * r * (1 / (d2 x C + η) * ((vl f) x * (vl f) x))
  rw [← mul_assoc (3 / 8 * r), ← add_mul]
  --> ⊢ … ≤ (1 / √(d2 x C + r ^ 2) + 3 / 8 * r * (1 / (d2 x C + η))) * ((vl f) x * (vl f) x)
  refine mul_le_mul_of_nonneg_right ?_ (mul_self_nonneg _)
  --> ⊢ 1 / √(d2 x C + η) ≤ 1 / √(d2 x C + r ^ 2) + 3 / 8 * r * (1 / (d2 x C + η))
  have d := d2_nn x C
  --> d : 0 ≤ d2 x C
  have pa : 0 < d2 x C + η := by positivity
  have pb : 0 < d2 x C + r ^ 2 := by positivity
  have ea := sq_sqrt pa.le
  --> ea : √(d2 x C + η) ^ 2 = d2 x C + η
  have eb := sq_sqrt pb.le
  --> eb : √(d2 x C + r ^ 2) ^ 2 = d2 x C + r ^ 2
  have qa := sqrt_pos.2 pa
  --> qa : 0 < √(d2 x C + η)
  have qb := sqrt_pos.2 pb
  --> qb : 0 < √(d2 x C + r ^ 2)
  generalize √(d2 x C + η) = u at *
  --> u : ℝ;  ea : u ^ 2 = d2 x C + η;  qa : 0 < u
  --> ⊢ 1 / u ≤ 1 / √(d2 x C + r ^ 2) + 3 / 8 * r * (1 / (d2 x C + η))
  generalize √(d2 x C + r ^ 2) = v at *
  --> v : ℝ;  eb : v ^ 2 = d2 x C + r ^ 2;  qb : 0 < v  ⊢ 1 / u ≤ 1 / v + 3 / 8 * r * (1 / (d2 x C + η))
  rw [← ea]
  --> ⊢ 1 / u ≤ 1 / v + 3 / 8 * r * (1 / u ^ 2)
  have : u * (v - u) ≤ 3 / 8 * r * v := by
    rcases le_total v u with l | l
    --> l : v ≤ u
    · nlinarith [mul_pos h qb]
    --> l : u ≤ v
    refine le_of_sq_le_sq ?_ (by positivity)
    --> ⊢ (u * (v - u)) ^ 2 ≤ (3 / 8 * r * v) ^ 2
    have m : v ^ 2 - u ^ 2 ≤ r ^ 2 := by linarith
    obtain ⟨t, t0, rfl⟩ := exists_nonneg_add_of_le l
    --> t : ℝ;  t0 : 0 ≤ t;  eb : (u + t) ^ 2 = d2 x C + r ^ 2;  qb : 0 < u + t;  l : u ≤ u + t
    --> m : (u + t) ^ 2 - u ^ 2 ≤ r ^ 2  ⊢ (u * (u + t - u)) ^ 2 ≤ (3 / 8 * r * (u + t)) ^ 2
    have := mul_le_mul_of_nonneg_right m (sq_nonneg (u + t))
    --> this : ((u + t) ^ 2 - u ^ 2) * (u + t) ^ 2 ≤ r ^ 2 * (u + t) ^ 2
    have s1 : 0 ≤ t * u * (u - t) ^ 2 := by positivity
    have s2 : 0 ≤ t * u ^ 3 := by positivity
    have s3 : 0 ≤ u * t ^ 3 := by positivity
    have s4 : 0 ≤ t ^ 4 := by positivity
    linarith
  field_simp; /-> ⊢ u * v * 8 ≤ u ^ 2 * 8 + v * 3 * r -/ linarith

end Z
end

noncomputable section
open MeasureTheory Finset Real
namespace Z
section
open scoped RealInnerProductSpace

def fc (f : V Space) (k : Space) : ℝ := ∫ x, cos ⟪k, x⟫ * f x
def fs (f : V Space) (k : Space) : ℝ := ∫ x, sin ⟪k, x⟫ * f x
lemma cos_bd (k : Space) : Bd fun x : Space => cos ⟪k, x⟫ := ⟨by fun_prop, 1, fun _ => abs_cos_le_one _⟩
lemma sin_bd (k : Space) : Bd fun x : Space => sin ⟪k, x⟫ := ⟨by fun_prop, 1, fun _ => abs_sin_le_one _⟩

lemma fc_dv (f : H1) (j : Fin 3) (k : Space) : fc (dv j f) k = k j * fs (vl f) k := by
  have d := fun x => ((innerSL ℝ k).hasFDerivAt (x := x)).cos
  --> d : ∀ (x : Space), HasFDerivAt (fun x => cos (((innerSL ℝ) k) x)) (-sin (((innerSL ℝ) k) x) • (innerSL ℝ) k) x
  have := ibp (f := fun x => cos ⟪k, x⟫) (f' := fun x => -k j * sin ⟪k, x⟫) j (fun x => (d x).differentiableAt) f.diff
    (fun x => by erw [(d x).fderiv]; simp [ek, EuclideanSpace.inner_single_right, mul_comm]) (fun x => (dv_eq f j x).symm)
    (((Bd.const _).mul (sin_bd k)).int (V.int _)) ((cos_bd k).int (V.int _)) ((cos_bd k).int (V.int _))
  --> this : HI (fun x => -k.ofLp j * sin ⟪k, x⟫ * (vl f) x + cos ⟪k, x⟫ * ((dv j) f) x) 0
  exact ((this.add ((HI.of ((sin_bd k).int (vl f).int)).mul (k j))).congr (fun x => by ring) (zero_add _)).2
lemma fs_dv (f : H1) (j : Fin 3) (k : Space) : fs (dv j f) k = -k j * fc (vl f) k := by
  have d := fun x => ((innerSL ℝ k).hasFDerivAt (x := x)).sin
  --> d : ∀ (x : Space), HasFDerivAt (fun x => sin (((innerSL ℝ) k) x)) (cos (((innerSL ℝ) k) x) • (innerSL ℝ) k) x
  have := ibp (f := fun x => sin ⟪k, x⟫) (f' := fun x => k j * cos ⟪k, x⟫) j (fun x => (d x).differentiableAt) f.diff
    (fun x => by erw [(d x).fderiv]; simp [ek, EuclideanSpace.inner_single_right, mul_comm]) (fun x => (dv_eq f j x).symm)
    (((Bd.const _).mul (cos_bd k)).int (V.int _)) ((sin_bd k).int (V.int _)) ((sin_bd k).int (V.int _))
  --> this : HI (fun x => k.ofLp j * cos ⟪k, x⟫ * (vl f) x + sin ⟪k, x⟫ * ((dv j) f) x) 0
  exact ((this.add ((HI.of ((cos_bd k).int (vl f).int)).mul (-k j))).congr (fun x => by ring) (zero_add _)).2

lemma HI.prod {X Y : Type} [MeasureSpace X] [MeasureSpace Y] [SigmaFinite (volume : Measure X)] [SigmaFinite (volume : Measure Y)]
    {f : X → ℝ} {g : Y → ℝ} {u v : ℝ} (a : HI f u) (b : HI g v) : HI (fun p : X × Y => f p.1 * g p.2) (u * v) :=
  ⟨a.1.mul_prod b.1, a.2 ▸ b.2 ▸ integral_prod_mul f g⟩

def BB (β : ℝ) (f g : V Space) : ℝ := ∫ p : Space × Space, f p.1 * g p.2 * ga β p.1 p.2
lemma ga_bd2 {β : ℝ} (h : 0 ≤ β) : Bd fun p : Space × Space => ga β p.1 p.2 :=
  ⟨Continuous.measurable (by fun_prop), 1, fun x => by rw [abs_of_pos (ga_pos _ _ _)]; /-> ⊢ ga β x.1 x.2 ≤ 1 -/ exact ga_le h _ _⟩
lemma BB_hi {β : ℝ} (h : 0 ≤ β) (f g : V Space) : HI (fun p : Space × Space => f p.1 * g p.2 * ga β p.1 p.2) (BB β f g) :=
  HI.of ((ga_bd2 h).int' (f.int.mul_prod g.int))

lemma ga_cos {β : ℝ} (h : 0 < β) (x y : Space) : ∫ k, ga (1 / (4 * β)) 0 k * cos (⟪k, x⟫ - ⟪k, y⟫) = vol (1 / (4 * β)) * ga β x y := by
  have p : 0 < 1 / (4 * β) := by positivity
  have e := GaussianFourier.integral_cexp_neg_mul_sq_norm_add (V := Space) (b := (1 / (4 * β) : ℝ)) p Complex.I (x - y)
  --> e : ∫ (v : Space), Complex.exp (-↑(1 / (4 * β)) * ↑‖v‖ ^ 2 + Complex.I * ↑⟪x - y, v⟫) = (↑π / ↑(1 / (4 * β))) ^ (↑(Module.finrank ℝ Space) / 2) * Complex.exp (Complex.I ^ 2 * ↑‖x - y‖ ^ 2 / (4 * ↑(1 / (4 * β))))
  have i := GaussianFourier.integrable_cexp_neg_mul_sq_norm_add (V := Space) (b := (1 / (4 * β) : ℝ)) p Complex.I (x - y)
  --> i : Integrable (fun v => Complex.exp (-↑(1 / (4 * β)) * ↑‖v‖ ^ 2 + Complex.I * ↑⟪x - y, v⟫)) volume
  have := integral_re i
  --> this : ∫ (x_1 : Space), RCLike.re (Complex.exp (-↑(1 / (4 * β)) * ↑‖x_1‖ ^ 2 + Complex.I * ↑⟪x - y, x_1⟫)) = RCLike.re (∫ (x_1 : Space), Complex.exp (-↑(1 / (4 * β)) * ↑‖x_1‖ ^ 2 + Complex.I * ↑⟪x - y, x_1⟫))
  rw [e] at this
  --> this : … = RCLike.re ((↑π / ↑(1 / (4 * β))) ^ (↑(Module.finrank ℝ Space) / 2) * Complex.exp (Complex.I ^ 2 * ↑‖x - y‖ ^ 2 / (4 * ↑(1 / (4 * β)))))
  refine Eq.trans ?_ (this.trans ?_)
  --> ⊢ … = ∫ (x_1 : Space), RCLike.re (Complex.exp (-↑(1 / (4 * β)) * ↑‖x_1‖ ^ 2 + Complex.I * ↑⟪x - y, x_1⟫))
  · congr; ext k
    --> k : Space  ⊢ … = RCLike.re (Complex.exp (-↑(1 / (4 * β)) * ↑‖k‖ ^ 2 + Complex.I * ↑⟪x - y, k⟫))
    generalize 1 / (4 * β) = t
    --> t : ℝ
    --> ⊢ ga t 0 k * cos (⟪k, x⟫ - ⟪k, y⟫) = RCLike.re (Complex.exp (-↑t * ↑‖k‖ ^ 2 + Complex.I * ↑⟪x - y, k⟫))
    simp [Complex.exp_re, ga, d2_eq, ← Complex.ofReal_pow, inner_sub_left, real_inner_comm k, inner_sub_right]
  --> ⊢ RCLike.re ((↑π / ↑(1 / (4 * β))) ^ (↑(Module.finrank ℝ Space) / 2) * Complex.exp (Complex.I ^ 2 * ↑‖x - y‖ ^ 2 / (4 * ↑(1 / (4 * β))))) = vol (1 / (4 * β)) * ga β x y
  · rw [← Complex.ofReal_re (vol _ * _)]
    --> ⊢ … = (↑(vol (1 / (4 * β)) * ga β x y)).re
    refine congrArg Complex.re ?_
    --> ⊢ … * … = ↑(vol (1 / (4 * β)) * ga β x y)
    rw [Complex.ofReal_mul]; congr 1
    --> ⊢ (↑π / ↑(1 / (4 * β))) ^ (↑(Module.finrank ℝ Space) / 2) = ↑(vol (1 / (4 * β)))
    · rw [vol, sqrt_eq_rpow, ← rpow_natCast, ← rpow_mul (by positivity), Complex.ofReal_cpow (by positivity)]; /-> ⊢ (↑π / ↑(1 / (4 * β))) ^ (↑(Module.finrank ℝ Space) / 2) = ↑(π / (1 / (4 * β))) ^ ↑(1 / 2 * ↑3) -/ norm_num
    --> ⊢ Complex.exp (Complex.I ^ 2 * ↑‖x - y‖ ^ 2 / (4 * ↑(1 / (4 * β)))) = ↑(ga β x y)
    · rw [ga_comm, ga, d2_eq]; push_cast; congr 1; rw [Complex.I_sq]; /-> ⊢ -1 * ↑‖x - y‖ ^ 2 / (4 * (1 / (4 * ↑β))) = -↑β * ↑‖x - y‖ ^ 2 -/ field_simp

lemma plan {β : ℝ} (h : 0 < β) (f g : V Space) :
    HI (fun k => ga (1 / (4 * β)) 0 k * (fc f k * fc g k + fs f k * fs g k)) ((2 * π) ^ 3 * (BB β f g / vol β)) := by
  have p : 0 < 1 / (4 * β) := by positivity
  have b : Bd fun q : Space × Space × Space => cos (⟪q.1, q.2.1⟫ - ⟪q.1, q.2.2⟫) := ⟨by fun_prop, 1, fun _ => abs_cos_le_one _⟩
  have I := b.int' ((ga_int p 0).mul_prod (f.int.mul_prod g.int))
  --> I : Integrable (fun x => ga (1 / (4 * β)) 0 x.1 * (f x.2.1 * g x.2.2) * cos (⟪x.1, x.2.1⟫ - ⟪x.1, x.2.2⟫)) volume
  refine HI.congr ⟨I.integral_prod_left, rfl⟩ (fun k => ?_) ?_
  --> k : Space
  --> ⊢ ∫ (y : Space × Space), ga (1 / (4 * β)) 0 (k, y).1 * (f (k, y).2.1 * g (k, y).2.2) * cos (⟪(k, y).1, (k, y).2.1⟫ - ⟪(k, y).1, (k, y).2.2⟫) = …
  · refine (((((HI.of ((cos_bd k).int f.int)).prod (HI.of ((cos_bd k).int g.int))).add
      ((HI.of ((sin_bd k).int f.int)).prod (HI.of ((sin_bd k).int g.int)))).mul (ga _ 0 k)).congr (fun q => ?_) rfl).2
    --> q : Space × Space
    --> ⊢ ga (1 / (4 * β)) 0 k * (cos ⟪k, q.1⟫ * f q.1 * (cos ⟪k, q.2⟫ * g q.2) + sin ⟪k, q.1⟫ * f q.1 * (sin ⟪k, q.2⟫ * g q.2)) = ga (1 / (4 * β)) 0 (k, q).1 * (f (k, q).2.1 * g (k, q).2.2) * cos (⟪(k, q).1, (k, q).2.1⟫ - ⟪(k, q).1, (k, q).2.2⟫)
    simp only [cos_sub]; /-> ⊢ … = ga (1 / (4 * β)) 0 k * (f q.1 * g q.2) * (cos ⟪k, q.1⟫ * cos ⟪k, q.2⟫ + sin ⟪k, q.1⟫ * sin ⟪k, q.2⟫) -/ ring
  --> ⊢ ∫ (x : Space) (y : Space × Space), ga (1 / (4 * β)) 0 (x, y).1 * (f (x, y).2.1 * g (x, y).2.2) * cos (⟪(x, y).1, (x, y).2.1⟫ - ⟪(x, y).1, (x, y).2.2⟫) = (2 * π) ^ 3 * (BB β f g / vol β)
  · rw [← integral_prod _ I, integral_prod_symm _ I]
    --> ⊢ ∫ (y : Space × Space) (x : Space), … = (2 * π) ^ 3 * (BB β f g / vol β)
    refine (((BB_hi h.le f g).mul (vol (1 / (4 * β)))).congr (fun q => ?_) ?_).2
    --> q : Space × Space
    --> ⊢ vol (1 / (4 * β)) * (f q.1 * g q.2 * ga β q.1 q.2) = ∫ (x : Space), ga (1 / (4 * β)) 0 (x, q).1 * (f (x, q).2.1 * g (x, q).2.2) * cos (⟪(x, q).1, (x, q).2.1⟫ - ⟪(x, q).1, (x, q).2.2⟫)
    · simp only [mul_right_comm (ga _ _ _) (_ * _), integral_mul_const, ga_cos h]; /-> ⊢ vol (1 / (4 * β)) * (f q.1 * g q.2 * ga β q.1 q.2) = vol (1 / (4 * β)) * ga β q.1 q.2 * (f q.1 * g q.2) -/ ring
    --> ⊢ vol (1 / (4 * β)) * BB β f g = (2 * π) ^ 3 * (BB β f g / vol β)
    · have : vol (1 / (4 * β)) * vol β = (2 * π) ^ 3 := by
        rw [vol, vol, ← mul_pow, ← sqrt_mul (by positivity), show π / (1 / (4 * β)) * (π / β) = (2 * π) ^ 2 by field_simp; ring, sqrt_sq (by positivity)]
      have v := vol_pos h
      --> v : 0 < vol β
      rw [← this]; /-> ⊢ vol (1 / (4 * β)) * BB β f g = vol (1 / (4 * β)) * vol β * (BB β f g / vol β) -/ field_simp

lemma BB_eq {β : ℝ} (h : 0 < β) (f g : V Space) :
    BB β f g / vol β = (∫ p : Space × Space, f p.1 * ga 1 0 p.2 * g (p.1 + (√β)⁻¹ • p.2)) / vol 1 := by
  have s := sqrt_pos.2 h
  --> s : 0 < √β
  rw [BB, Measure.volume_eq_prod, integral_prod _ (BB_hi h.le f g).1, integral_prod _ ((g.bd.comp (by fun_prop)).int' (f.int.mul_prod (ga_int one_pos 0))),
    ← integral_div, ← integral_div]
  --> ⊢ ∫ (a : Space), (∫ (y : Space), f (a, y).1 * g (a, y).2 * ga β (a, y).1 (a, y).2) / vol β = ∫ (a : Space), (∫ (y : Space), f (a, y).1 * ga 1 0 (a, y).2 * g ((a, y).1 + (√β)⁻¹ • (a, y).2)) / vol 1
  congr; ext x
  --> x : Space
  --> ⊢ (∫ (y : Space), f (x, y).1 * g (x, y).2 * ga β (x, y).1 (x, y).2) / vol β = (∫ (y : Space), f (x, y).1 * ga 1 0 (x, y).2 * g ((x, y).1 + (√β)⁻¹ • (x, y).2)) / vol 1
  have := Measure.integral_comp_inv_smul_of_nonneg volume (fun z : Space => f x * g (x + z) * ga β x (x + z)) s.le
  --> this : ∫ (x_1 : Space), f x * g (x + (√β)⁻¹ • x_1) * ga β x (x + (√β)⁻¹ • x_1) = √β ^ Module.finrank ℝ Space • ∫ (x_1 : Space), f x * g (x + x_1) * ga β x (x + x_1)
  rw [integral_add_left_eq_self (fun y => f x * g y * ga β x y) x] at this
  --> this : … = √β ^ Module.finrank ℝ Space • ∫ (x_1 : Space), f x * g x_1 * ga β x x_1 ∂volume
  have e : ∀ z : Space, ga β x (x + (√β)⁻¹ • z) = ga 1 0 z := fun z => by
    --> z : Space  ⊢ ga β x (x + (√β)⁻¹ • z) = ga 1 0 z
    simp [ga, d2_eq, norm_smul, mul_pow, sq_sqrt h.le, h.ne']
  simp only [e, mul_right_comm (f x) (g _) (ga 1 _ _)] at this
  --> this : ∫ (x_1 : Space), f x * ga 1 0 x_1 * g (x + (√β)⁻¹ • x_1) = …
  simp only [this, vol, sqrt_div pi_pos.le]; simp; /-> ⊢ (∫ (y : Space), f x * g y * ga β x y) / (√π / √β) ^ 3 = (√β ^ 3 * ∫ (y : Space), f x * g y * ga β x y ∂volume) / √π ^ 3 -/ field_simp

lemma BB_le {β : ℝ} (h : 0 < β) (f : V Space) : BB β f f / vol β ≤ ip f f := by
  rw [BB_eq h, div_le_iff₀ (vol_pos one_pos), Measure.volume_eq_prod]
  --> ⊢ ∫ (p : Space × Space), f p.1 * ga 1 0 p.2 * f (p.1 + (√β)⁻¹ • p.2) ∂volume.prod volume ≤ (ip f) f * vol 1
  have I := (f.bd.comp (g := fun p : Space × Space => p.1 + (√β)⁻¹ • p.2) (by fun_prop)).int' (f.int.mul_prod (ga_int one_pos 0))
  --> I : Integrable (fun x => f x.1 * ga 1 0 x.2 * f (x.1 + (√β)⁻¹ • x.2)) volume
  rw [integral_prod_symm _ I]
  --> ⊢ ∫ (y : Space) (x : Space), f (x, y).1 * ga 1 0 (x, y).2 * f ((x, y).1 + (√β)⁻¹ • (x, y).2) ≤ (ip f) f * vol 1
  refine (HI.of I.integral_prod_right).le (HI.mul _ ⟨ga_int one_pos 0, int_ga one_pos 0⟩) fun z => ?_
  --> z : Space
  --> ⊢ ∫ (x : Space), f (x, z).1 * ga 1 0 (x, z).2 * f ((x, z).1 + (√β)⁻¹ • (x, z).2) ≤ (ip f) f * ga 1 0 z
  have a : HI (fun x => f (x + (√β)⁻¹ • z) * f (x + (√β)⁻¹ • z)) (ip f f) :=
    ⟨(f.int2 f).comp_add_right _, integral_add_right_eq_self (fun x => f x * f x) _⟩
  refine ((HI.of ((f.bd.comp (g := fun x => x + (√β)⁻¹ • z) (by fun_prop)).int' (f.int.mul_const (ga 1 0 z)))).le ((a.add (HI.ip f f)).mul (ga 1 0 z / 2)) fun x => ?_).trans_eq (by ring)
  --> x : Space
  --> ⊢ f x * ga 1 0 z * f (x + (√β)⁻¹ • z) ≤ ga 1 0 z / 2 * (f (x + (√β)⁻¹ • z) * f (x + (√β)⁻¹ • z) + f x * f x)
  linarith [mul_nonneg (ga_pos 1 0 z).le (sq_nonneg (f x - f (x + (√β)⁻¹ • z)))]

lemma BB_lim (f g : V Space) (hg : Continuous fun x => g x) : Filter.Tendsto (fun β => BB β f g / vol β) Filter.atTop (nhds (ip f g)) := by
  refine Filter.Tendsto.congr' ((Filter.eventually_gt_atTop 0).mono fun β h => (BB_eq h f g).symm) ?_
  --> ⊢ Filter.Tendsto (fun β => (∫ (p : Space × Space), f p.1 * ga 1 0 p.2 * g (p.1 + (√β)⁻¹ • p.2)) / vol 1) Filter.atTop (nhds ((ip f) g))
  have : ip f g = (∫ p : Space × Space, f p.1 * ga 1 0 p.2 * g p.1) / vol 1 := by
    rw [eq_div_iff (vol_pos one_pos).ne']
    --> ⊢ (ip f) g * vol 1 = ∫ (p : Space × Space), f p.1 * ga 1 0 p.2 * g p.1
    exact (((HI.ip f g).prod ⟨ga_int one_pos 0, int_ga one_pos 0⟩).congr (fun _ => by ring) rfl).2.symm
  rw [this]
  --> ⊢ Filter.Tendsto … Filter.atTop (nhds ((∫ (p : Space × Space), f p.1 * ga 1 0 p.2 * g p.1) / vol 1))
  obtain ⟨C, hC⟩ := g.bd.2
  --> C : ℝ;  hC : ∀ (x : Space), |(fun x => g x) x| ≤ C
  have I := f.int.mul_prod (ga_int one_pos 0)
  --> I : Integrable (fun z => f z.1 * ga 1 0 z.2) (volume.prod volume)
  refine (tendsto_integral_filter_of_dominated_convergence _ (.of_forall fun β => ((g.bd.comp (by fun_prop)).int' I).1)
    (.of_forall fun β => ae_of_all _ fun p => ?_) (I.norm.mul_const C) (ae_of_all _ fun p => ?_)).div_const _
  --> β : ℝ;  p : Space × Space  ⊢ ‖f p.1 * ga 1 0 p.2 * g (p.1 + (√β)⁻¹ • p.2)‖ ≤ ‖f p.1 * ga 1 0 p.2‖ * C
  · rw [norm_mul]; gcongr; /-> ⊢ ‖g (p.1 + (√β)⁻¹ • p.2)‖ ≤ C -/ exact hC _
  --> p : Space × Space
  --> ⊢ Filter.Tendsto (fun n => f p.1 * ga 1 0 p.2 * g (p.1 + (√n)⁻¹ • p.2)) Filter.atTop (nhds (f p.1 * ga 1 0 p.2 * g p.1))
  · refine ((hg.tendsto _).comp ?_).const_mul _
    --> ⊢ Filter.Tendsto (fun n => p.1 + (√n)⁻¹ • p.2) Filter.atTop (nhds p.1)
    simpa using ((tendsto_inv_atTop_zero.comp tendsto_sqrt_atTop).smul_const p.2).const_add p.1

lemma resolvent {a κ ε : ℝ} (ha : 0 ≤ a) (hk : 0 < κ) (he : 0 ≤ ε) (n : ℕ) (c β : ℕ → ℝ) (hc : ∀ j < n, 0 ≤ c j ∧ 0 < β j)
    (h : ∀ s, 0 ≤ s → 1 / (a * s + κ) ≤ ∑ j ∈ range n, c j * exp (-(1 / (4 * β j)) * s) + ε) (r : V Space) (e : H1) :
    2 * ip r (vl e) ≤ H0 a κ e e + (∑ j ∈ range n, c j / vol (β j) * BB (β j) r r + ε * ip r r) := by
  refine le_of_tendsto ((BB_lim r (vl e) e.cd.continuous).const_mul 2) ((Filter.eventually_gt_atTop 0).mono fun b hb => ?_)
  --> b : ℝ;  hb : 0 < b
  --> ⊢ 2 * (BB b r (vl e) / vol b) ≤ ((H0 a κ) e) e + (∑ j ∈ range n, c j / vol (β j) * BB (β j) r r + ε * (ip r) r)
  have := ((plan hb r (vl e)).mul 2).le ((((HI.sum univ fun k _ => plan hb (dv k e) (dv k e)).mul a).add ((plan hb (vl e) (vl e)).mul κ)).add
    ((HI.sum (range n) fun j hj => (plan (hc j (mem_range.1 hj)).2 r r).mul (c j)).add ((plan hb r r).mul ε))) (fun k => by
      --> k : Space  ⊢ (long)
      have h1 := h _ (d2_nn k 0)
      --> h1 : 1 / (a * d2 k 0 + κ) ≤ ∑ j ∈ range n, c j * rexp (-(1 / (4 * β j)) * d2 k 0) + ε  ⊢ (long)
      have p : 0 < a * d2 k 0 + κ := by have := d2_nn k 0; /-> this : 0 ≤ d2 k 0 -/ positivity
      have m0 : 0 ≤ ∑ j ∈ range n, c j * ga (1 / (4 * β j)) 0 k := sum_nonneg fun j hj => mul_nonneg (hc j (mem_range.1 hj)).1 (ga_pos _ _ _).le
      change _ ≤ ∑ j ∈ range n, c j * ga (1 / (4 * β j)) 0 k + _ at h1
      --> h1 : 1 / (a * d2 k 0 + κ) ≤ ∑ j ∈ range n, c j * ga (1 / (4 * β j)) 0 k + ε  ⊢ (long)
      simp only [Fin.sum_univ_three, fc_dv, fs_dv, ← mul_assoc (c _), ← sum_mul]
      generalize ∑ j ∈ range n, c j * ga (1 / (4 * β j)) 0 k = m at *
      --> m : ℝ;  m0 : 0 ≤ m;  h1 : 1 / (a * d2 k 0 + κ) ≤ m + ε  ⊢ (long)
      have q : ∀ u v : ℝ, 2 * u * v ≤ (a * d2 k 0 + κ) * v ^ 2 + (m + ε) * u ^ 2 := fun u v => by
        --> u v : ℝ  ⊢ 2 * u * v ≤ (a * d2 k 0 + κ) * v ^ 2 + (m + ε) * u ^ 2
        rw [div_le_iff₀ p] at h1
        --> h1 : 1 ≤ (m + ε) * (a * d2 k 0 + κ)
        refine le_of_mul_le_mul_left ?_ p
        --> ⊢ (a * d2 k 0 + κ) * (2 * u * v) ≤ (a * d2 k 0 + κ) * ((a * d2 k 0 + κ) * v ^ 2 + (m + ε) * u ^ 2)
        linarith [sq_nonneg ((a * d2 k 0 + κ) * v - u), mul_le_mul_of_nonneg_left h1 (sq_nonneg u)]
      have q1 := mul_le_mul_of_nonneg_left (add_le_add (q (fc r k) (fc (vl e) k)) (q (fs r k) (fs (vl e) k))) (ga_pos (1 / (4 * b)) 0 k).le
      --> q1 : ga (1 / (4 * b)) 0 k * (2 * fc r k * fc (vl e) k + 2 * fs r k * fs (vl e) k) ≤ ga (1 / (4 * b)) 0 k * ((a * d2 k 0 + κ) * fc (vl e) k ^ 2 + (m + ε) * fc r k ^ 2 + ((a * d2 k 0 + κ) * fs (vl e) k ^ 2 + (m + ε) * fs r k ^ 2))
      --> ⊢ (long)
      have q2 := mul_le_mul_of_nonneg_left (ga_le (a := 1 / (4 * b)) (by positivity) 0 k) (show 0 ≤ m * (fc r k ^ 2 + fs r k ^ 2) by positivity)
      --> q2 : m * (fc r k ^ 2 + fs r k ^ 2) * ga (1 / (4 * b)) 0 k ≤ m * (fc r k ^ 2 + fs r k ^ 2) * 1
      --> ⊢ (long)
      simp only [d2, PiLp.zero_apply] at q1
      --> q1 : … ≤ ga (1 / (4 * b)) 0 k * ((a * ((k.ofLp 0 - 0) ^ 2 + (k.ofLp 1 - 0) ^ 2 + (k.ofLp 2 - 0) ^ 2) + κ) * fc (vl e) k ^ 2 + (m + ε) * fc r k ^ 2 + ((a * ((k.ofLp 0 - 0) ^ 2 + (k.ofLp 1 - 0) ^ 2 + (k.ofLp 2 - 0) ^ 2) + κ) * fs (vl e) k ^ 2 + (m + ε) * fs r k ^ 2))
      --> ⊢ (long)
      linarith)
  --> this : 2 * ((2 * π) ^ 3 * (BB b r (vl e) / vol b)) ≤ a * ∑ a, (2 * π) ^ 3 * (BB b ((dv a) e) ((dv a) e) / vol b) + κ * ((2 * π) ^ 3 * (BB b (vl e) (vl e) / vol b)) + (∑ a ∈ range n, c a * ((2 * π) ^ 3 * (BB (β a) r r / vol (β a))) + ε * ((2 * π) ^ 3 * (BB b r r / vol b)))
  have l1 := mul_le_mul_of_nonneg_left (sum_le_sum (s := univ) fun k _ => BB_le hb (dv k e)) ha
  --> l1 : a * ∑ i, BB b ((dv i) e) ((dv i) e) / vol b ≤ a * ∑ i, (ip ((dv i) e)) ((dv i) e)
  have l2 := mul_le_mul_of_nonneg_left (BB_le hb (vl e)) hk.le
  --> l2 : κ * (BB b (vl e) (vl e) / vol b) ≤ κ * (ip (vl e)) (vl e)
  have l3 := mul_le_mul_of_nonneg_left (BB_le hb r) he
  --> l3 : ε * (BB b r r / vol b) ≤ ε * (ip r) r
  simp only [mul_left_comm _ ((2 * π) ^ 3), ← mul_sum, ← mul_add] at this
  --> this : (2 * π) ^ 3 * (2 * (BB b r (vl e) / vol b)) ≤ (2 * π) ^ 3 * (a * ∑ i, BB b ((dv i) e) ((dv i) e) / vol b + κ * (BB b (vl e) (vl e) / vol b) + (∑ i ∈ range n, c i * (BB (β i) r r / vol (β i)) + ε * (BB b r r / vol b)))
  have := le_of_mul_le_mul_left this (by positivity)
  --> this : 2 * (BB b r (vl e) / vol b) ≤ … + …
  simp only [H0_def, kin_def, div_mul_eq_mul_div (c _), mul_div_assoc]
  --> ⊢ 2 * (BB b r (vl e) / vol b) ≤ a * ∑ k, (ip ((dv k) e)) ((dv k) e) + κ * (ip (vl e)) (vl e) + (∑ x ∈ range n, c x * (BB (β x) r r / vol (β x)) + ε * (ip r) r)
  linarith

lemma exists_proj {W : Type} [AddCommGroup W] [Module ℝ W] (B : W →ₗ[ℝ] W →ₗ[ℝ] ℝ) (sy : ∀ u v, B u v = B v u) (nn : ∀ u, 0 ≤ B u u)
    (b : ℕ → W) (n : ℕ) (ψ : W) : ∃ x : ℕ → ℝ, ∀ p < n, B (b p) (ψ - ∑ q ∈ range n, x q • b q) = 0 := …  -- left out, as it's proved elsewhere

def QF (n : ℕ) (m : ℕ → ℕ → ℝ) (x : ℕ → ℝ) : ℝ := ∑ i ∈ range n, ∑ j ∈ range n, x i * m i j * x j

lemma bil_sum {W : Type} [AddCommGroup W] [Module ℝ W] (B : W →ₗ[ℝ] W →ₗ[ℝ] ℝ) {α β} (s : Finset α) (t : Finset β) (x : α → ℝ) (y : β → ℝ) (u : α → W) (v : β → W) :
    B (∑ i ∈ s, x i • u i) (∑ j ∈ t, y j • v j) = ∑ i ∈ s, ∑ j ∈ t, x i * B (u i) (v j) * y j := by
  rw [map_sum B, LinearMap.sum_apply]
  simp only [map_sum, map_smul, LinearMap.smul_apply, smul_eq_mul]
  exact sum_congr rfl fun _ _ => sum_congr rfl fun _ _ => by ring

lemma BB_sum {β : ℝ} (h : 0 ≤ β) (n : ℕ) (x : ℕ → ℝ) (u : ℕ → V Space) :
    BB β (∑ i ∈ range n, x i • u i) (∑ i ∈ range n, x i • u i) = QF n (fun i j => BB β (u i) (u j)) x := by
  refine ((HI.sum (range n) fun i _ => HI.sum (range n) fun j _ => (BB_hi h (u i) (u j)).mul (x i * x j)).congr (fun p => ?_) ?_).2
  --> p : Space × Space
  --> ⊢ ∑ a ∈ range n, ∑ a_1 ∈ range n, x a * x a_1 * ((u a) p.1 * (u a_1) p.2 * ga β p.1 p.2) = (∑ i ∈ range n, x i • u i) p.1 * (∑ i ∈ range n, x i • u i) p.2 * ga β p.1 p.2
  · rw [V.sum_apply, V.sum_apply, sum_mul_sum]; simp only [sum_mul, V.smul_apply]
    --> ⊢ … = ∑ x_1 ∈ range n, ∑ i ∈ range n, x x_1 * (u x_1) p.1 * (x i * (u i) p.2) * ga β p.1 p.2
    exact sum_congr rfl fun _ _ => sum_congr rfl fun _ _ => by ring
  --> ⊢ ∑ a ∈ range n, ∑ a_1 ∈ range n, x a * x a_1 * BB β (u a) (u a_1) = QF n (fun i j => BB β (u i) (u j)) x
  · exact sum_congr rfl fun _ _ => sum_congr rfl fun _ _ => by ring

/-- The resolvent on the complement of a finite basis. -/
lemma res_perp {a κ ε : ℝ} (ha : 0 ≤ a) (hk : 0 < κ) (he : 0 ≤ ε) (n : ℕ) (c β : ℕ → ℝ) (hc : ∀ j < n, 0 ≤ c j ∧ 0 < β j)
    (h : ∀ s, 0 ≤ s → 1 / (a * s + κ) ≤ ∑ j ∈ range n, c j * exp (-(1 / (4 * β j)) * s) + ε) (e : H1)
    (m : ℕ) (b : ℕ → H1) (ho : ∀ k, H0 a κ (b k) e = 0) (hb : ∀ x, QF m (fun k l => H0 a κ (b k) (b l)) x ≤ ∑ k ∈ range m, x k * x k)
    (N : ℕ) (z : ℕ → V Space) (x : ℕ → ℝ) :
    2 * ∑ i ∈ range N, x i * ip (z i) (vl e) ≤ H0 a κ e e + QF N (fun i i' => ∑ j ∈ range n, c j / vol (β j) * BB (β j) (z i) (z i') + ε * ip (z i) (z i')
      - ∑ k ∈ range m, ip (z i) (vl (b k)) * ip (z i') (vl (b k))) x := by
  set r := ∑ i ∈ range N, x i • z i with hr
  set u := ∑ k ∈ range m, ip r (vl (b k)) • b k with hu
  have h1 := resolvent ha hk he n c β hc h r (e + u)
  --> h1 : 2 * (ip r) (vl (e + u)) ≤ ((H0 a κ) (e + u)) (e + u) + (∑ j ∈ range n, c j / vol (β j) * BB (β j) r r + ε * (ip r) r)
  have h2 : H0 a κ u e = 0 := by simp [hu, ho]
  have h3 : H0 a κ u u ≤ _ := (bil_sum _ _ _ _ _ _ _).trans_le (hb _)
  --> h3 : ((H0 a κ) u) u ≤ ∑ k ∈ range m, (ip r) (vl (b k)) * (ip r) (vl (b k))
  have h4 : ip r (vl u) = ∑ k ∈ range m, ip r (vl (b k)) * ip r (vl (b k)) := by clear_value r; simp [hu]
  have h5 : ∀ w, ip r w = ∑ i ∈ range N, x i * ip (z i) w := by simp [hr]
  simp only [map_add, LinearMap.add_apply, H0_comm _ _ e u, h2, h4] at h1
  --> h1 : 2 * ((ip r) (vl e) + ∑ k ∈ range m, (ip r) (vl (b k)) * (ip r) (vl (b k))) ≤ ((H0 a κ) e) e + 0 + (0 + ((H0 a κ) u) u) + …
  rw [← h5]
  --> ⊢ 2 * (ip r) (vl e) ≤ …
  refine le_trans (b := H0 a κ e e + (∑ j ∈ range n, c j / vol (β j) * BB (β j) r r + ε * ip r r - ∑ k ∈ range m, ip r (vl (b k)) * ip r (vl (b k)))) (by linarith) (le_of_eq ?_)
  --> ⊢ ((H0 a κ) e) e + (∑ j ∈ range n, c j / vol (β j) * BB (β j) r r + ε * (ip r) r - ∑ k ∈ range m, (ip r) (vl (b k)) * (ip r) (vl (b k))) = …
  rw [sum_congr rfl fun j hj => by rw [BB_sum (hc j (mem_range.1 hj)).2.le], bil_sum]
  --> ⊢ ((H0 a κ) e) e + (∑ j ∈ range n, c j / vol (β j) * QF N (fun i j_1 => BB (β j) (z i) (z j_1)) x + ε * ∑ i ∈ range N, ∑ j ∈ range N, x i * (ip (z i)) (z j) * x j - …) = …
  simp only [h5, sum_mul_sum]
  --> ⊢ ((H0 a κ) e) e + (… - ∑ x_1 ∈ range m, ∑ i ∈ range N, ∑ j ∈ range N, x i * (ip (z i)) (vl (b x_1)) * (x j * (ip (z j)) (vl (b x_1)))) = …
  simp only [QF, mul_sub, sub_mul, mul_add, add_mul, sum_add_distrib, sum_sub_distrib, mul_sum, sum_mul]
  congr 2
  --> ⊢ ∑ x_1 ∈ range n, ∑ x_2 ∈ range N, ∑ i ∈ range N, c x_1 / vol (β x_1) * (x x_2 * BB (β x_1) (z x_2) (z i) * x i) + ∑ x_1 ∈ range N, ∑ i ∈ range N, ε * (x x_1 * (ip (z x_1)) (z i) * x i) = ∑ x_1 ∈ range N, ∑ x_2 ∈ range N, ∑ i ∈ range n, x x_1 * (c i / vol (β i) * BB (β i) (z x_1) (z x_2)) * x x_2 + ∑ x_1 ∈ range N, ∑ x_2 ∈ range N, x x_1 * (ε * (ip (z x_1)) (z x_2)) * x x_2
  · congr 1
    --> ⊢ ∑ x_1 ∈ range n, ∑ x_2 ∈ range N, ∑ i ∈ range N, c x_1 / vol (β x_1) * (x x_2 * BB (β x_1) (z x_2) (z i) * x i) = ∑ x_1 ∈ range N, ∑ x_2 ∈ range N, ∑ i ∈ range n, x x_1 * (c i / vol (β i) * BB (β i) (z x_1) (z x_2)) * x x_2
    · rw [sum_comm]; refine sum_congr rfl fun _ _ => ?_
      --> x✝ : x✝¹ ∈ range N
      --> ⊢ ∑ x_1 ∈ range n, ∑ i ∈ range N, c x_1 / vol (β x_1) * (x x✝¹ * BB (β x_1) (z x✝¹) (z i) * x i) = ∑ x_1 ∈ range N, ∑ i ∈ range n, x x✝¹ * (c i / vol (β i) * BB (β i) (z x✝¹) (z x_1)) * x x_1
      rw [sum_comm]; /-> ⊢ ∑ y ∈ range N, ∑ x_1 ∈ range n, c x_1 / vol (β x_1) * (x x✝¹ * BB (β x_1) (z x✝¹) (z y) * x y) = … -/ exact sum_congr rfl fun _ _ => sum_congr rfl fun _ _ => by ring
    --> ⊢ ∑ x_1 ∈ range N, ∑ i ∈ range N, ε * (x x_1 * (ip (z x_1)) (z i) * x i) = ∑ x_1 ∈ range N, ∑ x_2 ∈ range N, x x_1 * (ε * (ip (z x_1)) (z x_2)) * x x_2
    · exact sum_congr rfl fun _ _ => sum_congr rfl fun _ _ => by ring
  --> ⊢ … = ∑ x_1 ∈ range N, ∑ x_2 ∈ range N, ∑ i ∈ range m, x x_1 * ((ip (z x_1)) (vl (b i)) * (ip (z x_2)) (vl (b i))) * x x_2
  · rw [sum_comm]; refine sum_congr rfl fun _ _ => ?_
    --> x✝ : x✝¹ ∈ range N
    --> ⊢ ∑ x_1 ∈ range m, ∑ j ∈ range N, x x✝¹ * (ip (z x✝¹)) (vl (b x_1)) * (x j * (ip (z j)) (vl (b x_1))) = ∑ x_1 ∈ range N, ∑ i ∈ range m, x x✝¹ * ((ip (z x✝¹)) (vl (b i)) * (ip (z x_1)) (vl (b i))) * x x_1
    rw [sum_comm]; /-> ⊢ ∑ y ∈ range N, ∑ x_1 ∈ range m, x x✝¹ * (ip (z x✝¹)) (vl (b x_1)) * (x y * (ip (z y)) (vl (b x_1))) = … -/ exact sum_congr rfl fun _ _ => sum_congr rfl fun _ _ => by ring
end
end Z
end

noncomputable section
open MeasureTheory Finset Real
namespace Z
section
open Function
variable {ι : Type} [Fintype ι] [DecidableEq ι] {Ψ : V (ι → Space)} {s : ι → Bool}

lemma hi_comm {w : Space → ℝ} (hw : Bd w) (e f : V Space) :
    HI (fun x => (∑ i, w (x i)) * Ψ x * (dG univ e f Ψ - dG univ f e Ψ) x) (g1 Ψ univ (mu w e) f - g1 Ψ univ (mu w f) e) := by
  refine (HI.sum univ fun j _ => HI.ip (mu (fun x => w (x j)) Ψ) (dG univ e f Ψ - dG univ f e Ψ)).congr (fun x => ?_) ?_
  --> x : ι → Space
  --> ⊢ ∑ a, ((mu fun x => w (x a)) Ψ) x * … = (∑ i, w (x i)) * Ψ x * ((dG univ e f) Ψ - (dG univ f e) Ψ) x
  · simp only [sum_mul]
    --> ⊢ … = ∑ i, w (x i) * Ψ x * …
    exact sum_congr rfl fun j _ => by rw [mu_apply (hw.comp (measurable_pi_apply j))]
  --> ⊢ ∑ a, (ip ((mu fun x => w (x a)) Ψ)) ((dG univ e f) Ψ - (dG univ f e) Ψ) = ((g1 Ψ univ) ((mu w) e)) f - ((g1 Ψ univ) ((mu w) f)) e
  · rw [g1_comm Ψ _ _ e, g1_def, g1_def, ← sum_sub_distrib]
    --> ⊢ … = ∑ x, ((ip Ψ) ((((E x) ((mu w) e)) f) Ψ) - (ip Ψ) ((((E x) e) ((mu w) f)) Ψ))
    refine sum_congr rfl fun j _ => ?_
    --> j : ι;  x✝ : j ∈ univ
    --> ⊢ (ip ((mu fun x => w (x j)) Ψ)) ((dG univ e f) Ψ - (dG univ f e) Ψ) = (ip Ψ) ((((E j) ((mu w) e)) f) Ψ) - (ip Ψ) ((((E j) e) ((mu w) f)) Ψ)
    rw [map_sub, ← dG_adj _ e f, ip_comm (dG _ _ _ _), ip_mu, ← map_sub, dG_apply, dG_apply, map_sum, ← sum_sub_distrib]
    --> ⊢ (ip Ψ) (∑ x, ((mu fun x => w (x j)) ((((E x) e) f) Ψ) - (((E x) e) f) ((mu fun x => w (x j)) Ψ))) = …
    simp only [E_mu _ _ hw]; /-> ⊢ (ip Ψ) (∑ x, if j = x then (((E x) ((mu w) e)) f) Ψ - (((E x) e) ((mu w) f)) Ψ else 0) = … -/ simp

/-- Onsager's inequality, with a trial fluctuation. -/
lemma onsager {W : Type} [AddCommGroup W] [Module ℝ W] (K : W →ₗ[ℝ] W →ₗ[ℝ] ℝ) (sy : ∀ u v, K u v = K v u) (nn : ∀ u, 0 ≤ K u u)
    (δ : Space → W) (σ0 : W) {α} (A : Finset α) (σ : α → W) (e f : α → V Space) (hL : ∀ a ∈ A, Bd fun x => K (δ x) (σ a))
    {v : ℝ} (hv : HI (fun x => (∑ i, ∑ j, K (δ (x i)) (δ (x j)) - 2 * ∑ i, K (δ (x i)) σ0 + K σ0 σ0) * (Ψ x * Ψ x)) v) :
    2 * ∑ a ∈ A, (g1 Ψ univ (mu (fun x => K (δ x) (σ a)) (e a)) (f a) - g1 Ψ univ (mu (fun x => K (δ x) (σ a)) (f a)) (e a)) ≤
      v + ∑ a ∈ A, ∑ b ∈ A, K (σ a) (σ b) * ip (dG univ (e a) (f a) Ψ - dG univ (f a) (e a) Ψ) (dG univ (e b) (f b) Ψ - dG univ (f b) (e b) Ψ) := by
  set d := fun a => dG univ (e a) (f a) Ψ - dG univ (f a) (e a) Ψ with hd
  have z : ∀ a, ip Ψ (d a) = 0 := fun a => by simp only [hd, map_sub, ip_dG, g1_comm Ψ _ (e a), sub_self]
  have := ((HI.sum A fun a ha => hi_comm (Ψ := Ψ) (hL a ha) (e a) (f a)).mul 2).le
    ((hv.add (HI.sum A fun a _ => HI.sum A fun b _ => (HI.ip (d a) (d b)).mul (K (σ a) (σ b)))).add
      ((HI.sum A fun a _ => (HI.ip Ψ (d a)).mul (K σ0 (σ a))).mul 2)) (fun x => by
      --> x : ι → Space
      --> ⊢ 2 * ∑ a ∈ A, (∑ i, (K (δ (x i))) (σ a)) * Ψ x * … x ≤ (∑ i, ∑ j, (K (δ (x i))) (δ (x j)) - 2 * ∑ i, (K (δ (x i))) σ0 + (K σ0) σ0) * (Ψ x * Ψ x) + ∑ a ∈ A, ∑ a_1 ∈ A, (K (σ a)) (σ a_1) * ((d a) x * (d a_1) x) + 2 * ∑ a ∈ A, (K σ0) (σ a) * (Ψ x * (d a) x)
      change 2 * ∑ a ∈ A, _ * d a x ≤ _
      --> ⊢ 2 * ∑ a ∈ A, (∑ i, (K (δ (x i))) (σ a)) * Ψ x * (d a) x ≤ …
      clear_value d
      obtain ⟨u, hu⟩ : ∃ u, u = ∑ i, δ (x i) := ⟨_, rfl⟩
      obtain ⟨w, hw⟩ : ∃ w, w = ∑ a ∈ A, d a x • σ a := ⟨_, rfl⟩
      have h := nn (Ψ x • (u - σ0) - w)
      --> h : 0 ≤ (K (Ψ x • (u - σ0) - w)) (Ψ x • (u - σ0) - w)
      have e0 : ∀ t, ∑ i, K (δ (x i)) t = K u t := by simp [hu]
      have e1 : ∑ i, ∑ j, K (δ (x i)) (δ (x j)) = K u u := by rw [← e0]; /-> ⊢ ∑ i, ∑ j, (K (δ (x i))) (δ (x j)) = ∑ i, (K (δ (x i))) u -/ simp [hu]
      have e2 : ∀ t c, ∑ a ∈ A, K t (σ a) * (c * d a x) = c * K t w := fun t c => by
        --> t : W;  c : ℝ  ⊢ ∑ a ∈ A, (K t) (σ a) * (c * (d a) x) = c * (K t) w
        simp only [hw, map_sum, map_smul, mul_sum, smul_eq_mul]; /-> ⊢ ∑ a ∈ A, (K t) (σ a) * (c * (d a) x) = ∑ i ∈ A, c * ((d i) x * (K t) (σ i)) -/ exact sum_congr rfl fun _ _ => by ring
      have e3 : ∀ t, ∑ a ∈ A, d a x * K (σ a) t = K w t := by simp [hw]
      rw [e1]
      --> ⊢ … ≤ ((K u) u - 2 * ∑ i, (K (δ (x i))) σ0 + (K σ0) σ0) * (Ψ x * Ψ x) + … + …
      simp only [e0, mul_assoc, e2, e3]
      --> ⊢ 2 * (Ψ x * (K u) w) ≤ ((K u) u - 2 * (K u) σ0 + (K σ0) σ0) * (Ψ x * Ψ x) + (K w) w + 2 * (Ψ x * (K σ0) w)
      simp only [map_sub, map_smul, LinearMap.sub_apply, LinearMap.smul_apply, smul_eq_mul, sy σ0 u, sy w u, sy w σ0] at h
      --> h : 0 ≤ Ψ x * (Ψ x * ((K u) u - (K u) σ0) - (K u) w - (Ψ x * ((K u) σ0 - (K σ0) σ0) - (K σ0) w)) - (Ψ x * ((K u) w - (K σ0) w) - (K w) w)
      linarith)
  --> this : 2 * ∑ a ∈ A, (((g1 Ψ univ) ((mu fun x => (K (δ x)) (σ a)) (e a))) (f a) - ((g1 Ψ univ) ((mu fun x => (K (δ x)) (σ a)) (f a))) (e a)) ≤ v + ∑ a ∈ A, ∑ a_1 ∈ A, (K (σ a)) (σ a_1) * (ip (d a)) (d a_1) + 2 * ∑ a ∈ A, (K σ0) (σ a) * (ip Ψ) (d a)
  simpa only [z, mul_zero, sum_const_zero, add_zero] using this

def modeB (γ : V Space → V Space → ℝ) (e f : V Space) (b w : ℝ) : ℝ :=
  ((1 + b) ^ 2 - w * ((1 + b) ^ 2 + b ^ 2)) * ip f f * γ e e + (b ^ 2 - w * ((1 + b) ^ 2 + b ^ 2)) * ip e e * γ f f
        + 2 * ((1 + b) * b + w * ((1 + b) ^ 2 + b ^ 2)) * ip e f * γ e f

lemma rpa_abs {Y : Type} [MeasureSpace Y] {α} (A : Finset α) (q d : α → V Y) (Vm M : α → α → ℝ) (sy : ∀ a b, M a b = M b a)
    (h : ∀ x : α → ℝ, 0 ≤ ∑ a ∈ A, ∑ b ∈ A, x a * (M a b - ∑ c ∈ A, M a c * M b c - Vm a b) * x b) :
    ∑ a ∈ A, ∑ b ∈ A, Vm a b * ip (d a) (d b) ≤ ∑ a ∈ A, ip (q a) (q a) + ∑ a ∈ A, ∑ b ∈ A, M a b * ip ((2 : ℝ) • q a + d a) (d b) := by
  refine (HI.sum A fun a _ => HI.sum A fun b _ => (HI.ip _ _).mul _).le
    ((HI.sum A fun a _ => HI.ip _ _).add (HI.sum A fun a _ => HI.sum A fun b _ => (HI.ip _ _).mul _)) fun x => ?_
  --> x : Y
  --> ⊢ ∑ a ∈ A, ∑ a_1 ∈ A, Vm a a_1 * ((d a) x * (d a_1) x) ≤ ∑ a ∈ A, (q a) x * (q a) x + ∑ a ∈ A, ∑ a_1 ∈ A, M a a_1 * ((2 • q a + d a) x * (d a_1) x)
  have h1 := h fun a => d a x
  --> h1 : 0 ≤ ∑ a ∈ A, ∑ b ∈ A, (d a) x * (M a b - ∑ c ∈ A, M a c * M b c - Vm a b) * (d b) x
  have h2 := sum_nonneg (s := A) fun a _ => mul_self_nonneg (q a x + ∑ b ∈ A, M a b * d b x)
  --> h2 : 0 ≤ ∑ i ∈ A, ((q i) x + ∑ b ∈ A, M i b * (d b) x) * ((q i) x + ∑ b ∈ A, M i b * (d b) x)
  have h3 : ∑ a ∈ A, ∑ b ∈ A, d a x * (∑ c ∈ A, M a c * M b c) * d b x = ∑ a ∈ A, (∑ b ∈ A, M a b * d b x) * ∑ b ∈ A, M a b * d b x := by
    simp only [sum_mul_sum]; simp only [mul_sum, sum_mul]; symm
    --> ⊢ ∑ x_1 ∈ A, ∑ i ∈ A, ∑ j ∈ A, M x_1 i * (d i) x * (M x_1 j * (d j) x) = ∑ x_1 ∈ A, ∑ x_2 ∈ A, ∑ i ∈ A, (d x_1) x * (M x_1 i * M x_2 i) * (d x_2) x
    rw [sum_comm]; refine sum_congr rfl fun a _ => ?_
    --> a : α;  x✝ : a ∈ A
    --> ⊢ ∑ x_1 ∈ A, ∑ j ∈ A, M x_1 a * (d a) x * (M x_1 j * (d j) x) = ∑ x_1 ∈ A, ∑ i ∈ A, (d a) x * (M a i * M x_1 i) * (d x_1) x
    rw [sum_comm]; /-> ⊢ ∑ y ∈ A, ∑ x_1 ∈ A, M x_1 a * (d a) x * (M x_1 y * (d y) x) = … -/ exact sum_congr rfl fun b _ => sum_congr rfl fun c _ => by rw [sy c, sy c]; /-> b : α;  x✝¹ : b ∈ A;  c : α;  x✝ : c ∈ A  ⊢ M a c * (d a) x * (M b c * (d b) x) = (d a) x * (M a c * M b c) * (d b) x -/ ring
  have h4 : ∀ a c, ∑ b ∈ A, M a b * (c * d b x) = c * ∑ b ∈ A, M a b * d b x := fun a c => by
    --> a : α;  c : ℝ  ⊢ ∑ b ∈ A, M a b * (c * (d b) x) = c * ∑ b ∈ A, M a b * (d b) x
    rw [mul_sum]; /-> ⊢ ∑ b ∈ A, M a b * (c * (d b) x) = ∑ i ∈ A, c * (M a i * (d i) x) -/ exact sum_congr rfl fun _ _ => by ring
  have h5 : ∀ a b, d a x * Vm a b * d b x = Vm a b * (d a x * d b x) := fun _ _ => by ring
  simp only [mul_sub, sub_mul, sum_sub_distrib, h3, h5] at h1
  --> h1 : 0 ≤ ∑ x_1 ∈ A, ∑ x_2 ∈ A, (d x_1) x * M x_1 x_2 * (d x_2) x - ∑ a ∈ A, (∑ b ∈ A, M a b * (d b) x) * ∑ b ∈ A, M a b * (d b) x - ∑ x_1 ∈ A, ∑ x_2 ∈ A, Vm x_1 x_2 * ((d x_1) x * (d x_2) x)
  simp only [mul_assoc, ← mul_sum] at h1
  --> h1 : 0 ≤ ∑ x_1 ∈ A, (d x_1) x * ∑ i ∈ A, M x_1 i * (d i) x - … - …
  simp only [h4]
  --> ⊢ … ≤ ∑ a ∈ A, (q a) x * (q a) x + ∑ x_1 ∈ A, (2 • q x_1 + d x_1) x * ∑ b ∈ A, M x_1 b * (d b) x
  refine (sub_nonneg.1 h1).trans (sub_nonneg.1 (h2.trans_eq ?_))
  --> ⊢ ∑ i ∈ A, ((q i) x + ∑ b ∈ A, M i b * (d b) x) * ((q i) x + ∑ b ∈ A, M i b * (d b) x) = … - (∑ x_1 ∈ A, (d x_1) x * ∑ i ∈ A, M x_1 i * (d i) x - ∑ a ∈ A, (∑ b ∈ A, M a b * (d b) x) * ∑ b ∈ A, M a b * (d b) x)
  rw [← sum_add_distrib, ← sum_sub_distrib, ← sum_sub_distrib]
  --> ⊢ … = ∑ x_1 ∈ A, ((q x_1) x * (q x_1) x + … - (… - (∑ b ∈ A, M x_1 b * (d b) x) * ∑ b ∈ A, M x_1 b * (d b) x))
  exact sum_congr rfl fun a _ => by simp only [V.add_apply, V.smul_apply]; /-> a : α;  x✝ : a ∈ A  ⊢ ((q a) x + ∑ b ∈ A, M a b * (d b) x) * ((q a) x + ∑ b ∈ A, M a b * (d b) x) = (q a) x * (q a) x + (2 * (q a) x + (d a) x) * ∑ b ∈ A, M a b * (d b) x - ((d a) x * ∑ i ∈ A, M a i * (d i) x - (∑ b ∈ A, M a b * (d b) x) * ∑ b ∈ A, M a b * (d b) x) -/ ring

def comB (γ : V Space → V Space → ℝ) (e f e' f' : V Space) (b : ℝ) : ℝ :=
  (1 + 2 * b) * (ip e e' * γ f f' - ip f f' * γ e e') + 2 * b * (ip f e' * γ e f' - ip e f' * γ f e')

lemma rpa (ha : Anti s Ψ) (h1 : ip Ψ Ψ = 1) {α} (A : Finset α) (e f : α → V Space) (b w : α → ℝ) (hw : ∀ a ∈ A, 0 ≤ w a ∧ w a ≤ 1)
    (Vm M : α → α → ℝ) (sy : ∀ a b, M a b = M b a)
    (h : ∀ x : α → ℝ, 0 ≤ ∑ a ∈ A, ∑ b ∈ A, x a * (M a b - ∑ c ∈ A, M a c * M b c - Vm a b) * x b) :
    ∑ a ∈ A, ∑ b ∈ A, Vm a b * ip (dG univ (e a) (f a) Ψ - dG univ (f a) (e a) Ψ) (dG univ (e b) (f b) Ψ - dG univ (f b) (e b) Ψ) ≤
      ∑ a ∈ A, 2 * (modeB (g1 Ψ univ · ·) (e a) (f a) (b a) (w a) + 2 * w a * ((1 + b a) ^ 2 + b a ^ 2) * (ip (e a) (e a) * ip (f a) (f a) - ip (e a) (f a) ^ 2))
      + ∑ a ∈ A, ∑ c ∈ A, M a c * comB (g1 Ψ univ · ·) (e a) (f a) (e c) (f c) (b a) := by
  refine (rpa_abs A (fun a => (1 + b a) • dG univ (f a) (e a) Ψ + b a • dG univ (e a) (f a) Ψ) _ Vm M sy h).trans
    (add_le_add (sum_le_sum fun a m => mode_le ha h1 _ _ _ _ _ (hw a m).1 (hw a m).2) (le_of_eq ?_))
  --> ⊢ ∑ a ∈ A, ∑ b_1 ∈ A, M a b_1 * (ip (2 • ((1 + b a) • (dG univ (f a) (e a)) Ψ + b a • (dG univ (e a) (f a)) Ψ) + …)) ((dG univ (e b_1) (f b_1)) Ψ - (dG univ (f b_1) (e b_1)) Ψ) = …
  have sym : ∀ F G : α → α → ℝ, (∀ a c, F a c + F c a = G a c + G c a) → ∑ a ∈ A, ∑ c ∈ A, F a c = ∑ a ∈ A, ∑ c ∈ A, G a c := by
    intro F G h
    --> F G : α → α → ℝ;  h : ∀ (a c : α), F a c + F c a = G a c + G c a
    have := sum_congr (s₁ := A) rfl fun a _ => sum_congr (s₁ := A) rfl fun c _ => h a c
    --> this : ∑ a ∈ A, ∑ c ∈ A, (F a c + F c a) = ∑ a ∈ A, ∑ c ∈ A, (G a c + G c a)
    simp only [sum_add_distrib] at this
    --> this : ∑ x ∈ A, ∑ x_1 ∈ A, F x x_1 + ∑ x ∈ A, ∑ x_1 ∈ A, F x_1 x = ∑ x ∈ A, ∑ x_1 ∈ A, G x x_1 + ∑ x ∈ A, ∑ x_1 ∈ A, G x_1 x
    linarith [sum_comm (s := A) (t := A) (f := F), sum_comm (s := A) (t := A) (f := G)]
  refine sym _ _ fun a c => ?_
  --> a c : α
  --> ⊢ M a c * … ((dG univ (e c) (f c)) Ψ - (dG univ (f c) (e c)) Ψ) + M c a * (ip (2 • ((1 + b c) • (dG univ (f c) (e c)) Ψ + b c • (dG univ (e c) (f c)) Ψ) + ((dG univ (e c) (f c)) Ψ - (dG univ (f c) (e c)) Ψ))) ((dG univ (e a) (f a)) Ψ - (dG univ (f a) (e a)) Ψ) = … + M c a * comB (fun x1 x2 => ((g1 Ψ univ) x1) x2) (e c) (f c) (e a) (f a) (b c)
  rw [sy c a, ← mul_add, ← mul_add]; congr 1
  have k : ∀ p r q t : V Space, ip Ψ (dG univ p r (dG univ q t Ψ)) = ip Ψ (dG univ q t (dG univ p r Ψ)) + ip q r * g1 Ψ univ t p - ip t p * g1 Ψ univ q r := by
    intro p r q t
    --> p r q t : V Space
    have := congrArg (ip Ψ) (dG_commut univ p r q t Ψ)
    --> this : (ip Ψ) ((dG univ p r) ((dG univ q t) Ψ) - (dG univ q t) ((dG univ p r) Ψ)) = (ip Ψ) ((ip r) q • (dG univ p t) Ψ - (ip t) p • (dG univ q r) Ψ)
    rw [map_sub, map_sub, map_smul, map_smul, ip_dG, ip_dG, ip_comm r q, g1_comm Ψ _ p t, smul_eq_mul, smul_eq_mul] at this
    --> this : (ip Ψ) ((dG univ p r) ((dG univ q t) Ψ)) - (ip Ψ) ((dG univ q t) ((dG univ p r) Ψ)) = (ip q) r * ((g1 Ψ univ) t) p - (ip t) p * ((g1 Ψ univ) q) r
    linarith
  have r : ∀ q t, ip Ψ (dG univ (e a) (f a) (dG univ q t Ψ)) = ip Ψ (dG univ t q (dG univ (f a) (e a) Ψ)) := fun q t => by rw [ip_comm, dG_adj, dG_adj]
  simp only [map_add, map_sub, map_smul, LinearMap.add_apply, LinearMap.sub_apply, LinearMap.smul_apply, smul_eq_mul, dG_adj, comB, k (e c), k (f c)]
  simp only [r]
  simp only [k (e c), k (f c), ip_comm (e c), ip_comm (f c), g1_comm Ψ _ (e c), g1_comm Ψ _ (f c)]
  ring

/-! Slices. -/
def c2 (F : Space × Space → ℝ) (h : Bd F) : V Space →ₗ[ℝ] V Space →ₗ[ℝ] ℝ :=
  have I := fun u v : V Space => HI.of (h.int' (u.int.mul_prod v.int))
  LinearMap.mk₂ ℝ (fun u v => ∫ p : Space × Space, u p.1 * v p.2 * F p)
  (fun u u' v => (((I u v).add (I u' v)).congr (fun _ => by simp; ring) rfl).2)
  (fun c u v => (((I u v).mul c).congr (fun _ => by simp; ring) rfl).2)
  (fun u v v' => (((I u v).add (I u v')).congr (fun _ => by simp; ring) rfl).2)
  (fun c u v => (((I u v).mul c).congr (fun _ => by simp; ring) rfl).2)
lemma c2_hi {F : Space × Space → ℝ} (h : Bd F) (u v : V Space) : HI (fun p : Space × Space => u p.1 * v p.2 * F p) (c2 F h u v) :=
  HI.of (h.int' (u.int.mul_prod v.int))

def V.cc {X : Type} [MeasureSpace X] [TopologicalSpace X] [OpensMeasurableSpace X] [IsFiniteMeasureOnCompacts (volume : Measure X)]
    (f : X → ℝ) (c : Continuous f) (h : HasCompactSupport f) : V X :=
  V.mk f ⟨c.measurable, c.bounded_above_of_compact_support h⟩ (c.integrable_of_hasCompactSupport h)
def H1.cc (f : Space → ℝ) (c : ContDiff ℝ (⊤ : ℕ∞) f) (h : HasCompactSupport f) : H1 :=
  H1.mk (V.cc f c.continuous h) (fun k => V.cc (fun x => fderiv ℝ f x (ek k)) ((c.continuous_fderiv (by simp)).clm_apply continuous_const)
    (h.fderiv_apply ℝ _)) ⟨c, fun _ _ => rfl⟩

lemma cs_comp {X Y : Type} [TopologicalSpace X] [TopologicalSpace Y] [T2Space Y] {f : X → ℝ} (h : HasCompactSupport f) (g : Y → X) (r : X → Y)
    (c : Continuous r) (e : ∀ y, r (g y) = y) : HasCompactSupport fun y => f (g y) :=
  HasCompactSupport.intro (IsCompact.image h c) fun y hy => image_eq_zero_of_notMem_tsupport fun m => hy ⟨_, m, e y⟩

abbrev V4 := V Space × V Space × V Space × V Space

lemma lift_two (cΨ : Continuous fun x => Ψ x) (sΨ : HasCompactSupport fun x => Ψ x) {f : (V4 → ℝ) → ℝ} (hf : Lin f) {w : Space × Space → ℝ} (hw : Bd w)
    (h : ∀ F : V (Space × Space), f (fun a => c2 _ F.bd a.1 a.2.1 * c2 _ F.bd a.2.2.1 a.2.2.2) ≤ ∫ p, w p * (F p * F p)) :
    ∃ v, HI (fun x => (∑ i, ∑ j, if i = j then 0 else w (x i, x j)) * (Ψ x * Ψ x)) v ∧ f (fun a => g2 Ψ univ univ a.1 a.2.1 a.2.2.1 a.2.2.2) ≤ v := by
  have key : ∀ i j, ∃ v, HI (fun x => (if i = j then 0 else w (x i, x j)) * (Ψ x * Ψ x)) v ∧
      f (fun a => if i = j then 0 else ip Ψ (E i a.1 a.2.2.1 (E j a.2.1 a.2.2.2 Ψ))) ≤ v := by
    intro i j
    --> i j : ι
    by_cases e : i = j
    --> e : i = j
    · exact ⟨0, by simp [e, HI], by simpa [e] using (hf.map_sum (∅ : Finset ℕ) 0).le⟩
    --> e : ¬i = j
    simp only [if_neg e]
    --> ⊢ ∃ v, HI (fun x => w (x i, x j) * (Ψ x * Ψ x)) v ∧ (f fun a => …) ≤ v
    have I := HI.of ((hw.comp (g := fun x : ι → Space => (x i, x j)) (by fun_prop)).int (Ψ.int2 Ψ))
    --> I : HI (fun x => w (x i, x j) * (Ψ x * Ψ x)) (∫ (x : ι → Space), w (x i, x j) * (Ψ x * Ψ x))
    obtain ⟨a, b⟩ := hf.map_integral (fun x a => Ψ x * E i a.1 a.2.2.1 (E j a.2.1 a.2.2.2 Ψ) x) (fun _ => V.int2 _ _)
    --> a : Integrable (fun x => f fun a => Ψ x * ((((E i) a.1) a.2.2.1) ((((E j) a.2.1) a.2.2.2) Ψ)) x) volume
    --> b : (f fun a => ∫ (x : ι → Space), Ψ x * ((((E i) a.1) a.2.2.1) ((((E j) a.2.1) a.2.2.2) Ψ)) x) = ∫ (x : ι → Space), f fun a => Ψ x * ((((E i) a.1) a.2.2.1) ((((E j) a.2.1) a.2.2.2) Ψ)) x
    have J := I.sub ⟨a, b.symm⟩
    --> J : HI (fun x => w (x i, x j) * (Ψ x * Ψ x) - f fun a => Ψ x * ((((E i) a.1) a.2.2.1) ((((E j) a.2.1) a.2.2.2) Ψ)) x) ((∫ (x : ι → Space), w (x i, x j) * (Ψ x * Ψ x)) - f fun a => ∫ (x : ι → Space), Ψ x * ((((E i) a.1) a.2.2.1) ((((E j) a.2.1) a.2.2.2) Ψ)) x)
    refine ⟨_, I, sub_nonneg.1 (le_of_le_of_eq (lift2 e J.1 fun x => ?_) J.2)⟩
    --> x : ι → Space
    --> ⊢ 0 ≤ ∫ (y : Space) (z : Space), w (update (update x i y) j z i, update (update x i y) j z j) * (Ψ (update (update x i y) j z) * Ψ (update (update x i y) j z)) - f fun a => Ψ (update (update x i y) j z) * … (update (update x i y) j z)
    let F : V (Space × Space) := V.cc (fun p => Ψ (update (update x i p.1) j p.2)) (cΨ.comp (by fun_prop))
      (cs_comp sΨ _ (fun x => (x i, x j)) (by fun_prop) (by simp [e]))
    obtain ⟨a, b⟩ := hf.map_integral (fun p a => a.1 p.1 * a.2.1 p.2 * F p * c2 _ F.bd a.2.2.1 a.2.2.2) (fun _ => (c2_hi F.bd _ _).1.mul_const _)
    --> a : Integrable (fun x => f fun a => a.1 x.1 * a.2.1 x.2 * F x * ((c2 (fun x => F x) ⋯) a.2.2.1) a.2.2.2) volume
    --> b : (f fun a => ∫ (x : Space × Space), a.1 x.1 * a.2.1 x.2 * F x * ((c2 (fun x => F x) ⋯) a.2.2.1) a.2.2.2) = ∫ (x : Space × Space), f fun a => a.1 x.1 * a.2.1 x.2 * F x * ((c2 (fun x => F x) ⋯) a.2.2.1) a.2.2.2
    simp only [integral_mul_const] at b
    --> b : (f fun a => (∫ (a_1 : Space × Space), a.1 a_1.1 * a.2.1 a_1.2 * F a_1) * …) = …
    have J := (HI.of (hw.int (F.int2 F))).sub ⟨a, b.symm⟩
    --> J : HI (fun x => w x * (F x * F x) - f fun a => a.1 x.1 * a.2.1 x.2 * F x * ((c2 (fun x => F x) ⋯) a.2.2.1) a.2.2.2) ((∫ (x : Space × Space), w x * (F x * F x)) - f fun a => (∫ (a_1 : Space × Space), a.1 a_1.1 * a.2.1 a_1.2 * F a_1) * ((c2 (fun x => F x) ⋯) a.2.2.1) a.2.2.2)
    refine (sub_nonneg.2 (h F)).trans_eq (J.2.symm.trans ((integral_prod _ J.1).trans ?_))
    --> ⊢ (∫ (x : Space) (y : Space), w (x, y) * (F (x, y) * F (x, y)) - f fun a => a.1 (x, y).1 * a.2.1 (x, y).2 * F (x, y) * ((c2 (fun x => F x) ⋯) a.2.2.1) a.2.2.2) = …
    congr; ext y; congr; ext z
    --> y z : Space
    --> ⊢ (w (y, z) * (F (y, z) * F (y, z)) - f fun a => a.1 (y, z).1 * a.2.1 (y, z).2 * F (y, z) * …) = …
    have u : ∀ y' z', update (update (update (update x i y) j z) i y') j z' = update (update x i y') j z' := by
      intro y' z'; /-> y' z' : Space -/ rw [update_comm (Ne.symm e), update_idem, update_idem]
    simp only [E_E' e, u, update_self, update_of_ne e]
    --> ⊢ (w (y, z) * (F (y, z) * F (y, z)) - f fun a => a.1 y * a.2.1 z * F (y, z) * …) = w (y, z) * … - f fun a => Ψ (update (update x i y) j z) * (a.1 y * a.2.1 z * ∫ (p : Space × Space), a.2.2.1 p.1 * a.2.2.2 p.2 * Ψ (update (update x i p.1) j p.2) ∂volume.prod volume)
    congr 2; ext a
    --> a : V4
    --> ⊢ a.1 y * a.2.1 z * F (y, z) * ((c2 (fun x => F x) ⋯) a.2.2.1) a.2.2.2 = Ψ (update (update x i y) j z) * (a.1 y * a.2.1 z * ∫ (p : Space × Space), a.2.2.1 p.1 * a.2.2.2 p.2 * Ψ (update (update x i p.1) j p.2) ∂volume.prod volume)
    change _ * Ψ _ * (∫ p : Space × Space, _ * Ψ _ ∂(volume.prod volume)) = _
    --> ⊢ a.1 y * a.2.1 z * Ψ (update (update x i (y, z).1) j (y, z).2) * … = Ψ (update (update x i y) j z) * (a.1 y * a.2.1 z * ∫ (p : Space × Space), a.2.2.1 p.1 * a.2.2.2 p.2 * Ψ (update (update x i p.1) j p.2) ∂volume.prod volume)
    ring
  choose v a b using key
  --> v : ι → ι → ℝ
  --> a : ∀ (i j : ι), HI (fun x => (if i = j then 0 else w (x i, x j)) * (Ψ x * Ψ x)) (v i j)
  --> b : ∀ (i j : ι), (f fun a => if i = j then 0 else (ip Ψ) ((((E i) a.1) a.2.2.1) ((((E j) a.2.1) a.2.2.2) Ψ))) ≤ v i j
  refine ⟨_, (HI.sum univ fun i _ => HI.sum univ fun j _ => a i j).congr (fun _ => by simp only [sum_mul]) rfl, ?_⟩
  --> ⊢ (f fun a => g2 Ψ univ univ a.1 a.2.1 a.2.2.1 a.2.2.2) ≤ ∑ a, ∑ a_1, v a a_1
  simp only [g2, hf.map_sum]
  --> ⊢ (∑ x, ∑ b, f fun a => if x = b then 0 else (ip Ψ) ((((E x) a.1) a.2.2.1) ((((E b) a.2.1) a.2.2.2) Ψ))) ≤ ∑ a, ∑ a_1, v a a_1
  exact sum_le_sum fun i _ => sum_le_sum fun j _ => b i j

lemma lift_one (cΨ : ContDiff ℝ (⊤ : ℕ∞) fun x => Ψ x) (sΨ : HasCompactSupport fun x => Ψ x) {f : (V Space × V Space → ℝ) → ℝ} (hf : Lin f) {w : Space → ℝ}
    (hw : ∀ i, Integrable fun x => w (x i) * (Ψ x * Ψ x))
    (h : ∀ ψ : H1, ∃ v, HI (fun x => w x * (vl ψ x * vl ψ x)) v ∧ 0 ≤ 1 / 2 * kin ψ ψ + v + f (fun a => ip a.1 (vl ψ) * ip a.2 (vl ψ))) :
    ∃ v, HI (fun x => ∑ i, (1 / 2 * ∑ k, fderiv ℝ (fun x => Ψ x) x (Pi.single i (ek k)) ^ 2 + w (x i) * (Ψ x * Ψ x))) v ∧ 0 ≤ v + f (fun a => g1 Ψ univ a.1 a.2) := by
  have key : ∀ i, ∃ v, HI (fun x => 1 / 2 * ∑ k, fderiv ℝ (fun x => Ψ x) x (Pi.single i (ek k)) ^ 2 + w (x i) * (Ψ x * Ψ x)) v ∧
      0 ≤ v + f (fun a => ip Ψ (E i a.1 a.2 Ψ)) := by
    intro i
    --> i : ι
    have I := ((HI.sum univ fun k _ => HI.of (f := fun x => fderiv ℝ (fun x => Ψ x) x (Pi.single i (ek k)) ^ 2) (by
      --> k : Fin 3;  x✝ : k ∈ univ
      --> ⊢ Integrable (fun x => (fderiv ℝ (fun x => Ψ x) x) (Pi.single i (ek k)) ^ 2) volume
      let D := V.cc (fun x => fderiv ℝ (fun x => Ψ x) x (Pi.single i (ek k))) ((cΨ.continuous_fderiv (by simp)).clm_apply continuous_const) (sΨ.fderiv_apply ℝ _)
      simp only [sq]; exact D.int2 D)).mul (1 / 2)).add (HI.of (hw i))
    --> I : HI (fun x => 1 / 2 * ∑ a, (fderiv ℝ (fun x => Ψ x) x) (Pi.single i (ek a)) ^ 2 + w (x i) * (Ψ x * Ψ x)) ((1 / 2 * ∑ a, ∫ (x : ι → Space), (fderiv ℝ (fun x => Ψ x) x) (Pi.single i (ek a)) ^ 2) + ∫ (x : ι → Space), w (x i) * (Ψ x * Ψ x))
    obtain ⟨a, b⟩ := hf.map_integral (fun x a => Ψ x * E i a.1 a.2 Ψ x) (fun _ => V.int2 _ _)
    --> a : Integrable (fun x => f fun a => Ψ x * ((((E i) a.1) a.2) Ψ) x) volume
    --> b : (f fun a => ∫ (x : ι → Space), Ψ x * ((((E i) a.1) a.2) Ψ) x) = ∫ (x : ι → Space), f fun a => Ψ x * ((((E i) a.1) a.2) Ψ) x
    have J := I.add ⟨a, b.symm⟩
    --> J : HI (fun x => 1 / 2 * ∑ a, (fderiv ℝ (fun x => Ψ x) x) (Pi.single i (ek a)) ^ 2 + w (x i) * (Ψ x * Ψ x) + f fun a => Ψ x * ((((E i) a.1) a.2) Ψ) x) (((1 / 2 * ∑ a, ∫ (x : ι → Space), (fderiv ℝ (fun x => Ψ x) x) (Pi.single i (ek a)) ^ 2) + ∫ (x : ι → Space), w (x i) * (Ψ x * Ψ x)) + f fun a => ∫ (x : ι → Space), Ψ x * ((((E i) a.1) a.2) Ψ) x)
    refine ⟨_, I, le_of_le_of_eq (lift1 i J.1 fun x => ?_) J.2⟩
    --> x : ι → Space
    --> ⊢ 0 ≤ ∫ (y : Space), 1 / 2 * ∑ a, (fderiv ℝ (fun x => Ψ x) (update x i y)) (Pi.single i (ek a)) ^ 2 + w (update x i y i) * (Ψ (update x i y) * Ψ (update x i y)) + f fun a => Ψ (update x i y) * ((((E i) a.1) a.2) Ψ) (update x i y)
    let ψ := H1.cc (fun y => Ψ (update x i y)) (cΨ.comp (contDiff_update _ x i)) (cs_comp sΨ _ (fun x => x i) (by fun_prop) (by simp))
    obtain ⟨v, h1, h2⟩ := h ψ
    --> v : ℝ;  h1 : HI (fun x => w x * ((vl ψ) x * (vl ψ) x)) v
    --> h2 : 0 ≤ 1 / 2 * (kin ψ) ψ + v + f fun a => (ip a.1) (vl ψ) * (ip a.2) (vl ψ)
    obtain ⟨a, b⟩ := hf.map_integral (fun y a => a.1 y * vl ψ y * ip a.2 (vl ψ)) (fun _ => (V.int2 _ _).mul_const _)
    --> a : Integrable (fun x => f fun a => a.1 x * (vl ψ) x * (ip a.2) (vl ψ)) volume
    --> b : (f fun a => ∫ (x : Space), a.1 x * (vl ψ) x * (ip a.2) (vl ψ)) = ∫ (x : Space), f fun a => a.1 x * (vl ψ) x * (ip a.2) (vl ψ)
    simp only [integral_mul_const] at b
    --> b : (f fun a => (∫ (a_1 : Space), a.1 a_1 * (vl ψ) a_1) * (ip a.2) (vl ψ)) = …
    refine h2.trans_eq (((((HI.sum univ fun k _ => HI.ip (dv k ψ) (dv k ψ)).mul (1 / 2)).add h1).add ⟨a, b.symm⟩).congr (fun y => ?_) (by rw [kin_def]; rfl)).2.symm
    --> y : Space
    --> ⊢ (1 / 2 * ∑ a, ((dv a) ψ) y * ((dv a) ψ) y + w y * ((vl ψ) y * (vl ψ) y) + f fun a => a.1 y * (vl ψ) y * (ip a.2) (vl ψ)) = …
    have d : ∀ k, dv k ψ y = fderiv ℝ (fun x => Ψ x) (update x i y) (Pi.single i (ek k)) := by
      intro k
      --> k : Fin 3
      refine (congrArg (· (ek k)) ((cΨ.differentiable (by simp) _).hasFDerivAt.comp y (hasFDerivAt_update (𝕜 := ℝ) x (i := i) y)).fderiv).trans ?_
      --> ⊢ (fderiv ℝ (fun x => Ψ x) (update x i y) ∘SL ContinuousLinearMap.pi (Pi.single i (ContinuousLinearMap.id ℝ Space))) (ek k) = …
      simp only [ContinuousLinearMap.comp_apply]; congr 1
      --> ⊢ (ContinuousLinearMap.pi (Pi.single i (ContinuousLinearMap.id ℝ Space))) (ek k) = Pi.single i (ek k)
      funext j; by_cases e : j = i
      --> j : ι;  e : j = i
      --> ⊢ (ContinuousLinearMap.pi (Pi.single i (ContinuousLinearMap.id ℝ Space))) (ek k) j = Pi.single i (ek k) j
      · subst e; simp
      --> j : ι;  e : ¬j = i
      --> ⊢ (ContinuousLinearMap.pi (Pi.single i (ContinuousLinearMap.id ℝ Space))) (ek k) j = Pi.single i (ek k) j
      · simp [e]
    simp only [d, sq, E_apply, update_self, update_idem]
    congr 2; ext a
    --> a : V Space × V Space
    --> ⊢ a.1 y * (vl ψ) y * (ip a.2) (vl ψ) = Ψ (update x i y) * (a.1 y * ∫ (y : Space), a.2 y * Ψ (update x i y))
    change _ * Ψ _ * (∫ z, _ * Ψ _) = _
    --> ⊢ a.1 y * Ψ (update x i y) * ∫ (z : Space), a.2 z * Ψ (update x i z) = …
    ring
  choose v a b using key
  --> v : ι → ℝ
  --> a : ∀ (i : ι), HI (fun x => 1 / 2 * ∑ k, (fderiv ℝ (fun x => Ψ x) x) (Pi.single i (ek k)) ^ 2 + w (x i) * (Ψ x * Ψ x)) (v i)
  --> b : ∀ (i : ι), 0 ≤ v i + f fun a => (ip Ψ) ((((E i) a.1) a.2) Ψ)
  refine ⟨_, HI.sum univ fun i _ => a i, ?_⟩
  --> ⊢ 0 ≤ ∑ a, v a + f fun a => ((g1 Ψ univ) a.1) a.2
  simp only [g1_def, hf.map_sum, ← sum_add_distrib]
  --> ⊢ 0 ≤ ∑ x, (v x + f fun a => (ip Ψ) ((((E x) a.1) a.2) Ψ))
  exact sum_nonneg fun i _ => b i

/-- Coulomb singularities are integrable against a product envelope. -/
lemma sing_int (F : V (ι → Space)) (i : ι) (u : V Space) (C : (ι → Space) → Space) (mC : Measurable C) (hC : ∀ x y, C (update x i y) = C x)
    (R : (ι → Space) → ℝ) (mR : Measurable R) (hR : ∀ x y, R (update x i y) = R x) (iR : Integrable fun x => ga 1 0 (x i) * R x) :
    Integrable fun x => u (x i) / ‖x i - C x‖ * R x := by
  obtain ⟨K, hK⟩ := pot_bd u
  --> K : ℝ
  --> hK : ∀ (C : Space), Integrable (fun x => u x / ‖x - C‖) volume ∧ ∫ (x : Space), |u x / ‖x - C‖| ≤ K
  have mg := (ga_bd zero_le_one 0).1
  --> mg : Measurable (ga 1 0)
  have m : Measurable fun p : (ι → Space) × Space => u p.2 / ‖p.2 - C p.1‖ * (ga 1 0 (p.1 i) * R p.1) := by fun_prop
  have I : Integrable (fun p : (ι → Space) × Space => u p.2 / ‖p.2 - C p.1‖ * (ga 1 0 (p.1 i) * R p.1)) (volume.prod volume) := by
    refine (integrable_prod_iff m.aestronglyMeasurable).2 ⟨ae_of_all _ fun x => (hK (C x)).1.mul_const (ga 1 0 (x i) * R x), ?_⟩
    --> ⊢ Integrable (fun x => ∫ (y : Space), ‖u (x, y).2 / ‖(x, y).2 - C (x, y).1‖ * (ga 1 0 ((x, y).1 i) * R (x, y).1)‖ ∂volume) volume
    refine (iR.norm.const_mul K).mono' m.aestronglyMeasurable.norm.integral_prod_right' (ae_of_all _ fun x => ?_)
    --> x : ι → Space  ⊢ ‖…‖ ≤ K * ‖ga 1 0 (x i) * R x‖
    rw [norm_of_nonneg (integral_nonneg fun _ => norm_nonneg _)]
    --> ⊢ ∫ (x_1 : Space), ‖u (x, x_1).2 / ‖(x, x_1).2 - C (x, x_1).1‖ * (ga 1 0 ((x, x_1).1 i) * R (x, x_1).1)‖ ∂volume ≤ K * ‖ga 1 0 (x i) * R x‖
    simp only [norm_mul (_ / _), integral_mul_const]
    --> ⊢ (∫ (a : Space), ‖u a / ‖a - C x‖‖ ∂volume) * ‖ga 1 0 (x i) * R x‖ ≤ K * ‖ga 1 0 (x i) * R x‖
    exact mul_le_mul_of_nonneg_right (hK _).2 (norm_nonneg _)
  obtain ⟨y, hy⟩ := ((mp_upd i).integrable_comp_of_integrable I).prod_left_ae.exists
  --> y : Space
  --> hy : Integrable (fun x => ((fun p => u p.2 / ‖p.2 - C p.1‖ * (ga 1 0 (p.1 i) * R p.1)) ∘ fun p => (update p.1 i p.2, p.1 i)) (x, y)) volume
  refine (hy.div_const (ga 1 0 y)).congr (ae_of_all _ fun x => ?_)
  --> x : ι → Space
  --> ⊢ (fun x => ((fun p => u p.2 / ‖p.2 - C p.1‖ * (ga 1 0 (p.1 i) * R p.1)) ∘ fun p => (update p.1 i p.2, p.1 i)) (x, y) / ga 1 0 y) x = … x
  have := (ga_pos 1 0 y).ne'
  --> this : ga 1 0 y ≠ 0
  simp only [comp, hC, hR, update_self]; /-> ⊢ u (x i) / ‖x i - C x‖ * (ga 1 0 y * R x) / ga 1 0 y = u (x i) / ‖x i - C x‖ * R x -/ field_simp

def V.pr (u : ι → V Space) : V (ι → Space) := V.mk (fun x => ∏ i, u i (x i)) (by
  --> ⊢ Bd fun x => ∏ i, (u i) (x i)
  choose C h using fun i => (u i).bd.2
  --> C : ι → ℝ;  h : ∀ (i : ι) (x : Space), |(fun x => (u i) x) x| ≤ C i
  exact ⟨by fun_prop, ∏ i, C i, fun x => by rw [abs_prod]; /-> x : ι → Space  ⊢ ∏ x_1, |(u x_1) (x x_1)| ≤ ∏ i, C i -/ exact prod_le_prod (fun _ _ => abs_nonneg _) fun i _ => h i _⟩)
  (Integrable.fintype_prod fun i => (u i).int)
lemma V.pr_apply (u : ι → V Space) (x) : V.pr u x = ∏ i, u i (x i) := rfl
lemma pr_split (u : ι → V Space) (i : ι) (v : V Space) (x) : V.pr (update u i v) x = v (x i) * ∏ k ∈ univ.erase i, u k (x k) := by
  rw [V.pr_apply, ← mul_prod_erase _ _ (mem_univ i), update_self]
  --> ⊢ v (x i) * ∏ x_1 ∈ univ.erase i, (update u i v x_1) (x x_1) = v (x i) * ∏ k ∈ univ.erase i, (u k) (x k)
  congr 1; /-> ⊢ ∏ x_1 ∈ univ.erase i, (update u i v x_1) (x x_1) = ∏ k ∈ univ.erase i, (u k) (x k) -/ exact prod_congr rfl fun k h => by rw [update_of_ne (ne_of_mem_erase h)]
lemma pr_rest (u : ι → V Space) (i : ι) (x : ι → Space) (y) : ∏ k ∈ univ.erase i, u k (update x i y k) = ∏ k ∈ univ.erase i, u k (x k) :=
  prod_congr rfl fun k h => by rw [update_of_ne (ne_of_mem_erase h)]

lemma pr_sing (u : ι → V Space) (i : ι) (C : (ι → Space) → Space) (mC : Measurable C) (hC : ∀ x y, C (update x i y) = C x) :
    Integrable fun x => V.pr u x / ‖x i - C x‖ := by
  refine (sing_int 0 i (u i) C mC hC (fun x => ∏ k ∈ univ.erase i, u k (x k)) (by fun_prop) (pr_rest u i) ?_).congr (ae_of_all _ fun x => ?_)
  --> ⊢ Integrable (fun x => ga 1 0 (x i) * ∏ k ∈ univ.erase i, (u k) (x k)) volume
  · simpa only [pr_split, G_apply one_pos] using (V.pr (update u i (G 1 0))).int
  --> x : ι → Space
  --> ⊢ (fun x => (u i) (x i) / ‖x i - C x‖ * ∏ k ∈ univ.erase i, (u k) (x k)) x = (fun x => (V.pr u) x / ‖x i - C x‖) x
  · have := pr_split u i (u i) x
    --> this : (V.pr (update u i (u i))) x = (u i) (x i) * ∏ k ∈ univ.erase i, (u k) (x k)
    rw [update_eq_self] at this
    --> this : (V.pr u) x = (u i) (x i) * ∏ k ∈ univ.erase i, (u k) (x k)
    simp only [this]; /-> ⊢ … = ((u i) (x i) * ∏ k ∈ univ.erase i, (u k) (x k)) / ‖x i - C x‖ -/ ring

lemma cs_sing (cΨ : Continuous fun x => Ψ x) (sΨ : HasCompactSupport fun x => Ψ x) (i : ι) (C : (ι → Space) → Space) (mC : Measurable C)
    (hC : ∀ x y, C (update x i y) = C x) : Integrable fun x => 1 / ‖x i - C x‖ * (Ψ x * Ψ x) := by
  have p : ∀ x : ι → Space, ∏ k, ga 1 0 (x k) ≠ 0 := fun x => (prod_pos fun _ _ => ga_pos _ _ _).ne'
  let D := V.cc (fun x => Ψ x * (Ψ x / ∏ k, ga 1 0 (x k))) (cΨ.mul (cΨ.div (by fun_prop) p)) sΨ.mul_right
  refine (D.bd.int (pr_sing (fun _ => G 1 0) i C mC hC)).congr (ae_of_all _ fun x => ?_)
  --> x : ι → Space
  --> ⊢ (fun x => D x * ((V.pr fun x => G 1 0) x / ‖x i - C x‖)) x = (fun x => 1 / ‖x i - C x‖ * (Ψ x * Ψ x)) x
  have := p x
  --> this : ∏ k, ga 1 0 (x k) ≠ 0
  change Ψ x * (Ψ x / ∏ k, ga 1 0 (x k)) * _ = _
  --> ⊢ Ψ x * (Ψ x / ∏ k, ga 1 0 (x k)) * … = …
  simp only [V.pr_apply, G_apply one_pos]; /-> ⊢ Ψ x * (Ψ x / ∏ k, ga 1 0 (x k)) * ((∏ k, ga 1 0 (x k)) / ‖x i - C x‖) = 1 / ‖x i - C x‖ * (Ψ x * Ψ x) -/ field_simp

end
end Z
end

noncomputable section
open MeasureTheory Finset Real
namespace Z
section
open Function

def I1 (a b : ℝ) : V ℝ := V.mk ((Set.Ico a b).indicator fun _ => 1)
  ⟨measurable_const.indicator measurableSet_Ico, 1, fun x => by unfold Set.indicator; /-> ⊢ |if x ∈ Set.Ico a b then (fun x => 1) x else 0| ≤ 1 -/ split_ifs <;> simp⟩
  ((integrable_indicator_iff measurableSet_Ico).2 (integrableOn_const (by simp)))
lemma I1_apply (a b x : ℝ) : I1 a b x = if a ≤ x ∧ x < b then 1 else 0 := by
  change (Set.Ico a b).indicator (fun _ => (1 : ℝ)) x = _
  --> ⊢ (Set.Ico a b).indicator (fun x => 1) x = if a ≤ x ∧ x < b then 1 else 0
  simp [Set.indicator]
lemma I1_nn (a b x : ℝ) : 0 ≤ I1 a b x := by rw [I1_apply]; /-> ⊢ 0 ≤ if a ≤ x ∧ x < b then 1 else 0 -/ split_ifs <;> simp
lemma I1_sq (a b x : ℝ) : I1 a b x * I1 a b x = I1 a b x := by rw [I1_apply]; /-> ⊢ ((if a ≤ x ∧ x < b then 1 else 0) * if a ≤ x ∧ x < b then 1 else 0) = if a ≤ x ∧ x < b then 1 else 0 -/ split_ifs <;> simp
lemma I1_hi {a b : ℝ} (h : a ≤ b) {f : ℝ → ℝ} (c : Continuous f) : HI (fun x => I1 a b x * f x) (∫ x in a..b, f x) := by
  have : (fun x => I1 a b x * f x) = (Set.Ico a b).indicator f := by ext; /-> ⊢ (I1 a b) x✝ * f x✝ = (Set.Ico a b).indicator f x✝ -/ simp [I1_apply, Set.indicator]
  rw [this]
  --> ⊢ HI ((Set.Ico a b).indicator f) (∫ (x : ℝ) in a..b, f x)
  exact ⟨(integrable_indicator_iff measurableSet_Ico).2 (c.integrableOn_Icc.mono_set Set.Ico_subset_Icc_self), by
    --> ⊢ ∫ (x : ℝ), (Set.Ico a b).indicator f x = ∫ (x : ℝ) in a..b, f x
    rw [integral_indicator measurableSet_Ico, intervalIntegral.integral_of_le h, integral_Ico_eq_integral_Ioc]⟩
lemma I1_int {a b : ℝ} (h : a ≤ b) : ∫ x, I1 a b x = b - a := by simpa using (I1_hi h (continuous_const (y := 1))).2
instance : HasBump ℝ := ⟨I1 0 1, V.int _, I1_nn _ _, by simp [I1_int]⟩

lemma wirt {a b : ℝ} (h : a < b) {f f' : ℝ → ℝ} (d : ∀ x, HasDerivAt f (f' x) x) (c' : Continuous f') :
    ∫ x in a..b, f x * f x ≤ (∫ x in a..b, f x) / (b - a) * (∫ x in a..b, f x) + ((b - a) / 3.14) ^ 2 * ∫ x in a..b, f' x * f' x := by
  have c : Continuous f := continuous_iff_continuousAt.2 fun x => (d x).continuousAt
  have p := sub_pos.2 h
  --> p : 0 < b - a
  set m := (∫ x in a..b, f x) / (b - a) with hm
  --> ⊢ ∫ (x : ℝ) in a..b, f x * f x ≤ (m * ∫ (x : ℝ) in a..b, f x) + …
  set l := (b - a) / 3.14 with hl
  --> ⊢ ∫ (x : ℝ) in a..b, f x * f x ≤ (m * ∫ (x : ℝ) in a..b, f x) + l ^ 2 * ∫ (x : ℝ) in a..b, f' x * f' x
  have lp : 0 < l := by positivity
  obtain ⟨F, dF, Fa, Fb⟩ : ∃ F : ℝ → ℝ, (∀ x, HasDerivAt F (f x - m) x) ∧ F a = 0 ∧ F b = 0 :=
    ⟨fun x => (∫ t in a..x, f t) - m * (x - a), fun x => (((c.integral_hasStrictDerivAt a x).hasDerivAt).sub (((hasDerivAt_id' x).sub_const a).const_mul m)).congr_deriv (by ring),
      by simp, by simp only [hm]; field_simp; /-> ⊢ (∫ (t : ℝ) in a..b, f t) * (1 - 1) = 0 -/ ring⟩
  have D : ∀ x ∈ Set.Icc a b, HasDerivAt (fun x => 2 * F x * (f x - m) + tan ((x - (a + b) / 2) / l) / l * F x ^ 2)
      ((f x - m) ^ 2 - l ^ 2 * f' x ^ 2 + ((f x - m + tan ((x - (a + b) / 2) / l) / l * F x) ^ 2 + (F x / l + l * f' x) ^ 2)) x := by
    intro x hx
    --> x : ℝ;  hx : x ∈ Set.Icc a b
    have cp : 0 < cos ((x - (a + b) / 2) / l) := by
      have : b - a = 3.14 * l := by rw [hl]; /-> ⊢ b - a = 3.14 * ((b - a) / 3.14) -/ ring
      apply cos_pos_of_mem_Ioo; constructor
      --> ⊢ -(π / 2) < (x - (a + b) / 2) / l
      · rw [lt_div_iff₀ lp]; /-> ⊢ -(π / 2) * l < x - (a + b) / 2 -/ nlinarith [pi_gt_d2, hx.1]
      --> ⊢ (x - (a + b) / 2) / l < π / 2
      · rw [div_lt_iff₀ lp]; /-> ⊢ x - (a + b) / 2 < π / 2 * l -/ nlinarith [pi_gt_d2, hx.2]
    refine ((((dF x).const_mul 2).mul ((d x).sub_const m)).add ((((hasDerivAt_tan cp.ne').comp x
      (((hasDerivAt_id' x).sub_const _).div_const l)).div_const l).mul ((dF x).pow 2))).congr_deriv ?_
    --> ⊢ 2 * (f x - m) * (f x - m) + 2 * F x * f' x + (1 / cos ((x - (a + b) / 2) / l) ^ 2 * (1 / l) / l * (F ^ 2) x + (tan ∘ fun x => (x - (a + b) / 2) / l) x / l * (↑2 * F x ^ (2 - 1) * (f x - m))) = (f x - m) ^ 2 - l ^ 2 * f' x ^ 2 + …
    rw [← inv_one_add_tan_sq cp.ne']
    --> ⊢ … + (1 / (1 + tan ((x - (a + b) / 2) / l) ^ 2)⁻¹ * (1 / l) / l * (F ^ 2) x + …) = …
    simp only [comp, Pi.pow_apply, one_div, inv_inv]
    --> ⊢ … + (… * l⁻¹ / l * F x ^ 2 + tan ((x - (a + b) / 2) / l) / l * (↑2 * F x ^ (2 - 1) * (f x - m))) = …
    generalize tan _ = t
    --> t : ℝ
    --> ⊢ … + ((1 + t ^ 2) * l⁻¹ / l * F x ^ 2 + t / l * (↑2 * F x ^ (2 - 1) * (f x - m))) = (f x - m) ^ 2 - l ^ 2 * f' x ^ 2 + ((f x - m + t / l * F x) ^ 2 + (F x / l + l * f' x) ^ 2)
    field_simp; /-> ⊢ 2 * ((f x - m) ^ 2 + F x * f' x) * l ^ 2 + (F x ^ 2 * (1 + t ^ 2) + (f x - m) * t * l * ↑2 * F x ^ (2 - 1)) = l ^ 2 * ((f x - m) ^ 2 - f' x ^ 2 * l ^ 2) + (((f x - m) * l + F x * t) ^ 2 + (F x + f' x * l ^ 2) ^ 2) -/ ring
  have := intervalIntegral.integral_le_sub_of_hasDeriv_right_of_le (φ := fun x => (f x - m) ^ 2 - l ^ 2 * f' x ^ 2) h.le
    (fun x hx => (D x hx).continuousAt.continuousWithinAt) (fun x hx => (D x (Set.Ioo_subset_Icc_self hx)).hasDerivWithinAt)
    (Continuous.integrableOn_Icc (by fun_prop)) (fun x _ => le_add_of_nonneg_right (by positivity))
  --> this : ∫ (y : ℝ) in a..b, (f y - m) ^ 2 - l ^ 2 * f' y ^ 2 ≤ 2 * F b * (f b - m) + tan ((b - (a + b) / 2) / l) / l * F b ^ 2 - (2 * F a * (f a - m) + tan ((a - (a + b) / 2) / l) / l * F a ^ 2)
  have k := ((((I1_hi h.le (c.mul c)).sub ((I1_hi h.le c).mul (2 * m))).add (I1_hi h.le (continuous_const (y := m ^ 2)))).sub ((I1_hi h.le (c'.mul c')).mul (l ^ 2))).le
    (I1_hi h.le (f := fun x => (f x - m) ^ 2 - l ^ 2 * f' x ^ 2) (by fun_prop)) (fun x => by simp only [Pi.mul_apply]; /-> x : ℝ  ⊢ (I1 a b) x * (f x * f x) - 2 * m * ((I1 a b) x * f x) + (I1 a b) x * m ^ 2 - l ^ 2 * ((I1 a b) x * (f' x * f' x)) ≤ (I1 a b) x * ((f x - m) ^ 2 - l ^ 2 * f' x ^ 2) -/ linarith)
  --> k : (((∫ (x : ℝ) in a..b, (f * f) x) - 2 * m * ∫ (x : ℝ) in a..b, f x) + ∫ (x : ℝ) in a..b, m ^ 2) - l ^ 2 * ∫ (x : ℝ) in a..b, (f' * f') x ≤ ∫ (x : ℝ) in a..b, (f x - m) ^ 2 - l ^ 2 * f' x ^ 2
  have e : ∫ x in a..b, f x = m * (b - a) := by rw [hm]; /-> ⊢ ∫ (x : ℝ) in a..b, f x = (∫ (x : ℝ) in a..b, f x) / (b - a) * (b - a) -/ field_simp
  simp only [Fa, Fb, intervalIntegral.integral_const, smul_eq_mul, Pi.mul_apply, e] at this k ⊢
  --> this : … ≤ 2 * 0 * (f b - m) + tan ((b - (a + b) / 2) / l) / l * 0 ^ 2 - (2 * 0 * (f a - m) + tan ((a - (a + b) / 2) / l) / l * 0 ^ 2)
  --> k : (∫ (x : ℝ) in a..b, f x * f x) - 2 * m * (m * (b - a)) + (b - a) * m ^ 2 - l ^ 2 * ∫ (x : ℝ) in a..b, f' x * f' x ≤ …
  --> ⊢ ∫ (x : ℝ) in a..b, f x * f x ≤ m * (m * (b - a)) + l ^ 2 * ∫ (x : ℝ) in a..b, f' x * f' x
  linarith

lemma mp_lp : MeasurePreserving (fun x : Fin 3 → ℝ => (WithLp.toLp 2 x : Space)) volume volume := PiLp.volume_preserving_toLp _
lemma mp_pl : MeasurePreserving (fun x : Space => (fun k => x k : Fin 3 → ℝ)) volume volume := PiLp.volume_preserving_ofLp _

def Box (a b : Fin 3 → ℝ) : V Space := V.mk (fun x => ∏ k, I1 (a k) (b k) (x k))
  (by simp only [Fin.prod_univ_three]; /-> ⊢ Bd fun x => (I1 (a 0) (b 0)) (x.ofLp 0) * (I1 (a 1) (b 1)) (x.ofLp 1) * (I1 (a 2) (b 2)) (x.ofLp 2) -/ exact (((V.bd _).comp (by fun_prop)).mul ((V.bd _).comp (by fun_prop))).mul ((V.bd _).comp (by fun_prop)))
  (mp_pl.integrable_comp_of_integrable (Integrable.fintype_prod fun k => (I1 (a k) (b k)).int))
lemma Box_apply (a b : Fin 3 → ℝ) (x : Space) : Box a b x = ∏ k, I1 (a k) (b k) (x k) := rfl
lemma Box_if (a b : Fin 3 → ℝ) (x : Space) : Box a b x = if ∀ k, a k ≤ x k ∧ x k < b k then 1 else 0 := by
  simp [Box_apply, I1_apply, prod_boole]
lemma Box_nn (a b : Fin 3 → ℝ) (x : Space) : 0 ≤ Box a b x := by rw [Box_if]; /-> ⊢ 0 ≤ if ∀ (k : Fin 3), a k ≤ x.ofLp k ∧ x.ofLp k < b k then 1 else 0 -/ split_ifs <;> simp
lemma Box_sq (a b : Fin 3 → ℝ) (x : Space) : Box a b x * Box a b x = Box a b x := by rw [Box_if]; /-> ⊢ ((if ∀ (k : Fin 3), a k ≤ x.ofLp k ∧ x.ofLp k < b k then 1 else 0) * if ∀ (k : Fin 3), a k ≤ x.ofLp k ∧ x.ofLp k < b k then 1 else 0) = if ∀ (k : Fin 3), a k ≤ x.ofLp k ∧ x.ofLp k < b k then 1 else 0 -/ split_ifs <;> simp
lemma int_sep (f : Fin 3 → ℝ → ℝ) : ∫ x : Space, ∏ k, f k (x k) = ∏ k, ∫ t, f k t := by
  rw [← integral_fintype_prod_volume_eq_prod]
  exact (mp_lp.integral_comp (MeasurableEquiv.toLp 2 (Fin 3 → ℝ)).measurableEmbedding _).symm

def V.pl (f : V Space) : V (Fin 3 → ℝ) := V.mk (fun x => f (WithLp.toLp 2 x)) (f.bd.comp mp_lp.measurable) (mp_lp.integrable_comp_of_integrable f.int)
lemma V.pl_apply (f : V Space) (x) : f.pl x = f (WithLp.toLp 2 x) := rfl
lemma ip_pl (f g : V Space) : ip f.pl g.pl = ip f g := mp_int mp_lp (f.int2 g).1

lemma poincare {a b : Fin 3 → ℝ} (h : ∀ k, a k < b k) (e : H1) :
    ∫ x, Box a b x * (vl e x * vl e x) ≤ ip (Box a b) (vl e) ^ 2 / ∏ k, (b k - a k) + ∑ k, ((b k - a k) / 3.14) ^ 2 * ∫ x, Box a b x * (dv k e x * dv k e x) := by
  have p := fun k => sub_pos.2 (h k)
  --> p : ∀ (k : Fin 3), 0 < b k - a k
  set R := fun f => (mu (fun x => Box a b x) f).pl with hR
  have Ra : ∀ f x, R f x = (∏ k, I1 (a k) (b k) (x k)) * f (WithLp.toLp 2 x) := fun f x => mu_apply (Box a b).bd _ _
  have RR : ∀ f : V Space, ∫ x, Box a b x * (f x * f x) = ip (R f) (R f) := fun f => by
    --> f : V Space  ⊢ ∫ (x : Space), (Box a b) x * (f x * f x) = (ip (R f)) (R f)
    rw [ip_pl, ip_def]; congr; ext x; /-> x : Space  ⊢ (Box a b) x * (f x * f x) = ((mu fun x => (Box a b) x) f) x * ((mu fun x => (Box a b) x) f) x -/ rw [mu_apply (Box a b).bd, mul_mul_mul_comm, Box_sq]
  obtain ⟨P, hP⟩ : ∃ P : Fin 3 → V (Fin 3 → ℝ) →ₗ[ℝ] V (Fin 3 → ℝ), ∀ k F, P k F = (b k - a k)⁻¹ • E k (I1 (a k) (b k)) (I1 (a k) (b k)) F :=
    ⟨fun k => (b k - a k)⁻¹ • E k (I1 (a k) (b k)) (I1 (a k) (b k)), fun _ _ => rfl⟩
  have adj : ∀ k F G, ip (P k F) G = ip F (P k G) := by intros; /-> k✝ : Fin 3;  F✝ G✝ : V (Fin 3 → ℝ)  ⊢ (ip ((P k✝) F✝)) G✝ = (ip F✝) ((P k✝) G✝) -/ simp [hP, E_adj]
  have idem : ∀ k F, P k (P k F) = P k F := fun k F => by
    --> k : Fin 3;  F : V (Fin 3 → ℝ)  ⊢ (P k) ((P k) F) = (P k) F
    simp only [hP, map_smul, E_E, ip_def, I1_sq, I1_int (h k).le, inv_smul_smul₀ (p k).ne']
  have com : ∀ k l, k ≠ l → ∀ F, P k (P l F) = P l (P k F) := fun k l n F => by
    --> k l : Fin 3;  n : k ≠ l;  F : V (Fin 3 → ℝ)  ⊢ (P k) ((P l) F) = (P l) ((P k) F)
    simp only [hP, map_smul]; /-> ⊢ (b k - a k)⁻¹ • (b l - a l)⁻¹ • (((E k) (I1 (a k) (b k))) (I1 (a k) (b k))) ((((E l) (I1 (a l) (b l))) (I1 (a l) (b l))) F) = (b l - a l)⁻¹ • (b k - a k)⁻¹ • (((E l) (I1 (a l) (b l))) (I1 (a l) (b l))) ((((E k) (I1 (a k) (b k))) (I1 (a k) (b k))) F) -/ rw [E_comm n, smul_comm]
  have one : ∀ k, ip (R (vl e)) (R (vl e)) ≤ ip (R (vl e)) (P k (R (vl e))) + ((b k - a k) / 3.14) ^ 2 * ip (R (dv k e)) (R (dv k e)) := by
    intro k
    --> k : Fin 3
    have J := ((HI.ip (R (vl e)) (P k (R (vl e)))).add ((HI.ip (R (dv k e)) (R (dv k e))).mul (((b k - a k) / 3.14) ^ 2))).sub (HI.ip (R (vl e)) (R (vl e)))
    --> J : HI (fun x => (R (vl e)) x * ((P k) (R (vl e))) x + ((b k - a k) / 3.14) ^ 2 * ((R ((dv k) e)) x * (R ((dv k) e)) x) - (R (vl e)) x * (R (vl e)) x) ((ip (R (vl e))) ((P k) (R (vl e))) + ((b k - a k) / 3.14) ^ 2 * (ip (R ((dv k) e))) (R ((dv k) e)) - (ip (R (vl e))) (R (vl e)))
    refine sub_nonneg.1 (le_of_le_of_eq (lift1 k J.1 fun x => ?_) J.2)
    --> x : Fin 3 → ℝ
    --> ⊢ 0 ≤ ∫ (y : ℝ), (R (vl e)) (update x k y) * ((P k) (R (vl e))) (update x k y) + ((b k - a k) / 3.14) ^ 2 * ((R ((dv k) e)) (update x k y) * (R ((dv k) e)) (update x k y)) - (R (vl e)) (update x k y) * (R (vl e)) (update x k y)
    obtain ⟨r, hr⟩ : ∃ r, ∀ y, ∏ l, I1 (a l) (b l) (update x k y l) = I1 (a k) (b k) y * r := ⟨∏ l ∈ univ.erase k, I1 (a l) (b l) (x l), fun y => by
      --> y : ℝ
      --> ⊢ ∏ l, (I1 (a l) (b l)) (update x k y l) = (I1 (a k) (b k)) y * ∏ l ∈ univ.erase k, (I1 (a l) (b l)) (x l)
      rw [← mul_prod_erase _ _ (mem_univ k), update_self]
      --> ⊢ (I1 (a k) (b k)) y * ∏ x_1 ∈ univ.erase k, (I1 (a x_1) (b x_1)) (update x k y x_1) = …
      congr 1; /-> ⊢ ∏ x_1 ∈ univ.erase k, (I1 (a x_1) (b x_1)) (update x k y x_1) = ∏ l ∈ univ.erase k, (I1 (a l) (b l)) (x l) -/ exact prod_congr rfl fun l h => by rw [update_of_ne (ne_of_mem_erase h)]⟩
    have d0 : ∀ y, HasDerivAt (fun y => (WithLp.toLp 2 (update x k y) : Space)) (ek k) y := fun y =>
      (EuclideanSpace.equiv (Fin 3) ℝ).symm.hasFDerivAt.comp_hasDerivAt y (hasDerivAt_update x k y)
    have c0 := continuous_iff_continuousAt.2 fun y => (d0 y).continuousAt
    --> c0 : Continuous fun y => WithLp.toLp 2 (update x k y)
    have c := e.cd.continuous.comp c0
    --> c : Continuous ((fun x => (vl e) x) ∘ fun y => WithLp.toLp 2 (update x k y))
    have c' := (e.dc k).comp c0
    --> c' : Continuous ((fun x => ((dv k) e) x) ∘ fun y => WithLp.toLp 2 (update x k y))
    have w := wirt (h k) (fun y => ((e.diff _).hasFDerivAt.comp_hasDerivAt y (d0 y)).congr_deriv (dv_eq _ _ _).symm) c'
    obtain ⟨m, hm⟩ : ∃ m, ∫ y in a k..b k, ((fun x => vl e x) ∘ fun y => WithLp.toLp 2 (update x k y)) y = m := ⟨_, rfl⟩
    have i : ∫ y, I1 (a k) (b k) y * (I1 (a k) (b k) y * r * vl e (WithLp.toLp 2 (update x k y))) = r * m :=
      (((I1_hi (h k).le c).mul r).congr (fun y => by simp only [← mul_assoc, I1_sq, comp]; ring) (by rw [hm])).2
    refine (mul_nonneg (sq_nonneg r) (sub_nonneg.2 w)).trans_eq ((((((I1_hi (h k).le c).mul _).add ((I1_hi (h k).le (c'.mul c')).mul _)).sub
      (I1_hi (h k).le (c.mul c))).mul (r ^ 2)).congr (fun y => ?_) rfl).2.symm
    --> y : ℝ  ⊢ (long)
    rw [hm]
    simp only [hP, V.smul_apply, E_apply, update_idem, update_self, Ra, hr, i, Pi.mul_apply, comp]
    rw [I1_apply]; split_ifs <;> ring
  obtain ⟨m, hm⟩ : ∃ m : ℝ, P 0 (P 1 (P 2 (R (vl e)))) = m • (Box a b).pl := by
    have u : ∀ (x : Fin 3 → ℝ) y z w, update (update (update x 0 y) 1 z) 2 w = ![y, z, w] := by intros; ext k; /-> y✝ z✝ w✝ : ℝ;  k : Fin 3  ⊢ update (update (update x✝ 0 y✝) 1 z✝) 2 w✝ k = ![y✝, z✝, w✝] k -/ fin_cases k <;> simp
    refine ⟨(b 0 - a 0)⁻¹ * (b 1 - a 1)⁻¹ * (b 2 - a 2)⁻¹ * ∫ y, I1 (a 0) (b 0) y * ∫ z, I1 (a 1) (b 1) z * ∫ w, I1 (a 2) (b 2) w * R (vl e) ![y, z, w], ?_⟩
    --> ⊢ (P 0) ((P 1) ((P 2) (R (vl e)))) = ((b 0 - a 0)⁻¹ * (b 1 - a 1)⁻¹ * (b 2 - a 2)⁻¹ * ∫ (y : ℝ), (I1 (a 0) (b 0)) y * ∫ (z : ℝ), (I1 (a 1) (b 1)) z * ∫ (w : ℝ), (I1 (a 2) (b 2)) w * (R (vl e)) ![y, z, w]) • (Box a b).pl
    ext x
    --> x : Fin 3 → ℝ  ⊢ ((P 0) ((P 1) ((P 2) (R (vl e))))) x = (… • (Box a b).pl) x
    simp only [hP, V.smul_apply, E_apply, u, V.pl_apply, Box_apply, Fin.prod_univ_three, ← integral_const_mul, ← integral_mul_const]
    congr; ext y; congr; ext z; congr; ext w
    --> y z w : ℝ  ⊢ (long)
    simp; /-> ⊢ (b 0 - a 0)⁻¹ * ((I1 (a 0) (b 0)) (x 0) * ((I1 (a 0) (b 0)) y * ((b 1 - a 1)⁻¹ * ((I1 (a 1) (b 1)) (x 1) * ((I1 (a 1) (b 1)) z * ((b 2 - a 2)⁻¹ * ((I1 (a 2) (b 2)) (x 2) * ((I1 (a 2) (b 2)) w * (R (vl e)) ![y, z, w])))))))) = … * ((I1 (a 0) (b 0)) y * ((I1 (a 1) (b 1)) z * ((I1 (a 2) (b 2)) w * (R (vl e)) ![y, z, w]))) * ((I1 (a 0) (b 0)) (x 0) * (I1 (a 1) (b 1)) (x 1) * (I1 (a 2) (b 2)) (x 2)) -/ ring
  have vp : 0 < ∏ k, (b k - a k) := prod_pos fun k _ => p k
  have b1 : ip (Box a b).pl (Box a b).pl = ∏ k, (b k - a k) := by
    rw [ip_pl, ip_def]; simp only [Box_sq]; simp only [Box_apply]
    --> ⊢ ∫ (x : Space), ∏ x_1, (I1 (a x_1) (b x_1)) (x.ofLp x_1) = ∏ k, (b k - a k)
    rw [int_sep fun k t => I1 (a k) (b k) t]; /-> ⊢ ∏ k, ∫ (t : ℝ), (I1 (a k) (b k)) t = ∏ k, (b k - a k) -/ simp only [I1_int (h _).le]
  have b2 : ip (Box a b).pl (R (vl e)) = ip (Box a b) (vl e) := by
    rw [ip_pl]; /-> ⊢ (ip (Box a b)) ((mu fun x => (Box a b) x) (vl e)) = (ip (Box a b)) (vl e) -/ simp only [ip_def, mu_apply (Box a b).bd, ← mul_assoc, Box_sq]
  simp only [RR]
  --> ⊢ (ip (R (vl e))) (R (vl e)) ≤ … + ∑ x, ((b x - a x) / 3.14) ^ 2 * (ip (R ((dv x) e))) (R ((dv x) e))
  generalize R (vl e) = F at *
  --> F : V (Fin 3 → ℝ)
  --> one : ∀ (k : Fin 3), (ip F) F ≤ (ip F) ((P k) F) + ((b k - a k) / 3.14) ^ 2 * (ip (R ((dv k) e))) (R ((dv k) e))
  --> hm : (P 0) ((P 1) ((P 2) F)) = m • (Box a b).pl;  b2 : (ip (Box a b).pl) F = (ip (Box a b)) (vl e)
  --> ⊢ (ip F) F ≤ (ip (Box a b)) (vl e) ^ 2 / ∏ k, (b k - a k) + ∑ x, ((b x - a x) / 3.14) ^ 2 * (ip (R ((dv x) e))) (R ((dv x) e))
  have n1 := ip_nn (F - P 0 F - P 1 F + P 0 (P 1 F))
  --> n1 : 0 ≤ (ip (F - (P 0) F - (P 1) F + (P 0) ((P 1) F))) (F - (P 0) F - (P 1) F + (P 0) ((P 1) F))
  have n2 := ip_nn (F - P 0 (P 1 F) - P 2 F + P 0 (P 1 (P 2 F)))
  --> n2 : 0 ≤ (ip (F - (P 0) ((P 1) F) - (P 2) F + (P 0) ((P 1) ((P 2) F)))) (F - (P 0) ((P 1) F) - (P 2) F + (P 0) ((P 1) ((P 2) F)))
  have n3 : 2 * ip (P 0 (P 1 (P 2 F))) F - ip (P 0 (P 1 (P 2 F))) (P 0 (P 1 (P 2 F))) ≤ ip (Box a b) (vl e) ^ 2 / ∏ k, (b k - a k) := by
    simp only [hm, map_smul, LinearMap.smul_apply, b1, b2, smul_eq_mul]
    --> ⊢ 2 * (m * (ip (Box a b)) (vl e)) - m * (m * ∏ k, (b k - a k)) ≤ (ip (Box a b)) (vl e) ^ 2 / ∏ k, (b k - a k)
    rw [le_div_iff₀ vp]; /-> ⊢ (2 * (m * (ip (Box a b)) (vl e)) - m * (m * ∏ k, (b k - a k))) * ∏ k, (b k - a k) ≤ (ip (Box a b)) (vl e) ^ 2 -/ linarith [sq_nonneg (ip (Box a b) (vl e) - m * ∏ k, (b k - a k))]
  simp only [map_add, map_sub, LinearMap.add_apply, LinearMap.sub_apply, adj, idem, com 1 0 (by decide), com 2 0 (by decide), com 2 1 (by decide)] at n1 n2 n3
  --> n1 : 0 ≤ (ip F) F - (ip F) ((P 0) F) - (ip F) ((P 1) F) + (ip F) ((P 0) ((P 1) F)) - ((ip F) ((P 0) F) - (ip F) ((P 0) F) - (ip F) ((P 0) ((P 1) F)) + (ip F) ((P 0) ((P 1) F))) - ((ip F) ((P 1) F) - (ip F) ((P 0) ((P 1) F)) - (ip F) ((P 1) F) + (ip F) ((P 0) ((P 1) F))) + ((ip F) ((P 0) ((P 1) F)) - (ip F) ((P 0) ((P 1) F)) - (ip F) ((P 0) ((P 1) F)) + (ip F) ((P 0) ((P 1) F)))
  --> n3 : 2 * (ip F) ((P 0) ((P 1) ((P 2) F))) - (ip F) ((P 0) ((P 1) ((P 2) F))) ≤ …
  rw [Fin.sum_univ_three]
  --> ⊢ (ip F) F ≤ … + (((b 0 - a 0) / 3.14) ^ 2 * (ip (R ((dv 0) e))) (R ((dv 0) e)) + ((b 1 - a 1) / 3.14) ^ 2 * (ip (R ((dv 1) e))) (R ((dv 1) e)) + ((b 2 - a 2) / 3.14) ^ 2 * (ip (R ((dv 2) e))) (R ((dv 2) e)))
  linarith [one 0, one 1, one 2]

lemma cells (n : ℕ) (a b : ℕ → Fin 3 → ℝ) (u : ℕ → ℝ) {θ κ : ℝ} (θ0 : 0 ≤ θ) {Ω : Space → ℝ}
    (h : ∀ c < n, 0 ≤ u c ∧ ∀ k, a c k < b c k ∧ u c * ((b c k - a c k) / 3.14) ^ 2 ≤ θ)
    (dis : ∀ x, ∑ c ∈ range n, Box (a c) (b c) x ≤ 1) (cov : ∀ x, Ω x ≤ κ + ∑ c ∈ range n, u c * Box (a c) (b c) x) (e : H1)
    {v : ℝ} (hv : HI (fun x => Ω x * (vl e x * vl e x)) v) :
    v ≤ H0 θ κ e e + ∑ c ∈ range n, u c / (∏ k, (b c k - a c k)) * ip (Box (a c) (b c)) (vl e) ^ 2 := by
  have I := fun c (f : V Space) => HI.of ((Box (a c) (b c)).bd.int (f.int2 f))
  --> I : ∀ (c : ℕ) (f : V Space), HI (fun x => (Box (a c) (b c)) x * (f x * f x)) (∫ (x : Space), (Box (a c) (b c)) x * (f x * f x))
  have h1 := hv.le (((HI.ip (vl e) (vl e)).mul κ).add (HI.sum (range n) fun c _ => (I c (vl e)).mul (u c))) fun x => by
    --> x : Space
    --> ⊢ Ω x * ((vl e) x * (vl e) x) ≤ κ * ((vl e) x * (vl e) x) + ∑ a_1 ∈ range n, u a_1 * ((Box (a a_1) (b a_1)) x * ((vl e) x * (vl e) x))
    simp only [← mul_assoc (u _), ← sum_mul, ← add_mul]; /-> ⊢ Ω x * ((vl e) x * (vl e) x) ≤ (κ + ∑ i ∈ range n, u i * (Box (a i) (b i)) x) * ((vl e) x * (vl e) x) -/ exact mul_le_mul_of_nonneg_right (cov x) (mul_self_nonneg _)
  --> h1 : v ≤ κ * (ip (vl e)) (vl e) + ∑ a_1 ∈ range n, u a_1 * ∫ (x : Space), (Box (a a_1) (b a_1)) x * ((vl e) x * (vl e) x)
  have h2 := mul_le_mul_of_nonneg_left (sum_le_sum (s := univ) fun k _ => (HI.sum (range n) fun c _ => I c (dv k e)).le (HI.ip (dv k e) (dv k e)) fun x => by
    --> k : Fin 3;  x✝ : k ∈ univ;  x : Space
    --> ⊢ ∑ a_1 ∈ range n, (Box (a a_1) (b a_1)) x * (((dv k) e) x * ((dv k) e) x) ≤ ((dv k) e) x * ((dv k) e) x
    rw [← sum_mul]; exact mul_le_of_le_one_left (mul_self_nonneg _) (dis x)) θ0
  --> h2 : θ * ∑ i, ∑ a_1 ∈ range n, ∫ (x : Space), (Box (a a_1) (b a_1)) x * (((dv i) e) x * ((dv i) e) x) ≤ θ * ∑ i, (ip ((dv i) e)) ((dv i) e)
  rw [sum_comm, mul_sum, ← kin_def] at h2
  --> h2 : ∑ i ∈ range n, θ * ∑ x, ∫ (x_1 : Space), (Box (a i) (b i)) x_1 * (((dv x) e) x_1 * ((dv x) e) x_1) ≤ θ * (kin e) e
  have h3 : ∀ c ∈ range n, u c * ∫ x, Box (a c) (b c) x * (vl e x * vl e x) ≤ u c / (∏ k, (b c k - a c k)) * ip (Box (a c) (b c)) (vl e) ^ 2 +
      θ * ∑ k, ∫ x, Box (a c) (b c) x * (dv k e x * dv k e x) := by
    intro c hc
    --> c : ℕ;  hc : c ∈ range n
    obtain ⟨u0, hk⟩ := h c (mem_range.1 hc)
    --> u0 : 0 ≤ u c;  hk : ∀ (k : Fin 3), a c k < b c k ∧ u c * ((b c k - a c k) / 3.14) ^ 2 ≤ θ
    refine (mul_le_mul_of_nonneg_left (poincare (fun k => (hk k).1) e) u0).trans ?_
    --> ⊢ u c * ((ip (Box (a c) (b c))) (vl e) ^ 2 / ∏ k, (b c k - a c k) + ∑ k, ((b c k - a c k) / 3.14) ^ 2 * …) ≤ (u c / ∏ k, (b c k - a c k)) * (ip (Box (a c) (b c))) (vl e) ^ 2 + θ * ∑ k, ∫ (x : Space), (Box (a c) (b c)) x * (((dv k) e) x * ((dv k) e) x)
    rw [mul_add, mul_sum, mul_sum]
    --> ⊢ u c * ((ip (Box (a c) (b c))) (vl e) ^ 2 / ∏ k, (b c k - a c k)) + ∑ i, u c * (((b c i - a c i) / 3.14) ^ 2 * ∫ (x : Space), (Box (a c) (b c)) x * (((dv i) e) x * ((dv i) e) x)) ≤ … + ∑ i, θ * ∫ (x : Space), (Box (a c) (b c)) x * (((dv i) e) x * ((dv i) e) x)
    refine add_le_add (le_of_eq (by ring)) (sum_le_sum fun k _ => ?_)
    --> k : Fin 3;  x✝ : k ∈ univ
    --> ⊢ u c * (((b c k - a c k) / 3.14) ^ 2 * ∫ (x : Space), (Box (a c) (b c)) x * (((dv k) e) x * ((dv k) e) x)) ≤ θ * ∫ (x : Space), (Box (a c) (b c)) x * (((dv k) e) x * ((dv k) e) x)
    rw [← mul_assoc]
    --> ⊢ u c * ((b c k - a c k) / 3.14) ^ 2 * … ≤ …
    exact mul_le_mul_of_nonneg_right (hk k).2 (integral_nonneg fun x => mul_nonneg (Box_nn _ _ _) (mul_self_nonneg _))
  have := sum_le_sum h3
  --> this : ∑ i ∈ range n, u i * ∫ (x : Space), (Box (a i) (b i)) x * ((vl e) x * (vl e) x) ≤ ∑ i ∈ range n, ((u i / ∏ k, (b i k - a i k)) * (ip (Box (a i) (b i))) (vl e) ^ 2 + θ * ∑ k, ∫ (x : Space), (Box (a i) (b i)) x * (((dv k) e) x * ((dv k) e) x))
  rw [sum_add_distrib] at this
  --> this : … ≤ ∑ x ∈ range n, (u x / ∏ k, (b x k - a x k)) * (ip (Box (a x) (b x))) (vl e) ^ 2 + ∑ x ∈ range n, θ * ∑ k, ∫ (x_1 : Space), (Box (a x) (b x)) x_1 * (((dv k) e) x_1 * ((dv k) e) x_1)
  rw [H0_def]; /-> ⊢ v ≤ θ * (kin e) e + κ * (ip (vl e)) (vl e) + … -/ linarith

def J1 (β u : ℝ) : ℝ := √π / (2 * √β) * erf' (√β * u)
def J2 (β u : ℝ) : ℝ := u * J1 β u + exp (-β * u ^ 2) / (2 * β)
lemma J1_d {β : ℝ} (h : 0 < β) (u : ℝ) : HasDerivAt (J1 β) (exp (-β * u ^ 2)) u := by
  have := (Continuous.integral_hasStrictDerivAt (f := fun t => exp (-t ^ 2)) (by fun_prop) 0 (√β * u)).hasDerivAt
  refine (((this.comp u ((hasDerivAt_id' u).const_mul √β)).const_mul (2 / √π)).const_mul (√π / (2 * √β))).congr_deriv ?_
  rw [mul_pow, sq_sqrt h.le, neg_mul]; field_simp
lemma J2_d {β : ℝ} (h : 0 < β) (u : ℝ) : HasDerivAt (J2 β) (J1 β u) u := by
  refine (((hasDerivAt_id' u).mul (J1_d h u)).add (((hasDerivAt_pow 2 u).const_mul (-β)).exp.div_const (2 * β))).congr_deriv ?_
  field_simp; ring
lemma J1_c {β : ℝ} (h : 0 < β) : Continuous (J1 β) := continuous_iff_continuousAt.2 fun x => (J1_d h x).continuousAt

lemma box_ga {a b : Fin 3 → ℝ} (h : ∀ k, a k < b k) {β : ℝ} (hb : 0 < β) (A : Space) :
    ∫ x, Box a b x * ga β A x = ∏ k, (J1 β (b k - A k) - J1 β (a k - A k)) := by
  have : ∀ x, Box a b x * ga β A x = ∏ k, (I1 (a k) (b k) (x k) * exp (-β * (x k - A k) ^ 2)) := fun x => by
    --> x : Space
    --> ⊢ (Box a b) x * ga β A x = ∏ k, (I1 (a k) (b k)) (x.ofLp k) * rexp (-β * (x.ofLp k - A.ofLp k) ^ 2)
    rw [prod_mul_distrib, ← exp_sum, ← mul_sum, Fin.sum_univ_three]; /-> ⊢ (Box a b) x * ga β A x = (∏ x_1, (I1 (a x_1) (b x_1)) (x.ofLp x_1)) * rexp (-β * ((x.ofLp 0 - A.ofLp 0) ^ 2 + (x.ofLp 1 - A.ofLp 1) ^ 2 + (x.ofLp 2 - A.ofLp 2) ^ 2)) -/ rfl
  simp only [this]
  --> ⊢ ∫ (x : Space), ∏ x_1, (I1 (a x_1) (b x_1)) (x.ofLp x_1) * rexp (-β * (x.ofLp x_1 - A.ofLp x_1) ^ 2) = ∏ x, (J1 β (b x - A.ofLp x) - J1 β (a x - A.ofLp x))
  rw [int_sep fun k t => I1 (a k) (b k) t * exp (-β * (t - A k) ^ 2)]
  --> ⊢ ∏ k, ∫ (t : ℝ), (I1 (a k) (b k)) t * rexp (-β * (t - A.ofLp k) ^ 2) = …
  refine prod_congr rfl fun k _ => (I1_hi (h k).le (by fun_prop)).2.trans ?_
  --> k : Fin 3;  x✝ : k ∈ univ
  --> ⊢ ∫ (x : ℝ) in a k..b k, rexp (-β * (x - A.ofLp k) ^ 2) = J1 β (b k - A.ofLp k) - J1 β (a k - A.ofLp k)
  exact intervalIntegral.integral_eq_sub_of_hasDerivAt (f := fun t => J1 β (t - A k)) (fun t _ => (J1_d hb _).comp_sub_const t _)
    (Continuous.intervalIntegrable (by fun_prop) _ _)

lemma box_box {a b a' b' : Fin 3 → ℝ} (h : ∀ k, a k < b k) (h' : ∀ k, a' k < b' k) {β : ℝ} (hb : 0 < β) :
    BB β (Box a b) (Box a' b') = ∏ k, (J2 β (a' k - b k) - J2 β (b' k - b k) - (J2 β (a' k - a k) - J2 β (b' k - a k))) := by
  refine (integral_prod _ (BB_hi hb.le _ _).1).trans ?_
  --> ⊢ ∫ (x : Space) (y : Space), (Box a b) (x, y).1 * (Box a' b') (x, y).2 * ga β (x, y).1 (x, y).2 = …
  simp only [mul_assoc, integral_const_mul, box_ga h' hb]
  --> ⊢ ∫ (x : Space), (Box a b) x * ∏ x_1, (J1 β (b' x_1 - x.ofLp x_1) - J1 β (a' x_1 - x.ofLp x_1)) = …
  simp only [Box_apply, ← prod_mul_distrib]
  --> ⊢ ∫ (x : Space), ∏ x_1, (I1 (a x_1) (b x_1)) (x.ofLp x_1) * … = …
  rw [int_sep fun k t => I1 (a k) (b k) t * (J1 β (b' k - t) - J1 β (a' k - t))]
  --> ⊢ ∏ k, ∫ (t : ℝ), (I1 (a k) (b k)) t * (J1 β (b' k - t) - J1 β (a' k - t)) = …
  have := J1_c hb
  --> this : Continuous (J1 β)
  refine prod_congr rfl fun k _ => (I1_hi (h k).le (by fun_prop)).2.trans ?_
  --> k : Fin 3;  x✝ : k ∈ univ  ⊢ ∫ (x : ℝ) in a k..b k, J1 β (b' k - x) - J1 β (a' k - x) = … - …
  exact intervalIntegral.integral_eq_sub_of_hasDerivAt (f := fun t => J2 β (a' k - t) - J2 β (b' k - t))
    (fun t _ => (((J2_d hb _).comp_const_sub _ t).sub ((J2_d hb _).comp_const_sub _ t)).congr_deriv (by ring))
    (Continuous.intervalIntegrable (by fun_prop) _ _)

lemma Box_split {a b a' b' : Fin 3 → ℝ} (j : Fin 3) (h : ∀ k, k ≠ j → a' k = a k ∧ b' k = b k) (e : a' j = b' j) (l : a j ≤ a' j) (r : a' j ≤ b j) (x : Space) :
    Box a b x = Box a b' x + Box a' b x := by
  simp only [Box_apply, ← mul_prod_erase univ _ (mem_univ j)]
  --> ⊢ (I1 (a j) (b j)) (x.ofLp j) * ∏ x_1 ∈ univ.erase j, (I1 (a x_1) (b x_1)) (x.ofLp x_1) = (I1 (a j) (b' j)) (x.ofLp j) * ∏ x_1 ∈ univ.erase j, (I1 (a x_1) (b' x_1)) (x.ofLp x_1) + (I1 (a' j) (b j)) (x.ofLp j) * ∏ x_1 ∈ univ.erase j, (I1 (a' x_1) (b x_1)) (x.ofLp x_1)
  rw [prod_congr rfl (f := fun k => I1 (a k) (b' k) (x k)) fun k m => by rw [(h k (ne_of_mem_erase m)).2],
    prod_congr rfl (f := fun k => I1 (a' k) (b k) (x k)) fun k m => by rw [(h k (ne_of_mem_erase m)).1], ← add_mul, ← e]
  --> ⊢ … = ((I1 (a j) (a' j)) (x.ofLp j) + (I1 (a' j) (b j)) (x.ofLp j)) * ∏ k ∈ univ.erase j, (I1 (a k) (b k)) (x.ofLp k)
  congr 1; simp only [I1_apply]; /-> ⊢ (if a j ≤ x.ofLp j ∧ x.ofLp j < b j then 1 else 0) = (if a j ≤ x.ofLp j ∧ x.ofLp j < a' j then 1 else 0) + if a' j ≤ x.ofLp j ∧ x.ofLp j < b j then 1 else 0 -/ grind

lemma tree_sum (n : ℕ) (f : ℕ → ℝ) (ch iv : ℕ → ℕ) (h : ∀ j < 2 * n, ch j < 2 * n ∧ iv (ch j) = j)
    (s : ∀ t < n, f (n + 1 + t) = f (ch t) + f (ch (n + t))) : ∑ c ∈ range (n + 1), f c = f (2 * n) := by
  have inj : Set.InjOn ch (range (2 * n)) := fun i hi j hj e => by rw [← (h i (by simpa using hi)).2, e, (h j (by simpa using hj)).2]
  have im : (range (2 * n)).image ch = range (2 * n) :=
    eq_of_subset_of_card_le (image_subset_iff.2 fun j hj => mem_range.2 (h j (mem_range.1 hj)).1) (card_image_of_injOn inj).ge
  have a := sum_image (f := f) inj
  --> a : ∑ x ∈ image ch (range (2 * n)), f x = ∑ x ∈ range (2 * n), f (ch x)
  have b := sum_range_add f (n + 1) n
  --> b : ∑ x ∈ range (n + 1 + n), f x = ∑ x ∈ range (n + 1), f x + ∑ x ∈ range n, f (n + 1 + x)
  rw [im] at a
  --> a : ∑ x ∈ range (2 * n), f x = ∑ x ∈ range (2 * n), f (ch x)
  rw [show n + 1 + n = 2 * n + 1 by ring, sum_range_succ, a, sum_congr rfl fun t ht => s t (mem_range.1 ht), sum_add_distrib] at b
  --> b : ∑ x ∈ range (2 * n), f (ch x) + f (2 * n) = ∑ x ∈ range (n + 1), f x + (∑ x ∈ range n, f (ch x) + ∑ x ∈ range n, f (ch (n + x)))
  have c := sum_range_add (fun j => f (ch j)) n n
  --> c : ∑ x ∈ range (n + n), f (ch x) = ∑ x ∈ range n, f (ch x) + ∑ x ∈ range n, f (ch (n + x))
  rw [← two_mul] at c
  --> c : ∑ x ∈ range (2 * n), f (ch x) = ∑ x ∈ range n, f (ch x) + ∑ x ∈ range n, f (ch (n + x))
  linarith

/-! Inequalities in one variable. -/
def lo (c β m s : ℝ) : ℝ := if c < 0 then c * exp (-β * s) else c * exp (-β * m) * (1 - β * (s - m))
/-- On the interval from `a` to `b`, `f` is above the chord from `u` to `v`. -/
def Und (a b : ℝ) (f : ℝ → ℝ) (u v : ℝ) : Prop := ∀ p q, 0 ≤ p → 0 ≤ q → p + q = 1 → p * u + q * v ≤ f (p * a + q * b)
variable {a b u v u' v' : ℝ} {f g : ℝ → ℝ}
lemma Und.add (h : Und a b f u v) (h' : Und a b g u' v') : Und a b (fun s => f s + g s) (u + u') (v + v') :=
  fun p q x y z => by linarith [h p q x y z, h' p q x y z]
lemma Und.sum {α} (s : Finset α) {f : α → ℝ → ℝ} {u v : α → ℝ} (h : ∀ i, Und a b (f i) (u i) (v i)) :
    Und a b (fun x => ∑ i ∈ s, f i x) (∑ i ∈ s, u i) (∑ i ∈ s, v i) := fun p q x y z => by
  --> ⊢ p * ∑ i ∈ s, u i + q * ∑ i ∈ s, v i ≤ (fun x => ∑ i ∈ s, f i x) (p * a + q * b)
  rw [mul_sum, mul_sum, ← sum_add_distrib]; /-> ⊢ ∑ x ∈ s, (p * u x + q * v x) ≤ (fun x => ∑ i ∈ s, f i x) (p * a + q * b) -/ exact sum_le_sum fun i _ => h i p q x y z
lemma Und.lo (c β m : ℝ) : Und a b (fun s => c * exp (-β * s)) (lo c β m a) (lo c β m b) := fun p q x y z => by
  --> ⊢ p * Z.lo c β m a + q * Z.lo c β m b ≤ (fun s => c * rexp (-β * s)) (p * a + q * b)
  unfold Z.lo; split_ifs with h
  --> h : c < 0
  --> ⊢ p * (c * rexp (-β * a)) + q * (c * rexp (-β * b)) ≤ (fun s => c * rexp (-β * s)) (p * a + q * b)
  · have := convexOn_exp.2 (Set.mem_univ (-β * a)) (Set.mem_univ (-β * b)) x y z
    --> this : rexp (p • (-β * a) + q • (-β * b)) ≤ p • rexp (-β * a) + q • rexp (-β * b)
    simp only [smul_eq_mul, show p * (-β * a) + q * (-β * b) = -β * (p * a + q * b) by ring] at this ⊢
    --> this : rexp (-β * (p * a + q * b)) ≤ p * rexp (-β * a) + q * rexp (-β * b)
    --> ⊢ p * (c * rexp (-β * a)) + q * (c * rexp (-β * b)) ≤ c * rexp (-β * (p * a + q * b))
    nlinarith
  --> h : ¬c < 0
  --> ⊢ p * (c * rexp (-β * m) * (1 - β * (a - m))) + q * (c * rexp (-β * m) * (1 - β * (b - m))) ≤ …
  · have := mul_le_mul_of_nonneg_left (add_one_le_exp (-β * (p * a + q * b) - -β * m)) (exp_pos (-β * m)).le
    --> this : rexp (-β * m) * (-β * (p * a + q * b) - -β * m + 1) ≤ rexp (-β * m) * rexp (-β * (p * a + q * b) - -β * m)
    rw [← exp_add, add_sub_cancel] at this
    --> this : rexp (-β * m) * (-β * (p * a + q * b) - -β * m + 1) ≤ rexp (-β * (p * a + q * b))
    obtain rfl : q = 1 - p := by linarith
    --> ⊢ … + (1 - p) * … ≤ (fun s => c * rexp (-β * s)) (p * a + (1 - p) * b)
    linarith [mul_le_mul_of_nonneg_left this (not_lt.1 h)]
lemma Und.conc (h : ∀ p q, 0 ≤ p → 0 ≤ q → p + q = 1 → f (p * a + q * b) ≤ p * f a + q * f b) : Und a b (fun s => - f s) (- f a) (- f b) :=
  fun p q x y z => by linarith [h p q x y z]
lemma Und.ge (h : Und a b f u v) {c : ℝ} (hu : c ≤ u) (hv : c ≤ v) {s : ℝ} (l : a ≤ s) (r : s ≤ b) : c ≤ f s := by
  obtain ⟨p, q, x, y, z, rfl⟩ := Icc_subset_segment (𝕜 := ℝ) ⟨l, r⟩
  --> p q : ℝ;  x : 0 ≤ p;  y : 0 ≤ q;  z : p + q = 1;  l : a ≤ p • a + q • b;  r : p • a + q • b ≤ b
  --> ⊢ c ≤ f (p • a + q • b)
  refine le_trans ?_ (h p q x y z)
  --> ⊢ c ≤ p * u + q * v
  obtain rfl : q = 1 - p := by linarith
  --> ⊢ c ≤ p * u + (1 - p) * v
  nlinarith
lemma rs_tan {m s : ℝ} (hm : 0 < m) (hs : 0 < s) : (3 - s / m) / (2 * √m) ≤ 1 / √s := by
  obtain ⟨x, x0, rfl⟩ : ∃ x, 0 < x ∧ x ^ 2 = m := ⟨_, sqrt_pos.2 hm, sq_sqrt hm.le⟩
  obtain ⟨y, y0, rfl⟩ : ∃ x, 0 < x ∧ x ^ 2 = s := ⟨_, sqrt_pos.2 hs, sq_sqrt hs.le⟩
  rw [sqrt_sq x0.le, sqrt_sq y0.le]; field_simp
  linarith [show 0 ≤ (x - y) ^ 2 * (2 * x + y) by positivity]
lemma mix_pos {p q : ℝ} (x : 0 ≤ p) (y : 0 ≤ q) (z : p + q = 1) (ha : 0 < a) (hb : 0 < b) : 0 < p * a + q * b := convex_Ioi (𝕜 := ℝ) (0 : ℝ) ha hb x y z
lemma Und.rs {m : ℝ} (hm : 0 < m) (ha : 0 < a) (hb : 0 < b) : Und a b (fun s => 1 / √s) ((3 - a / m) / (2 * √m)) ((3 - b / m) / (2 * √m)) := fun p q x y z => by
  --> ⊢ p * ((3 - a / m) / (2 * √m)) + q * ((3 - b / m) / (2 * √m)) ≤ (fun s => 1 / √s) (p * a + q * b)
  refine le_of_eq_of_le ?_ (rs_tan hm (mix_pos x y z ha hb))
  --> ⊢ p * ((3 - a / m) / (2 * √m)) + q * ((3 - b / m) / (2 * √m)) = (3 - (p * a + q * b) / m) / (2 * √m)
  obtain rfl : q = 1 - p := by linarith
  --> ⊢ p * ((3 - a / m) / (2 * √m)) + (1 - p) * ((3 - b / m) / (2 * √m)) = (3 - (p * a + (1 - p) * b) / m) / (2 * √m)
  ring
lemma Und.nrs {η c : ℝ} (hc : 0 ≤ c) (ha : 0 < a + η) (hb : 0 < b + η) : Und a b (fun s => -(c / √(s + η))) (-(c / √(a + η))) (-(c / √(b + η))) := by
  refine Und.conc (f := fun s => c / √(s + η)) fun p q x y z => ?_
  --> p q : ℝ;  x : 0 ≤ p;  y : 0 ≤ q;  z : p + q = 1
  --> ⊢ c / √(p * a + q * b + η) ≤ p * (c / √(a + η)) + q * (c / √(b + η))
  have m := mix_pos x y z ha hb
  --> m : 0 < p * (a + η) + q * (b + η)
  rw [show p * a + q * b + η = p * (a + η) + q * (b + η) by linear_combination -η * z]
  --> ⊢ c / √(p * (a + η) + q * (b + η)) ≤ p * (c / √(a + η)) + q * (c / √(b + η))
  have := mul_le_mul_of_nonneg_left (add_le_add (mul_le_mul_of_nonneg_left (rs_tan m ha) x) (mul_le_mul_of_nonneg_left (rs_tan m hb) y)) hc
  --> this : c * (p * ((3 - (a + η) / (p * (a + η) + q * (b + η))) / (2 * √(p * (a + η) + q * (b + η)))) + q * ((3 - (b + η) / (p * (a + η) + q * (b + η))) / (2 * √(p * (a + η) + q * (b + η))))) ≤ c * (p * (1 / √(a + η)) + q * (1 / √(b + η)))
  refine le_of_eq_of_le ?_ (this.trans_eq (by ring))
  --> ⊢ c / √(p * (a + η) + q * (b + η)) = c * (p * ((3 - (a + η) / (p * (a + η) + q * (b + η))) / (2 * √(p * (a + η) + q * (b + η)))) + q * ((3 - (b + η) / (p * (a + η) + q * (b + η))) / (2 * √(p * (a + η) + q * (b + η)))))
  have := sqrt_pos.2 m
  --> this : 0 < √(p * (a + η) + q * (b + η))
  field_simp
  --> ⊢ c * (p * (a + η) + q * (b + η)) * 2 = c * (p * ((p * (a + η) + q * (b + η)) * 3 - (a + η)) + q * ((p * (a + η) + q * (b + η)) * 3 - (b + η)))
  obtain rfl : q = 1 - p := by linarith
  --> ⊢ c * (p * (a + η) + (1 - p) * (b + η)) * 2 = c * (p * ((p * (a + η) + (1 - p) * (b + η)) * 3 - (a + η)) + (1 - p) * ((p * (a + η) + (1 - p) * (b + η)) * 3 - (b + η)))
  ring
lemma Und.ninv {κ c : ℝ} (ha : 0 < c * a + κ) (hb : 0 < c * b + κ) : Und a b (fun s => -(1 / (c * s + κ))) (-(1 / (c * a + κ))) (-(1 / (c * b + κ))) := by
  refine Und.conc (f := fun s => 1 / (c * s + κ)) fun p q x y z => ?_
  --> p q : ℝ;  x : 0 ≤ p;  y : 0 ≤ q;  z : p + q = 1
  --> ⊢ 1 / (c * (p * a + q * b) + κ) ≤ p * (1 / (c * a + κ)) + q * (1 / (c * b + κ))
  rw [show c * (p * a + q * b) + κ = p * (c * a + κ) + q * (c * b + κ) by linear_combination -κ * z]
  --> ⊢ 1 / (p * (c * a + κ) + q * (c * b + κ)) ≤ p * (1 / (c * a + κ)) + q * (1 / (c * b + κ))
  simpa using (convexOn_zpow (𝕜 := ℝ) (-1)).2 ha hb x y z
lemma grid_ind {P : ℝ → Prop} (t : ℕ → ℝ) (n : ℕ) (h : ∀ i < n, ∀ s, t i ≤ s → s ≤ t (i + 1) → P s) (e : ∀ s, t n ≤ s → P s) : ∀ s, t 0 ≤ s → P s := by
  induction n with
  | zero => exact e
  | succ n ih => exact ih (fun i hi => h i (by omega)) fun s l => (le_total s (t (n + 1))).elim (h n (by omega) s l) (e s)
lemma tail_le {c β S s : ℝ} (hb : 0 ≤ β) (h : S ≤ s) : min c 0 * exp (-β * S) ≤ c * exp (-β * s) :=
  (mul_le_mul_of_nonpos_left (exp_le_exp.2 (by nlinarith)) (min_le_right _ _)).trans (mul_le_mul_of_nonneg_right (min_le_left _ _) (exp_pos _).le)
end
end Z
end

noncomputable section
open MeasureTheory Finset Real
namespace Z
section
open Function Equiv
variable {ι : Type} [Fintype ι] [DecidableEq ι]

lemma pr_hi (u : ι → V Space) : HI (fun x => V.pr u x) (∏ k, ∫ y, u k y) :=
  ⟨V.int _, integral_fintype_prod_volume_eq_prod fun k y => u k y⟩

lemma pr_one (u : ι → V Space) (i : ι) (w : Space → ℝ) : ∫ x, w (x i) * V.pr u x = (∫ y, w y * u i y) * ∏ k ∈ univ.erase i, ∫ y, u k y := by
  have := integral_fintype_prod_volume_eq_prod (fun k (y : Space) => (if k = i then w y else 1) * u k y)
  --> this : ∫ (x : ι → Space), ∏ i_1, (if i_1 = i then w (x i_1) else 1) * (u i_1) (x i_1) = ∏ i_1, ∫ (x : Space), (if i_1 = i then w x else 1) * (u i_1) x
  simp only [prod_mul_distrib, prod_ite_eq', mem_univ, if_true] at this
  --> this : ∫ (x : ι → Space), w (x i) * ∏ x_1, (u x_1) (x x_1) = …
  refine this.trans ?_
  --> ⊢ ∏ i_1, ∫ (x : Space), (if i_1 = i then w x else 1) * (u i_1) x = …
  rw [← mul_prod_erase _ _ (mem_univ i)]
  --> ⊢ (∫ (x : Space), (if i = i then w x else 1) * (u i) x) * ∏ x ∈ univ.erase i, ∫ (x_1 : Space), (if x = i then w x_1 else 1) * (u x) x_1 = …
  congr 1
  --> ⊢ ∫ (x : Space), (if i = i then w x else 1) * (u i) x = ∫ (y : Space), w y * (u i) y
  · simp
  --> ⊢ ∏ x ∈ univ.erase i, ∫ (x_1 : Space), (if x = i then w x_1 else 1) * (u x) x_1 = ∏ k ∈ univ.erase i, ∫ (y : Space), (u k) y
  · exact prod_congr rfl fun k h => by simp [ne_of_mem_erase h]

lemma pr_two (u : ι → V Space) {i j : ι} (e : i ≠ j) :
    HI (fun x => V.pr u x / ‖x i - x j‖) ((∫ z, (∫ y, u i y / ‖y - z‖) * u j z) * ∏ k ∈ (univ.erase j).erase i, ∫ y, u k y) := by
  have I := pr_sing u i (fun x => x j) (by fun_prop) (by simp [e.symm])
  --> I : Integrable (fun x => (V.pr u) x / ‖x i - x j‖) volume
  refine ⟨I, mul_right_cancel₀ (vol_pos one_pos).ne' ?_⟩
  --> ⊢ (∫ (x : ι → Space), (fun x => (V.pr u) x / ‖x i - x j‖) x) * vol 1 = … * vol 1
  have := pr_one (update u i (G 1 0)) j (fun z => ∫ y, u i y / ‖y - z‖)
  --> this : ∫ (x : ι → Space), (∫ (y : Space), (u i) y / ‖y - x j‖) * (V.pr (update u i (G 1 0))) x = (∫ (y : Space), (∫ (y_1 : Space), (u i) y_1 / ‖y_1 - y‖) * (update u i (G 1 0) j) y) * ∏ k ∈ univ.erase j, ∫ (y : Space), (update u i (G 1 0) k) y
  rw [← int_ga one_pos 0, ← (slot i I (ga_int one_pos 0)).2]
  --> ⊢ ∫ (x : ι → Space), (∫ (y : Space), (V.pr u) (update x i y) / ‖update x i y i - update x i y j‖) * ga 1 0 (x i) = … * ∫ (x : Space), ga 1 0 x
  refine Eq.trans ?_ (this.trans ?_)
  --> ⊢ … = ∫ (x : ι → Space), (∫ (y : Space), (u i) y / ‖y - x j‖) * (V.pr (update u i (G 1 0))) x
  · congr; ext x
    --> x : ι → Space
    --> ⊢ (∫ (y : Space), (V.pr u) (update x i y) / ‖update x i y i - update x i y j‖) * ga 1 0 (x i) = (∫ (y : Space), (u i) y / ‖y - x j‖) * (V.pr (update u i (G 1 0))) x
    have := pr_split u i (u i)
    --> this : ∀ (x : ι → Space), (V.pr (update u i (u i))) x = (u i) (x i) * ∏ k ∈ univ.erase i, (u k) (x k)
    rw [update_eq_self] at this
    --> this : ∀ (x : ι → Space), (V.pr u) x = (u i) (x i) * ∏ k ∈ univ.erase i, (u k) (x k)
    simp only [this, pr_split, pr_rest, update_self, update_of_ne e.symm, G_apply one_pos, mul_div_right_comm, integral_mul_const]; /-> ⊢ ((∫ (a : Space), (u i) a / ‖a - x j‖) * ∏ k ∈ univ.erase i, (u k) (x k)) * ga 1 0 (x i) = … * (ga 1 0 (x i) * ∏ k ∈ univ.erase i, (u k) (x k)) -/ ring
  --> ⊢ (∫ (y : Space), (∫ (y_1 : Space), (u i) y_1 / ‖y_1 - y‖) * (update u i (G 1 0) j) y) * ∏ k ∈ univ.erase j, ∫ (y : Space), (update u i (G 1 0) k) y = …
  · rw [← mul_prod_erase _ _ (mem_erase.2 ⟨e, mem_univ i⟩), prod_congr rfl fun k h => by rw [update_of_ne (ne_of_mem_erase h)]]
    --> ⊢ … * ((∫ (y : Space), (update u i (G 1 0) i) y) * …) = ((∫ (z : Space), (∫ (y : Space), (u i) y / ‖y - z‖) * (u j) z) * ∏ k ∈ (univ.erase j).erase i, ∫ (y : Space), (u k) y) * ∫ (x : Space), ga 1 0 x
    simp only [update_self, update_of_ne e.symm, G_apply one_pos]; /-> ⊢ (∫ (y : Space), … * (u j) y) * ((∫ (y : Space), ga 1 0 y) * …) = ((∫ (y : Space), (∫ (y_1 : Space), (u i) y_1 / ‖y_1 - y‖) * (u j) y) * …) * ∫ (y : Space), ga 1 0 y -/ ring

variable (s : ι → Bool)
def sg (σ : Perm ι) : ℝ := if ∀ i, s (σ i) = s i then ((Perm.sign σ : ℤ) : ℝ) else 0
lemma sg_swap (σ : Perm ι) {i j : ι} (e : i ≠ j) (h : s i = s j) : sg s (σ * Equiv.swap i j) = - sg s σ := by
  have : (∀ k, s ((σ * Equiv.swap i j) k) = s k) ↔ ∀ k, s (σ k) = s k := by
    rw [← (Equiv.swap i j).forall_congr_right (q := fun k => s (σ k) = s k)]; /-> ⊢ (∀ (k : ι), s ((σ * Equiv.swap i j) k) = s k) ↔ ∀ (a : ι), s (σ ((Equiv.swap i j) a)) = s ((Equiv.swap i j) a) -/ simp [Equiv.apply_swap_eq_self h]
  simp only [sg, this]; /-> ⊢ (if ∀ (k : ι), s (σ k) = s k then ↑↑(Perm.sign (σ * Equiv.swap i j)) else 0) = -if ∀ (i : ι), s (σ i) = s i then ↑↑(Perm.sign σ) else 0 -/ split_ifs <;> simp [e]
lemma sg_ne {σ : Perm ι} (h : sg s σ ≠ 0) : ∀ i, s (σ i) = s i := by by_contra c; /-> c : ¬∀ (i : ι), s (σ i) = s i  ⊢ False -/ exact h (if_neg c)

variable {s} {φ : ι → V Space} (hon : ∀ a b, s a = s b → ip (φ a) (φ b) = if a = b then 1 else 0)
include hon

lemma sg_agree {σ τ : Perm ι} {T : Finset ι} {w : ℝ} (h : sg s σ * sg s τ * (w * ∏ k ∈ T, ip (φ (σ k)) (φ (τ k))) ≠ 0) : ∀ k ∈ T, σ k = τ k := by
  intro k hk
  --> k : ι;  hk : k ∈ T
  simp only [mul_ne_zero_iff, prod_ne_zero_iff] at h
  --> h : (sg s σ ≠ 0 ∧ sg s τ ≠ 0) ∧ w ≠ 0 ∧ ∀ a ∈ T, (ip (φ (σ a))) (φ (τ a)) ≠ 0
  simpa [hon _ _ ((sg_ne s h.1.1 k).trans (sg_ne s h.1.2 k).symm)] using h.2.2 k hk

omit hon in
lemma perm_two {σ τ : Perm ι} {i j : ι} (h : ∀ k, k ≠ i → k ≠ j → σ k = τ k) : τ = σ ∨ τ = σ * Equiv.swap i j := by
  obtain ⟨a, ha⟩ := σ.surjective (τ i)
  --> a : ι;  ha : σ a = τ i
  obtain ⟨b, hb⟩ := σ.surjective (τ j)
  --> b : ι;  hb : σ b = τ j
  have h1 : a = i ∨ a = j := by by_contra! c; /-> c : a ≠ i ∧ a ≠ j  ⊢ False -/ exact c.1 (τ.injective ((h a c.1 c.2).symm.trans ha))
  have h2 : b = i ∨ b = j := by by_contra! c; /-> c : b ≠ i ∧ b ≠ j  ⊢ False -/ exact c.2 (τ.injective ((h b c.1 c.2).symm.trans hb))
  have h3 : a = b → i = j := fun e => τ.injective (by rw [← ha, ← hb, e])
  simp only [Equiv.ext_iff, Perm.mul_apply, swap_apply_def]
  --> ⊢ (∀ (x : ι), τ x = σ x) ∨ ∀ (x : ι), τ x = σ (if x = i then j else if x = j then i else x)
  rcases h1 with rfl | rfl
  --> h : ∀ (k : ι), k ≠ a → k ≠ j → σ k = τ k;  ha : σ a = τ a;  h2 : b = a ∨ b = j;  h3 : a = b → a = j
  --> ⊢ (∀ (x : ι), τ x = σ x) ∨ ∀ (x : ι), τ x = σ (if x = a then j else if x = j then a else x)
  · obtain rfl : b = j := h2.elim (fun e => e.trans (h3 e.symm)) id
    --> ⊢ (∀ (x : ι), τ x = σ x) ∨ ∀ (x : ι), τ x = σ (if x = a then b else if x = b then a else x)
    left; intro k
    --> k : ι  ⊢ τ k = σ k
    by_cases p : k = a; /-> p : k = a -/ rw [p, ha]
    --> p : ¬k = a
    by_cases q : k = b; /-> q : k = b -/ rw [q, hb]
    --> q : ¬k = b
    exact (h k p q).symm
  --> h : ∀ (k : ι), k ≠ i → k ≠ a → σ k = τ k;  hb : σ b = τ a;  h2 : b = i ∨ b = a;  h3 : a = b → i = a
  --> ⊢ (∀ (x : ι), τ x = σ x) ∨ ∀ (x : ι), τ x = σ (if x = i then a else if x = a then i else x)
  · obtain rfl : b = i := h2.elim id (fun e => e.trans (h3 e.symm).symm)
    --> ⊢ (∀ (x : ι), τ x = σ x) ∨ ∀ (x : ι), τ x = σ (if x = b then a else if x = a then b else x)
    right; intro k
    --> k : ι  ⊢ τ k = σ (if k = b then a else if k = a then b else k)
    split_ifs with p q
    --> p : k = b  ⊢ τ k = σ a
    rw [p, ha]; /-> p : ¬k = b;  q : k = a  ⊢ τ k = σ b -/ rw [q, hb]
    --> p : ¬k = b;  q : ¬k = a  ⊢ τ k = σ k
    exact (h k p q).symm

lemma sg_one (i : ι) (w : ι → ι → ℝ) (σ : Perm ι) :
    ∑ τ, sg s σ * sg s τ * (w (σ i) (τ i) * ∏ k ∈ univ.erase i, ip (φ (σ k)) (φ (τ k))) = sg s σ ^ 2 * w (σ i) (σ i) := by
  rw [Fintype.sum_eq_single σ]
  --> ⊢ sg s σ * sg s σ * (w (σ i) (σ i) * ∏ k ∈ univ.erase i, (ip (φ (σ k))) (φ (σ k))) = sg s σ ^ 2 * w (σ i) (σ i)
  · simp [hon, sq]
  --> ⊢ ∀ (x : Perm ι), x ≠ σ → sg s σ * sg s x * (w (σ i) (x i) * ∏ k ∈ univ.erase i, (ip (φ (σ k))) (φ (x k))) = 0
  · intro τ n; by_contra c
    --> τ : Perm ι;  n : τ ≠ σ
    --> c : ¬sg s σ * sg s τ * (w (σ i) (τ i) * ∏ k ∈ univ.erase i, (ip (φ (σ k))) (φ (τ k))) = 0  ⊢ False
    have := perm_two (i := i) (j := i) fun k a _ => sg_agree hon c k (by simp [a])
    --> this : τ = σ ∨ τ = σ * Equiv.swap i i
    rw [Equiv.swap_self] at this
    --> this : τ = σ ∨ τ = σ * Equiv.refl ι
    exact this.elim n n

lemma sg_two {i j : ι} (e : i ≠ j) (w : ι → ι → ι → ι → ℝ) (σ : Perm ι) :
    ∑ τ, sg s σ * sg s τ * (w (σ i) (τ i) (σ j) (τ j) * ∏ k ∈ (univ.erase j).erase i, ip (φ (σ k)) (φ (τ k))) =
      sg s σ ^ 2 * (w (σ i) (σ i) (σ j) (σ j) - if s (σ i) = s (σ j) then w (σ i) (σ j) (σ j) (σ i) else 0) := by
  by_cases z : sg s σ = 0
  --> z : sg s σ = 0
  · simp [z]
  --> z : ¬sg s σ = 0
  have k := sg_ne s z
  --> k : ∀ (i : ι), s (σ i) = s i
  rw [Fintype.sum_eq_add σ (σ * Equiv.swap i j) (by simp [e])]
  --> ⊢ sg s σ * sg s σ * (w (σ i) (σ i) (σ j) (σ j) * ∏ k ∈ (univ.erase j).erase i, (ip (φ (σ k))) (φ (σ k))) + sg s σ * sg s (σ * Equiv.swap i j) * (w (σ i) ((σ * Equiv.swap i j) i) (σ j) ((σ * Equiv.swap i j) j) * ∏ k ∈ (univ.erase j).erase i, (ip (φ (σ k))) (φ ((σ * Equiv.swap i j) k))) = …
  · rw [prod_eq_one (by simp [hon]), prod_eq_one, k, k]
    --> ⊢ sg s σ * sg s σ * (w (σ i) (σ i) (σ j) (σ j) * 1) + sg s σ * sg s (σ * Equiv.swap i j) * (… * 1) = sg s σ ^ 2 * (w (σ i) (σ i) (σ j) (σ j) - if s i = s j then w (σ i) (σ j) (σ j) (σ i) else 0)
    · split_ifs with h
      --> h : s i = s j  ⊢ … = sg s σ ^ 2 * (w (σ i) (σ i) (σ j) (σ j) - w (σ i) (σ j) (σ j) (σ i))
      · simp [sg_swap s σ e h]; /-> ⊢ sg s σ * sg s σ * w (σ i) (σ i) (σ j) (σ j) + -(sg s σ * sg s σ * w (σ i) (σ j) (σ j) (σ i)) = … -/ ring
      --> h : ¬s i = s j  ⊢ … = sg s σ ^ 2 * (w (σ i) (σ i) (σ j) (σ j) - 0)
      · rw [show sg s (σ * Equiv.swap i j) = 0 from if_neg fun c => h (by simpa [k] using c j)]; /-> ⊢ … + sg s σ * 0 * … = … -/ ring
    --> ⊢ ∀ x ∈ (univ.erase j).erase i, (ip (φ (σ x))) (φ ((σ * Equiv.swap i j) x)) = 1
    · intro l hl; simp only [mem_erase] at hl
      --> l : ι;  hl : l ≠ i ∧ l ≠ j ∧ l ∈ univ  ⊢ (ip (φ (σ l))) (φ ((σ * Equiv.swap i j) l)) = 1
      simp [swap_apply_of_ne_of_ne hl.1 hl.2.1, hon]
  --> ⊢ ∀ (x : Perm ι), x ≠ σ ∧ x ≠ σ * Equiv.swap i j → sg s σ * sg s x * (w (σ i) (x i) (σ j) (x j) * ∏ k ∈ (univ.erase j).erase i, (ip (φ (σ k))) (φ (x k))) = 0
  · intro τ n; by_contra c
    --> τ : Perm ι;  n : τ ≠ σ ∧ τ ≠ σ * Equiv.swap i j
    --> c : ¬sg s σ * sg s τ * (w (σ i) (τ i) (σ j) (τ j) * ∏ k ∈ (univ.erase j).erase i, (ip (φ (σ k))) (φ (τ k))) = 0
    --> ⊢ False
    have := perm_two (i := i) (j := j) fun k a b => sg_agree hon c k (by simp [a, b])
    --> this : τ = σ ∨ τ = σ * Equiv.swap i j
    tauto

omit hon in
lemma sq_hi (s : ι → Bool) (w : (ι → Space) → ℝ) (u : Perm ι → ι → V Space) (v : Perm ι → Perm ι → ℝ)
    (h : ∀ σ τ, HI (fun x => w x * V.pr (fun k => mu (fun y => u σ k y) (u τ k)) x) (v σ τ)) :
    HI (fun x => w x * (∑ σ, sg s σ * V.pr (u σ) x) ^ 2) (∑ σ, ∑ τ, sg s σ * sg s τ * v σ τ) := by
  refine (HI.sum univ fun σ _ => HI.sum univ fun τ _ => (h σ τ).mul _).congr (fun x => ?_) rfl
  --> x : ι → Space
  --> ⊢ ∑ a, ∑ a_1, sg s a * sg s a_1 * (w x * (V.pr fun k => (mu fun y => (u a k) y) (u a_1 k)) x) = …
  rw [sq, sum_mul_sum]; simp only [mul_sum, V.pr_apply, mu_apply (V.bd _), prod_mul_distrib]
  --> ⊢ ∑ x_1, ∑ x_2, sg s x_1 * sg s x_2 * (w x * ((∏ x_3, (u x_1 x_3) (x x_3)) * ∏ x_3, (u x_2 x_3) (x x_3))) = ∑ x_1, ∑ i, w x * ((sg s x_1 * ∏ i, (u x_1 i) (x i)) * (sg s i * ∏ i_1, (u i i_1) (x i_1)))
  exact sum_congr rfl fun _ _ => sum_congr rfl fun _ _ => by ring

def eri (a b c d : V Space) : ℝ := ∫ z, (∫ y, a y * b y / ‖y - z‖) * (c z * d z)
def nuc (C : Space) (a b : V Space) : ℝ := ∫ y, 1 / ‖y - C‖ * (a y * b y)
def Sl (s : ι → Bool) (φ : ι → V Space) (x : ι → Space) : ℝ := ∑ σ, sg s σ * V.pr (fun k => φ (σ k)) x
def Sd (s : ι → Bool) (φ ψ : ι → V Space) (i : ι) (x : ι → Space) : ℝ := ∑ σ, sg s σ * V.pr (update (fun k => φ (σ k)) i (ψ (σ i))) x

lemma Sd_hi (ψ : ι → V Space) (i : ι) : HI (fun x => Sd s φ ψ i x ^ 2) (∑ σ, sg s σ ^ 2 * ip (ψ (σ i)) (ψ (σ i))) := by
  refine (sq_hi s (fun _ => 1) (fun σ => update (fun k => φ (σ k)) i (ψ (σ i))) _ fun σ τ => ?_).congr (fun _ => one_mul _)
    (sum_congr rfl fun σ _ => sg_one hon i (fun a b => ip (ψ a) (ψ b)) σ)
  --> σ τ : Perm ι
  --> ⊢ HI (fun x => 1 * (V.pr fun k => (mu fun y => (update (fun k => φ (σ k)) i (ψ (σ i)) k) y) (update (fun k => φ (τ k)) i (ψ (τ i)) k)) x) ((ip (ψ (σ i))) (ψ (τ i)) * ∏ k ∈ univ.erase i, (ip (φ (σ k))) (φ (τ k)))
  refine (pr_hi _).congr (fun _ => (one_mul _).symm) ?_
  --> ⊢ ∏ k, ∫ (y : Space), (… …) y = (ip (ψ (σ i))) (ψ (τ i)) * …
  simp only [mu_apply (V.bd _), ← ip_def]
  --> ⊢ ∏ k, (ip …) … = …
  rw [← mul_prod_erase _ _ (mem_univ i), update_self, update_self]
  --> ⊢ (ip (ψ (σ i))) (ψ (τ i)) * ∏ x ∈ univ.erase i, (ip (update (fun k => φ (σ k)) i (ψ (σ i)) x)) (update (fun k => φ (τ k)) i (ψ (τ i)) x) = …
  congr 1; /-> ⊢ ∏ x ∈ univ.erase i, (ip (update (fun k => φ (σ k)) i (ψ (σ i)) x)) (update (fun k => φ (τ k)) i (ψ (τ i)) x) = ∏ k ∈ univ.erase i, (ip (φ (σ k))) (φ (τ k)) -/ exact prod_congr rfl fun k h => by simp [ne_of_mem_erase h]

lemma Sl_nuc (i : ι) (C : Space) : HI (fun x => 1 / ‖x i - C‖ * Sl s φ x ^ 2) (∑ σ, sg s σ ^ 2 * nuc C (φ (σ i)) (φ (σ i))) := by
  refine (sq_hi s (fun x => 1 / ‖x i - C‖) (fun σ k => φ (σ k)) _ fun σ τ => ?_).congr (fun _ => rfl)
    (sum_congr rfl fun σ _ => sg_one hon i (fun a b => nuc C (φ a) (φ b)) σ)
  --> σ τ : Perm ι
  --> ⊢ HI (fun x => 1 / ‖x i - C‖ * (V.pr fun k => (mu fun y => (φ (σ k)) y) (φ (τ k))) x) (nuc C (φ (σ i)) (φ (τ i)) * ∏ k ∈ univ.erase i, (ip (φ (σ k))) (φ (τ k)))
  refine ⟨by simpa only [one_div_mul_eq_div] using pr_sing _ i (fun _ => C) measurable_const (by simp), ?_⟩
  --> ⊢ ∫ (x : ι → Space), … x = nuc C (φ (σ i)) (φ (τ i)) * …
  rw [pr_one _ i fun y => 1 / ‖y - C‖]; simp only [mu_apply (V.bd _)]; /-> ⊢ (∫ (y : Space), 1 / ‖y - C‖ * ((φ (σ i)) y * (φ (τ i)) y)) * ∏ x ∈ univ.erase i, ∫ (y : Space), (φ (σ x)) y * (φ (τ x)) y = … -/ rfl

def JK (s : ι → Bool) (φ : ι → V Space) (a b : ι) : ℝ := eri (φ a) (φ a) (φ b) (φ b) - if s a = s b then eri (φ a) (φ b) (φ b) (φ a) else 0

lemma Sl_ee (i j : ι) : HI (fun x => 1 / ‖x i - x j‖ * Sl s φ x ^ 2) (∑ σ, sg s σ ^ 2 * JK s φ (σ i) (σ j)) := by
  by_cases e : i = j
  --> e : i = j
  · simp [e, JK, HI]
  --> e : ¬i = j
  refine (sq_hi s (fun x => 1 / ‖x i - x j‖) (fun σ k => φ (σ k)) _ fun σ τ => ?_).congr (fun _ => rfl)
    (sum_congr rfl fun σ _ => sg_two hon e (fun a b c d => eri (φ a) (φ b) (φ c) (φ d)) σ)
  --> σ τ : Perm ι
  --> ⊢ HI (fun x => 1 / ‖x i - x j‖ * (V.pr fun k => (mu fun y => (φ (σ k)) y) (φ (τ k))) x) (eri (φ (σ i)) (φ (τ i)) (φ (σ j)) (φ (τ j)) * ∏ k ∈ (univ.erase j).erase i, (ip (φ (σ k))) (φ (τ k)))
  refine (pr_two _ e).congr (fun _ => (one_div_mul_eq_div _ _).symm) ?_
  --> ⊢ (∫ (z : Space), (∫ (y : Space), ((mu fun y => (φ (σ i)) y) (φ (τ i))) y / ‖y - z‖) * ((mu fun y => (φ (σ j)) y) (φ (τ j))) z) * ∏ k ∈ (univ.erase j).erase i, ∫ (y : Space), ((mu fun y => (φ (σ k)) y) (φ (τ k))) y = … * …
  simp only [mu_apply (V.bd _)]; /-> ⊢ (∫ (z : Space), (∫ (y : Space), (φ (σ i)) y * (φ (τ i)) y / ‖y - z‖) * ((φ (σ j)) z * (φ (τ j)) z)) * ∏ x ∈ (univ.erase j).erase i, ∫ (y : Space), (φ (σ x)) y * (φ (τ x)) y = … -/ rfl

omit hon
lemma Sl_cd (φ : ι → H1) : ContDiff ℝ (⊤ : ℕ∞) (Sl s fun a => vl (φ a)) :=
  ContDiff.sum fun σ _ => contDiff_const.mul (contDiff_prod fun k _ => (φ (σ k)).cd.comp (contDiff_apply ℝ Space k))

lemma Sl_deriv (φ : ι → H1) (i : ι) (k : Fin 3) (x) :
    fderiv ℝ (Sl s fun a => vl (φ a)) x (Pi.single i (ek k)) = Sd s (fun a => vl (φ a)) (fun a => dv k (φ a)) i x := by
  have h := congrArg (· (ek k)) (((Sl_cd (s := s) φ).differentiable (by simp) _).hasFDerivAt.comp (x i) (hasFDerivAt_update (𝕜 := ℝ) x (i := i) (x i))).fderiv
  --> h : (fderiv ℝ ((Sl s fun a => vl (φ a)) ∘ update x i) (x i)) (ek k) = (fderiv ℝ (Sl s fun a => vl (φ a)) (update x i (x i)) ∘SL ContinuousLinearMap.pi (Pi.single i (ContinuousLinearMap.id ℝ Space))) (ek k)
  let ψ : H1 := ∑ σ : Perm ι, (sg s σ * ∏ l ∈ univ.erase i, vl (φ (σ l)) (x l)) • φ (σ i)
  have e : (Sl s fun a => vl (φ a)) ∘ update x i = fun y => vl ψ y := by
    ext y; simp only [comp, Sl, ψ, map_sum, map_smul, V.sum_apply, V.smul_apply]
    --> y : Space
    --> ⊢ ∑ x_1, sg s x_1 * (V.pr fun k => vl (φ (x_1 k))) (update x i y) = ∑ a, (sg s a * ∏ l ∈ univ.erase i, (vl (φ (a l))) (x l)) * (vl (φ (a i))) y
    refine sum_congr rfl fun σ _ => ?_
    --> σ : Perm ι;  x✝ : σ ∈ univ
    --> ⊢ sg s σ * (V.pr fun k => vl (φ (σ k))) (update x i y) = (sg s σ * ∏ l ∈ univ.erase i, (vl (φ (σ l))) (x l)) * (vl (φ (σ i))) y
    rw [V.pr_apply, ← mul_prod_erase _ _ (mem_univ i), pr_rest fun k => vl (φ (σ k)), update_self]; /-> ⊢ sg s σ * ((vl (φ (σ i))) y * ∏ k ∈ univ.erase i, (vl (φ (σ k))) (x k)) = … -/ ring
  simp only [e, ← dv_eq, update_eq_self, ContinuousLinearMap.comp_apply] at h
  --> h : ((dv k) ψ) (x i) = (fderiv ℝ (Sl s fun a => vl (φ a)) x) ((ContinuousLinearMap.pi …) (ek k))
  refine Eq.trans ?_ (h.symm.trans ?_)
  --> ⊢ … = (fderiv ℝ (Sl s fun a => vl (φ a)) x) ((ContinuousLinearMap.pi (Pi.single i (ContinuousLinearMap.id ℝ Space))) (ek k))
  · congr 1; funext j; by_cases e : j = i
    --> j : ι;  e : j = i
    --> ⊢ Pi.single i (ek k) j = (ContinuousLinearMap.pi (Pi.single i (ContinuousLinearMap.id ℝ Space))) (ek k) j
    · subst e; /-> e : (Sl s fun a => vl (φ a)) ∘ update x j = fun y => (vl ψ) y;  h : ((dv k) ψ) (x j) = … ((ContinuousLinearMap.pi (Pi.single j (ContinuousLinearMap.id ℝ Space))) (ek k))  ⊢ Pi.single j (ek k) j = (ContinuousLinearMap.pi (Pi.single j (ContinuousLinearMap.id ℝ Space))) (ek k) j -/ simp
    --> j : ι;  e : ¬j = i
    --> ⊢ Pi.single i (ek k) j = (ContinuousLinearMap.pi (Pi.single i (ContinuousLinearMap.id ℝ Space))) (ek k) j
    · simp [e]
  --> ⊢ ((dv k) ψ) (x i) = Sd s (fun a => vl (φ a)) (fun a => (dv k) (φ a)) i x
  · simp only [Sd, ψ, map_sum, map_smul, V.sum_apply, V.smul_apply, pr_split]
    --> ⊢ ∑ a, (sg s a * ∏ l ∈ univ.erase i, (vl (φ (a l))) (x l)) * ((dv k) (φ (a i))) (x i) = ∑ x_1, sg s x_1 * (((dv k) (φ (x_1 i))) (x i) * ∏ k ∈ univ.erase i, (vl (φ (x_1 k))) (x k))
    exact sum_congr rfl fun σ _ => by ring

lemma Sl_anti (φ : ι → V Space) {i j : ι} (e : i ≠ j) (h : s i = s j) (x : ι → Space) : Sl s φ (x ∘ Equiv.swap i j) = - Sl s φ x := by
  rw [Sl, Sl, ← sum_neg_distrib, ← Equiv.sum_comp (Equiv.mulRight (Equiv.swap i j))]
  --> ⊢ ∑ i_1, sg s ((Equiv.mulRight (Equiv.swap i j)) i_1) * (V.pr fun k => φ (((Equiv.mulRight (Equiv.swap i j)) i_1) k)) (x ∘ ⇑(Equiv.swap i j)) = ∑ x_1, -(sg s x_1 * (V.pr fun k => φ (x_1 k)) x)
  refine sum_congr rfl fun σ _ => ?_
  --> σ : Perm ι;  x✝ : σ ∈ univ
  --> ⊢ sg s ((Equiv.mulRight (Equiv.swap i j)) σ) * (V.pr fun k => φ (((Equiv.mulRight (Equiv.swap i j)) σ) k)) (x ∘ ⇑(Equiv.swap i j)) = -(sg s σ * (V.pr fun k => φ (σ k)) x)
  simp only [coe_mulRight, sg_swap s σ e h, neg_mul]
  --> ⊢ -(sg s σ * (V.pr fun k => φ ((σ * Equiv.swap i j) k)) (x ∘ ⇑(Equiv.swap i j))) = …
  congr 2; /-> ⊢ (V.pr fun k => φ ((σ * Equiv.swap i j) k)) (x ∘ ⇑(Equiv.swap i j)) = (V.pr fun k => φ (σ k)) x -/ exact Equiv.prod_comp (Equiv.swap i j) fun k => φ (σ k) (x k)
end

lemma cutoff {N : ℕ} (S : Particles N) (up : ℕ) (hm : S.mass = fun _ => 1) (hA : S.Allowed = Pauli up) (Ψ : (Fin N → Space) → ℝ)
    (c : ContDiff ℝ (⊤ : ℕ∞) Ψ) (p : Pauli up Ψ) {n v B : ℝ} (n0 : 0 < n) (h0 : HI (fun x => Ψ x ^ 2) n)
    (h1 : ∀ i k, Integrable fun x => fderiv ℝ Ψ x (Pi.single i (ek k)) ^ 2) (h2 : Integrable fun x => S.potential x * Ψ x ^ 2)
    (lt : S.energy Ψ < B * n) : ∃ ψ, S.IsState ψ ∧ S.energy ψ < B := by
  obtain ⟨χ, cχ, sχ, χ0, χs⟩ : ∃ χ : (Fin N → Space) → ℝ, ContDiff ℝ (⊤ : ℕ∞) χ ∧ HasCompactSupport χ ∧ χ 0 = 1 ∧ ∀ (σ : Equiv.Perm (Fin N)) x, χ (x ∘ σ) = χ x := by
    let b : ContDiffBump (0 : Space) := default
    refine ⟨fun x => ∏ i, b (x i), contDiff_prod fun k _ => b.contDiff.comp (contDiff_apply ℝ Space k), ?_, ?_, fun σ x => Equiv.prod_comp σ fun i => b (x i)⟩
    --> ⊢ HasCompactSupport fun x => ∏ i, ↑b (x i)
    · refine HasCompactSupport.intro (isCompact_univ_pi fun _ => b.hasCompactSupport) fun x hx => ?_
      --> x : Fin N → Space;  hx : x ∉ Set.univ.pi fun x => tsupport ↑b  ⊢ ∏ i, ↑b (x i) = 0
      obtain ⟨i, hi⟩ : ∃ i, x i ∉ tsupport b := by simpa using hx
      exact prod_eq_zero (mem_univ i) (image_eq_zero_of_notMem_tsupport hi)
    --> ⊢ (fun x => ∏ i, ↑b (x i)) 0 = 1
    · exact prod_eq_one fun _ _ => b.one_of_mem_closedBall (Metric.mem_closedBall_self b.rIn_pos.le)
  have ct : ∀ g F : (Fin N → Space) → ℝ, Continuous g → HasCompactSupport g → Integrable F →
      ∃ u : ℝ → ℝ, Continuous u ∧ ∀ t : ℝ, HI (fun x => g (t • x) * F x) (u t) := by
    intro g F a b i
    --> g F : (Fin N → Space) → ℝ;  a : Continuous g;  b : HasCompactSupport g;  i : Integrable F volume
    obtain ⟨C, hC⟩ := a.bounded_above_of_compact_support b
    --> C : ℝ;  hC : ∀ (x : Fin N → Space), ‖g x‖ ≤ C
    have I : ∀ t : ℝ, Integrable fun x => g (t • x) * F x := fun t => ((V.cc g a b).bd.comp (g := fun x => t • x) (by fun_prop)).int i
    refine ⟨_, ?_, fun t => HI.of (I t)⟩
    --> ⊢ Continuous fun t => ∫ (x : Fin N → Space), g (t • x) * F x
    refine continuous_of_dominated (fun t => (I t).1) (fun t => ae_of_all _ fun x => ?_) (i.norm.const_mul C) (ae_of_all _ fun x => by fun_prop)
    --> t : ℝ;  x : Fin N → Space  ⊢ ‖g (t • x) * F x‖ ≤ C * ‖F x‖
    rw [norm_mul]; gcongr; /-> ⊢ ‖g (t • x)‖ ≤ C -/ exact hC _
  have cd : ∀ {f : (Fin N → Space) → ℝ}, ContDiff ℝ (⊤ : ℕ∞) f → ∀ w, Continuous fun x => fderiv ℝ f x w :=
    fun c w => (c.continuous_fderiv (by simp)).clm_apply continuous_const
  have cc := cχ.continuous
  --> cc : Continuous χ
  obtain ⟨u0, c0, i0⟩ := ct (fun x => χ x * χ x) _ (cc.mul cc) sχ.mul_right h0.1
  --> u0 : ℝ → ℝ;  c0 : Continuous u0;  i0 : ∀ (t : ℝ), HI (fun x => χ (t • x) * χ (t • x) * Ψ x ^ 2) (u0 t)
  obtain ⟨u1, c1, i1⟩ := ct (fun x => χ x * χ x) _ (cc.mul cc) sχ.mul_right h2
  --> u1 : ℝ → ℝ;  c1 : Continuous u1
  --> i1 : ∀ (t : ℝ), HI (fun x => χ (t • x) * χ (t • x) * (S.potential x * Ψ x ^ 2)) (u1 t)
  choose u2 c2 i2 using fun i k => ct (fun x => χ x * χ x) _ (cc.mul cc) sχ.mul_right (h1 i k)
  --> u2 : Fin N → Fin 3 → ℝ → ℝ;  c2 : ∀ (i : Fin N) (k : Fin 3), Continuous (u2 i k)
  --> i2 : ∀ (i : Fin N) (k : Fin 3) (t : ℝ), HI (fun x => χ (t • x) * χ (t • x) * (fderiv ℝ Ψ x) (Pi.single i (ek k)) ^ 2) (u2 i k t)
  choose u3 c3 i3 using fun i k => ct (fun x => fderiv ℝ χ x (Pi.single i (ek k)) * fderiv ℝ χ x (Pi.single i (ek k))) _
    ((cd cχ _).mul (cd cχ _)) (sχ.fderiv_apply ℝ _).mul_right h0.1
  --> u3 : Fin N → Fin 3 → ℝ → ℝ;  c3 : ∀ (i : Fin N) (k : Fin 3), Continuous (u3 i k)
  --> i3 : ∀ (i : Fin N) (k : Fin 3) (t : ℝ), HI (fun x => (fderiv ℝ χ (t • x)) (Pi.single i (ek k)) * (fderiv ℝ χ (t • x)) (Pi.single i (ek k)) * Ψ x ^ 2) (u3 i k t)
  choose u4 c4 i4 using fun i k => ct (fun x => χ x * fderiv ℝ χ x (Pi.single i (ek k))) (fun x => Ψ x * fderiv ℝ Ψ x (Pi.single i (ek k)))
    (cc.mul (cd cχ _)) sχ.mul_right
    (((memLp_two_iff_integrable_sq c.continuous.aestronglyMeasurable).2 h0.1).integrable_mul ((memLp_two_iff_integrable_sq (cd c _).aestronglyMeasurable).2 (h1 i k)))
  --> u4 : Fin N → Fin 3 → ℝ → ℝ;  c4 : ∀ (i : Fin N) (k : Fin 3), Continuous (u4 i k)
  --> i4 : ∀ (i : Fin N) (k : Fin 3) (t : ℝ), HI (fun x => χ (t • x) * (fderiv ℝ χ (t • x)) (Pi.single i (ek k)) * (Ψ x * (fderiv ℝ Ψ x) (Pi.single i (ek k)))) (u4 i k t)
  obtain ⟨e, ce, he⟩ : ∃ e : ℝ → ℝ, Continuous e ∧ ∀ a t : ℝ, S.energy (fun x => a * (χ (t • x) * Ψ x)) = a ^ 2 * e t := by
    refine ⟨fun t => ∑ i, ∑ k, (1 / 2 * u2 i k t + t ^ 2 / 2 * u3 i k t + t * u4 i k t) + u1 t, by fun_prop, fun a t => ?_⟩
    --> a t : ℝ
    --> ⊢ … = a ^ 2 * (fun t => ∑ i, ∑ k, (1 / 2 * u2 i k t + t ^ 2 / 2 * u3 i k t + t * u4 i k t) + u1 t) t
    refine ((((HI.sum univ fun i _ => HI.sum univ fun k _ => (((i2 i k t).mul _).add ((i3 i k t).mul _)).add ((i4 i k t).mul _)).add (i1 t)).mul _).congr (fun x => ?_) rfl).2
    --> x : Fin N → Space  ⊢ (long)
    rw [mul_add]; congr 1
    swap; /-> ⊢ a ^ 2 * (χ (t • x) * χ (t • x) * (S.potential x * Ψ x ^ 2)) = S.potential x * (fun x => a * (χ (t • x) * Ψ x)) x ^ 2 -/ ring
    --> ⊢ a ^ 2 * ∑ a, ∑ a_1, (1 / 2 * (χ (t • x) * χ (t • x) * (fderiv ℝ Ψ x) (Pi.single a (ek a_1)) ^ 2) + t ^ 2 / 2 * ((fderiv ℝ χ (t • x)) (Pi.single a (ek a_1)) * (fderiv ℝ χ (t • x)) (Pi.single a (ek a_1)) * Ψ x ^ 2) + t * (χ (t • x) * (fderiv ℝ χ (t • x)) (Pi.single a (ek a_1)) * (Ψ x * (fderiv ℝ Ψ x) (Pi.single a (ek a_1))))) = kinetic S.mass (fun x => a * (χ (t • x) * Ψ x)) x
    have d := ((((cχ.differentiable (by simp) (t • x)).hasFDerivAt.comp x ((hasFDerivAt_id (𝕜 := ℝ) x).const_smul t)).mul (c.differentiable (by simp) x).hasFDerivAt).const_mul a).fderiv
    --> d : fderiv ℝ (fun y => a * (χ ∘ HSMul.hSMul t * Ψ) y) x = a • ((χ ∘ HSMul.hSMul t) x • fderiv ℝ Ψ x + Ψ x • fderiv ℝ χ (t • x) ∘SL (t • ContinuousLinearMap.id ℝ (Fin N → Space)))
    simp only [kinetic, hm, mul_sum]
    refine sum_congr rfl fun i _ => sum_congr rfl fun k _ => ?_
    --> i : Fin N;  x✝¹ : i ∈ univ;  k : Fin 3;  x✝ : k ∈ univ
    --> ⊢ a ^ 2 * (1 / 2 * (χ (t • x) * χ (t • x) * (fderiv ℝ Ψ x) (Pi.single i (ek k)) ^ 2) + t ^ 2 / 2 * ((fderiv ℝ χ (t • x)) (Pi.single i (ek k)) * (fderiv ℝ χ (t • x)) (Pi.single i (ek k)) * Ψ x ^ 2) + t * (χ (t • x) * (fderiv ℝ χ (t • x)) (Pi.single i (ek k)) * (Ψ x * (fderiv ℝ Ψ x) (Pi.single i (ek k))))) = (fderiv ℝ (fun x => a * (χ (t • x) * Ψ x)) x) (Pi.single i (EuclideanSpace.single k 1)) ^ 2 / (2 * 1)
    erw [d]; simp [ek]; ring
  have e0 : e 0 = S.energy Ψ := by simpa [χ0] using (he 1 0).symm
  have u00 : u0 0 = n := by rw [← (i0 0).2, ← h0.2]; /-> ⊢ ∫ (x : Fin N → Space), (fun x => χ (0 • x) * χ (0 • x) * Ψ x ^ 2) x = ∫ (x : Fin N → Space), (fun x => Ψ x ^ 2) x -/ simp [χ0]
  obtain ⟨t, ⟨a, b⟩, t0⟩ := ((((continuousAt_const (y := 0)).eventually_lt c0.continuousAt (u00 ▸ n0)).and
    (ce.continuousAt.eventually_lt (c0.const_mul B).continuousAt (by rwa [e0, u00]))).filter_mono (nhdsWithin_le_nhds (s := {0}ᶜ))).and eventually_mem_nhdsWithin |>.exists
  --> t : ℝ;  t0 : t ∈ {0}ᶜ;  a : 0 < u0 t;  b : e t < B * u0 t
  have q : (√(u0 t))⁻¹ ^ 2 = (u0 t)⁻¹ := by rw [inv_pow, sq_sqrt a.le]
  refine ⟨fun x => (√(u0 t))⁻¹ * (χ (t • x) * Ψ x), ⟨by fun_prop, ((sχ.comp_smul t0).mul_right).mul_left, ?_, ?_⟩, ?_⟩
  --> ⊢ S.Allowed fun x => (√(u0 t))⁻¹ * (χ (t • x) * Ψ x)
  · rw [hA]; intro i j a b x
    --> i j : Fin N;  a : i ≠ j;  b : ↑i < up ↔ ↑j < up;  x : Fin N → Space
    --> ⊢ (fun x => (√(u0 t))⁻¹ * (χ (t • x) * Ψ x)) (x ∘ ⇑(Equiv.swap i j)) = -(fun x => (√(u0 t))⁻¹ * (χ (t • x) * Ψ x)) x
    simp only [p i j a b x, ← χs (Equiv.swap i j) (t • x), mul_neg]; /-> ⊢ -((√(u0 t))⁻¹ * (χ (t • x ∘ ⇑(Equiv.swap i j)) * Ψ x)) = -((√(u0 t))⁻¹ * (χ ((t • x) ∘ ⇑(Equiv.swap i j)) * Ψ x)) -/ rfl
  --> ⊢ ∫ (x : Fin N → Space), (fun x => (√(u0 t))⁻¹ * (χ (t • x) * Ψ x)) x ^ 2 = 1
  · exact (((i0 t).mul ((√(u0 t))⁻¹ ^ 2)).congr (fun x => by ring) (by rw [q, inv_mul_cancel₀ a.ne'])).2
  --> ⊢ (S.energy fun x => (√(u0 t))⁻¹ * (χ (t • x) * Ψ x)) < B
  · rwa [he, q, inv_mul_lt_iff₀' a]

lemma half_sum {N : ℕ} (x : Fin N → Space) : ∑ i, ∑ j ∈ Iio i, 1 / ‖x i - x j‖ = 1 / 2 * ∑ i, ∑ j, 1 / ‖x i - x j‖ := by
  have a : ∀ i j, 1 / ‖x i - x j‖ = (if j < i then 1 / ‖x i - x j‖ else 0) + (if i < j then 1 / ‖x j - x i‖ else 0) := by
    intro i j
    --> i j : Fin N
    rcases lt_trichotomy i j with h | h | h
    --> h : i < j
    · simp [h, h.not_gt, norm_sub_rev]
    --> h : i = j
    · simp [h]
    --> h : j < i
    · simp [h, h.not_gt]
  have b := sum_congr (s₁ := univ) rfl fun i _ => sum_congr (s₁ := univ) rfl fun j _ => a i j
  --> b : ∑ i, ∑ j, 1 / ‖x i - x j‖ = ∑ i, ∑ j, ((if j < i then 1 / ‖x i - x j‖ else 0) + if i < j then 1 / ‖x j - x i‖ else 0)
  simp only [sum_add_distrib] at b
  --> b : ∑ i, ∑ j, 1 / ‖x i - x j‖ = (∑ x_1, ∑ x_2, if x_2 < x_1 then 1 / ‖x x_1 - x x_2‖ else 0) + ∑ x_1, ∑ x_2, if x_1 < x_2 then 1 / ‖x x_2 - x x_1‖ else 0
  rw [b, sum_comm (f := fun i j => if i < j then 1 / ‖x j - x i‖ else 0)]
  --> ⊢ ∑ i, ∑ j < i, 1 / ‖x i - x j‖ = 1 / 2 * ((∑ x_1, ∑ x_2, if x_2 < x_1 then 1 / ‖x x_1 - x x_2‖ else 0) + ∑ y, ∑ x_1, if x_1 < y then 1 / ‖x y - x x_1‖ else 0)
  simp only [← sum_filter, filter_gt_eq_Iio]; /-> ⊢ ∑ i, ∑ j < i, 1 / ‖x i - x j‖ = 1 / 2 * (∑ i, ∑ j < i, 1 / ‖x i - x j‖ + ∑ i, ∑ j < i, 1 / ‖x i - x j‖) -/ ring

/-- The form of the potential. -/
def Pot {N : ℕ} (S : Particles N) (n : ℕ) (z : ℕ → ℝ) (R : ℕ → Space) (En : ℝ) : Prop :=
  ∀ x, S.potential x = 1 / 2 * ∑ i, ∑ j, 1 / ‖x i - x j‖ - ∑ i, ∑ A ∈ range n, z A * (1 / ‖x i - R A‖) + En

lemma hf_bound {N : ℕ} [NeZero N] (S : Particles N) (up : ℕ) (hm : S.mass = fun _ => 1) (hA : S.Allowed = Pauli up) {n z R En} (hP : Pot S n z R En)
    (φ : Fin N → H1) (hon : ∀ a b : Fin N, decide (a.val < up) = decide (b.val < up) → ip (vl (φ a)) (vl (φ b)) = if a = b then 1 else 0) {B : ℝ}
    (lt : 1 / 2 * ∑ a, kin (φ a) (φ a) + (1 / 2 * ∑ a, ∑ b, JK (fun a : Fin N => decide (a.val < up)) (fun a => vl (φ a)) a b
      - ∑ a, ∑ A ∈ range n, z A * nuc (R A) (vl (φ a)) (vl (φ a)) + En) < B) : ∃ ψ, S.IsState ψ ∧ S.energy ψ < B := by
  set s := fun a : Fin N => decide (a.val < up)
  have h0 : HI (fun x => Sl s (fun a => vl (φ a)) x ^ 2) (∑ σ, sg s σ ^ 2) :=
    (Sd_hi (s := s) hon (fun a => vl (φ a)) 0).congr (fun x => by
      --> x : Fin N → Space
      --> ⊢ Sd s (fun a => vl (φ a)) (fun a => vl (φ a)) 0 x ^ 2 = Sl s (fun a => vl (φ a)) x ^ 2
      unfold Sd Sl; congr 1
      --> ⊢ ∑ σ, sg s σ * (V.pr (Function.update (fun k => (fun a => vl (φ a)) (σ k)) 0 ((fun a => vl (φ a)) (σ 0)))) x = ∑ σ, sg s σ * (V.pr fun k => (fun a => vl (φ a)) (σ k)) x
      exact sum_congr rfl fun σ _ => congrArg (fun u => sg s σ * V.pr u x) (Function.update_eq_self 0 fun k => vl (φ (σ k)))) (by simp [hon])
  have h1 := fun i k => Sd_hi (s := s) hon (fun a => dv k (φ a)) i
  --> h1 : ∀ (i : Fin N) (k : Fin 3), HI (fun x => Sd s (fun a => vl (φ a)) (fun a => (dv k) (φ a)) i x ^ 2) (∑ σ, sg s σ ^ 2 * (ip ((dv k) (φ (σ i)))) ((dv k) (φ (σ i))))
  simp only [← Sl_deriv] at h1
  --> h1 : ∀ (i : Fin N) (k : Fin 3), HI (fun x => (fderiv ℝ (Sl s fun a => vl (φ a)) x) (Pi.single i (ek k)) ^ 2) …
  have h2 := ((((HI.sum univ fun i _ => HI.sum univ fun j _ => Sl_ee (s := s) hon i j).mul (1 / 2)).sub
    (HI.sum univ fun i _ => HI.sum (range n) fun A _ => (Sl_nuc (s := s) hon i (R A)).mul (z A))).add (h0.mul En)).congr
    (g := fun x => S.potential x * Sl s (fun a => vl (φ a)) x ^ 2) (fun x => by simp only [hP x, add_mul, sub_mul, mul_assoc, sum_mul]) rfl
  --> h2 : HI (fun x => S.potential x * Sl s (fun a => vl (φ a)) x ^ 2) (1 / 2 * ∑ a, ∑ a_1, ∑ σ, sg s σ ^ 2 * JK s (fun a => vl (φ a)) (σ a) (σ a_1) - ∑ a, ∑ a_1 ∈ range n, z a_1 * ∑ σ, sg s σ ^ 2 * nuc (R a_1) (vl (φ (σ a))) (vl (φ (σ a))) + En * ∑ σ, sg s σ ^ 2)
  have n0 : 0 < ∑ σ, sg s σ ^ 2 := sum_pos' (fun _ _ => sq_nonneg _) ⟨1, mem_univ _, by simp [sg]⟩
  refine cutoff (v := 0) S up hm hA _ (Sl_cd φ) (fun i j a b x => Sl_anti (s := s) _ a (decide_eq_decide.2 b) x) n0 h0 (fun i k => (h1 i k).1) h2.1 ?_
  --> ⊢ S.energy (Sl s fun a => vl (φ a)) < B * ∑ σ, sg s σ ^ 2
  refine lt_of_eq_of_lt ((((HI.sum univ fun i _ => HI.sum univ fun k _ => h1 i k).mul (1 / 2)).add h2).congr (fun x => ?_) ?_).2 (mul_lt_mul_of_pos_right lt n0)
  --> x : Fin N → Space
  --> ⊢ 1 / 2 * ∑ a, ∑ a_1, (fderiv ℝ (Sl s fun a => vl (φ a)) x) (Pi.single a (ek a_1)) ^ 2 + S.potential x * Sl s (fun a => vl (φ a)) x ^ 2 = kinetic S.mass (Sl s fun a => vl (φ a)) x + S.potential x * Sl s (fun a => vl (φ a)) x ^ 2
  · simp only [kinetic, hm, ← sum_div, ek]; /-> ⊢ 1 / 2 * ∑ a, ∑ a_1, … (Pi.single a (EuclideanSpace.single a_1 1)) ^ 2 + … = (∑ i, ∑ i_1, (fderiv ℝ (Sl s fun a => vl (φ a)) x) (Pi.single i (EuclideanSpace.single i_1 1)) ^ 2) / (2 * 1) + … -/ ring
  have k1 : ∀ {α} (T : Finset α) (f : Fin N → α → ℝ), ∑ i, ∑ k ∈ T, ∑ σ, sg s σ ^ 2 * f (σ i) k = (∑ σ, sg s σ ^ 2) * ∑ i, ∑ k ∈ T, f i k := by
    intro α T f
    --> α : Type ?u.269;  T : Finset α;  f : Fin N → α → ℝ
    simp only [sum_comm (s := T) (t := (univ : Finset (Equiv.Perm (Fin N))))]
    --> ⊢ ∑ x, ∑ y, ∑ x_1 ∈ T, sg s y ^ 2 * f (y x) x_1 = (∑ σ, sg s σ ^ 2) * ∑ i, ∑ k ∈ T, f i k
    rw [sum_comm, sum_mul]; simp only [← mul_sum]
    --> ⊢ ∑ x, sg s x ^ 2 * ∑ i, ∑ i_1 ∈ T, f (x i) i_1 = ∑ i, sg s i ^ 2 * ∑ i, ∑ k ∈ T, f i k
    exact sum_congr rfl fun σ _ => by rw [Equiv.sum_comp σ fun i => ∑ k ∈ T, f i k]
  have k2 : ∀ f : Fin N → Fin N → ℝ, ∑ i, ∑ j, ∑ σ, sg s σ ^ 2 * f (σ i) (σ j) = (∑ σ, sg s σ ^ 2) * ∑ i, ∑ j, f i j := by
    intro f; rw [← k1]
    --> k1 : ∀ {α : Type} (T : Finset α) (f : Fin N → α → ℝ), …;  f : Fin N → Fin N → ℝ
    --> ⊢ ∑ i, ∑ j, ∑ σ, sg s σ ^ 2 * f (σ i) (σ j) = ∑ i, ∑ k, ∑ σ, sg s σ ^ 2 * f (σ i) k
    refine sum_congr rfl fun i _ => sum_comm.trans (Eq.trans ?_ sum_comm)
    --> i : Fin N;  x✝ : i ∈ univ  ⊢ ∑ y, ∑ x, sg s y ^ 2 * f (y i) (y x) = ∑ x, ∑ y, sg s x ^ 2 * f (x i) y
    exact sum_congr rfl fun σ _ => Equiv.sum_comp σ fun j => sg s σ ^ 2 * f (σ i) j
  simp only [mul_sum _ _ (z _), mul_left_comm (z _)]
  rw [k2, k1 univ fun a k => ip (dv k (φ a)) (dv k (φ a)), k1 (range n) fun a A => z A * nuc (R A) (vl (φ a)) (vl (φ a))]
  --> ⊢ 1 / 2 * ((∑ σ, sg s σ ^ 2) * ∑ i, ∑ k, (ip ((dv k) (φ i))) ((dv k) (φ i))) + (1 / 2 * ((∑ σ, sg s σ ^ 2) * ∑ i, ∑ j, JK s (fun a => vl (φ a)) i j) - (∑ σ, sg s σ ^ 2) * ∑ i, ∑ k ∈ range n, z k * nuc (R k) (vl (φ i)) (vl (φ i)) + En * ∑ σ, sg s σ ^ 2) = (1 / 2 * ∑ a, (kin (φ a)) (φ a) + (1 / 2 * ∑ a, ∑ b, JK s (fun a => vl (φ a)) a b - ∑ a, ∑ A ∈ range n, z A * nuc (R A) (vl (φ a)) (vl (φ a)) + En)) * ∑ σ, sg s σ ^ 2
  simp only [kin_def]; /-> ⊢ … = (1 / 2 * ∑ i, ∑ k, (ip ((dv k) (φ i))) ((dv k) (φ i)) + (1 / 2 * ∑ i, ∑ j, JK s (fun a => vl (φ a)) i j - ∑ i, ∑ k ∈ range n, z k * nuc (R k) (vl (φ i)) (vl (φ i)) + En)) * ∑ σ, sg s σ ^ 2 -/ ring

lemma eri_hi {a b c d : V Space} {v : ℝ} (h : HI (fun p : Space × Space => (a p.1 * b p.1) * (c p.2 * d p.2) / ‖p.1 - p.2‖) v) : eri a b c d = v := by
  rw [← h.2]; refine Eq.trans ?_ (integral_prod_symm _ h.1).symm
  --> ⊢ eri a b c d = ∫ (y : Space) (x : Space), a (x, y).1 * b (x, y).1 * (c (x, y).2 * d (x, y).2) / ‖(x, y).1 - (x, y).2‖
  simp only [mul_div_right_comm (_ * _), integral_mul_const, eri]

end Z
end

noncomputable section
open MeasureTheory Finset Real Numerics
namespace Z

def dot (n : ℕ) (u x : ℕ → ℝ) : ℝ := ∑ i ∈ range n, u i * x i
section
variable (n : ℕ) (x u v : ℕ → ℝ) (c : ℝ)
lemma dot_add : dot n (fun i => u i + v i) x = dot n u x + dot n v x := by simp [dot, add_mul, sum_add_distrib]
lemma dot_sub : dot n (fun i => u i - v i) x = dot n u x - dot n v x := by simp [dot, sub_mul]
lemma dot_l : dot n (fun i => c * u i) x = c * dot n u x := by simp [dot, mul_sum, mul_assoc]
lemma dot_r : dot n (fun i => u i * c) x = dot n u x * c := by simp [dot, sum_mul, mul_right_comm]
lemma dot_0 : dot n (fun _ => 0) x = 0 := by simp [dot]
lemma dot_sum (s : Finset ℕ) (f : ℕ → ℕ → ℝ) : dot n (fun i => ∑ k ∈ s, f k i) x = ∑ k ∈ s, dot n (f k) x := by
  simp only [dot, sum_mul]; /-> ⊢ ∑ x_1 ∈ range n, ∑ i ∈ s, f i x_1 * x x_1 = ∑ k ∈ s, ∑ i ∈ range n, f k i * x i -/ exact sum_comm
lemma dot_if (p : Prop) [Decidable p] : dot n (fun i => if p then u i else v i) x = if p then dot n u x else dot n v x := by split_ifs <;> rfl
lemma dot_congr {n x u v} (h : ∀ i < n, u i = v i) : dot n u x = dot n v x := sum_congr rfl fun i hi => by rw [h i (mem_range.1 hi)]
def BF (n : ℕ) (m : ℕ → ℕ → ℝ) (x y : ℕ → ℝ) : ℝ := dot n (fun i => dot n (fun j => m i j) y) x
lemma BF_eq (m : ℕ → ℕ → ℝ) : ∑ i ∈ range n, ∑ j ∈ range n, x i * m i j * u j = BF n m x u := by
  simp only [BF, dot, sum_mul]; /-> ⊢ ∑ i ∈ range n, ∑ j ∈ range n, x i * m i j * u j = ∑ x_1 ∈ range n, ∑ i ∈ range n, m x_1 i * u i * x x_1 -/ exact sum_congr rfl fun _ _ => sum_congr rfl fun _ _ => by ring
lemma QF_eq (m : ℕ → ℕ → ℝ) : QF n m x = BF n m x x := BF_eq _ _ _ _
lemma BF_add (a b : ℕ → ℕ → ℝ) : BF n (fun i j => a i j + b i j) x u = BF n a x u + BF n b x u := by simp only [BF, dot_add]
lemma BF_sub (a b : ℕ → ℕ → ℝ) : BF n (fun i j => a i j - b i j) x u = BF n a x u - BF n b x u := by simp only [BF, dot_sub]
lemma BF_t (a : ℕ → ℕ → ℝ) : BF n a x u = BF n (fun i j => a j i) u x := by
  rw [← BF_eq, ← BF_eq, sum_comm]; /-> ⊢ ∑ y ∈ range n, ∑ x_1 ∈ range n, x x_1 * a x_1 y * u y = ∑ i ∈ range n, ∑ j ∈ range n, u i * a j i * x j -/ exact sum_congr rfl fun _ _ => sum_congr rfl fun _ _ => by ring
lemma BF_congr {n x u} {a b : ℕ → ℕ → ℝ} (h : ∀ i < n, ∀ j < n, a i j = b i j) : BF n a x u = BF n b x u := dot_congr fun i hi => dot_congr (h i hi)
lemma BF_diag : BF n (fun i j => if i = j then v i else 0) x u = ∑ i ∈ range n, v i * (x i * u i) := by
  rw [← BF_eq]; refine sum_congr rfl fun i hi => ?_
  --> i : ℕ;  hi : i ∈ range n  ⊢ ∑ j ∈ range n, (x i * if i = j then v i else 0) * u j = v i * (x i * u i)
  simp [mem_range.1 hi]; /-> ⊢ x i * v i * u i = v i * (x i * u i) -/ ring
lemma BF_de : BF n de x u = ∑ i ∈ range n, x i * u i := (BF_diag n x u fun _ => 1).trans (by simp)
end
macro "dsimps" loc:(Lean.Parser.Tactic.location)? : tactic => `(tactic| simp only [BF, dot_add, dot_sub, dot_l, dot_r, dot_0, dot_sum, dot_if] $[$loc]?)

lemma sum_low (n : ℕ) (F : ℕ → ℕ → ℝ) (h : ∀ i j, F i j = F j i) :
    ∑ i ∈ range n, ∑ j ∈ range n, (if i < j then 0 else tw i j * F i j) = ∑ i ∈ range n, ∑ j ∈ range n, F i j := by
  have a : ∀ i j, (if i < j then 0 else tw i j * F i j) + (if j < i then 0 else tw j i * F j i) = F i j + F i j := by
    intro i j; rw [h j i]; unfold tw; /-> i j : ℕ  ⊢ ((if i < j then 0 else (if i = j then 1 else 2) * F i j) + if j < i then 0 else (if j = i then 1 else 2) * F i j) = F i j + F i j -/ split_ifs <;> first | omega | ring
  have b := sum_congr (s₁ := range n) rfl fun i _ => sum_congr (s₁ := range n) rfl fun j _ => a i j
  --> b : ∑ i ∈ range n, ∑ j ∈ range n, ((if i < j then 0 else tw i j * F i j) + if j < i then 0 else tw j i * F j i) = ∑ i ∈ range n, ∑ j ∈ range n, (F i j + F i j)
  simp only [sum_add_distrib] at b
  --> b : ((∑ x ∈ range n, ∑ x_1 ∈ range n, if x < x_1 then 0 else tw x x_1 * F x x_1) + ∑ x ∈ range n, ∑ x_1 ∈ range n, if x_1 < x then 0 else tw x_1 x * F x_1 x) = ∑ x ∈ range n, ∑ x_1 ∈ range n, F x x_1 + ∑ x ∈ range n, ∑ x_1 ∈ range n, F x x_1
  rw [sum_comm (f := fun i j => if j < i then 0 else tw j i * F j i)] at b
  --> b : (… + ∑ y ∈ range n, ∑ x ∈ range n, if y < x then 0 else tw y x * F y x) = …
  linarith
lemma sum_tri (n : ℕ) (F : ℕ → ℕ → ℝ) (h : ∀ i j, F i j = F j i) :
    ∑ i ∈ range n, ∑ j ∈ range (i + 1), tw i j * F i j = ∑ i ∈ range n, ∑ j ∈ range n, F i j := by
  rw [← sum_low n F h]
  refine sum_congr rfl fun i hi => ?_
  rw [sum_ite, sum_const_zero, zero_add]; congr 1; ext j; simp at hi ⊢; omega
lemma BF_low (n : ℕ) (F : ℕ → ℕ → ℝ) (x : ℕ → ℝ) (h : ∀ i j, F i j = F j i) : BF n (fun i j => if i < j then 0 else tw i j * F i j) x x = BF n F x x := by
  rw [← BF_eq, ← BF_eq, ← sum_low n (fun i j => x i * F i j * x j) fun i j => by rw [h]; /-> i j : ℕ  ⊢ x i * F j i * x j = x j * F j i * x i -/ ring]
  --> ⊢ ∑ i ∈ range n, ∑ j ∈ range n, (x i * if i < j then 0 else tw i j * F i j) * x j = ∑ i ∈ range n, ∑ j ∈ range n, if i < j then 0 else tw i j * (x i * F i j * x j)
  exact sum_congr rfl fun _ _ => sum_congr rfl fun _ _ => by split_ifs <;> ring
lemma sum_flat (a b : ℕ) (F : ℕ → ℝ) : ∑ i ∈ range (a * b), F i = ∑ g ∈ range a, ∑ n ∈ range b, F (g * b + n) := by
  induction a with
  | zero => simp
  | succ a ih => rw [add_mul, one_mul, sum_range_add, ih, sum_range_succ]
lemma fl_div {b n : ℕ} (g : ℕ) (h : n ∈ range b) : (g * b + n) / b = g := by
  have h := mem_range.1 h
  rw [add_comm, Nat.add_mul_div_right _ _ (by omega), Nat.div_eq_of_lt h, zero_add]
lemma fl_mod {b n : ℕ} (g : ℕ) (h : n ∈ range b) : (g * b + n) % b = n := Nat.mul_add_mod_of_lt (mem_range.1 h)
lemma psd_flat {a b : ℕ} {F : ℕ → ℕ → ℝ} (h : psd (a * b) F) (x : ℕ → ℕ → ℝ) :
    0 ≤ ∑ g ∈ range a, ∑ n ∈ range b, ∑ h ∈ range a, ∑ m ∈ range b, x g n * F (g * b + n) (h * b + m) * x h m := by
  refine (h fun i => x (i / b) (i % b)).trans_eq ?_
  --> ⊢ ∑ i ∈ range (a * b), ∑ j ∈ range (a * b), x (i / b) (i % b) * F i j * x (j / b) (j % b) = …
  simp only [sum_flat]
  --> ⊢ ∑ g ∈ range a, ∑ n ∈ range b, ∑ g_1 ∈ range a, ∑ n_1 ∈ range b, x ((g * b + n) / b) ((g * b + n) % b) * F (g * b + n) (g_1 * b + n_1) * x ((g_1 * b + n_1) / b) ((g_1 * b + n_1) % b) = …
  exact sum_congr rfl fun g _ => sum_congr rfl fun n hn => sum_congr rfl fun h _ => sum_congr rfl fun m hm => by rw [fl_div g hn, fl_mod g hn, fl_div h hm, fl_mod h hm]
lemma psd_block {n : ℕ} (A C D : ℕ → ℕ → ℝ) (h : psd (n + n) fun i j => if i < n then (if j < n then A i j else 0) else if j < n then -2 * C (i - n) j else D (i - n) (j - n))
    (x w : ℕ → ℝ) : 2 * BF n C w x ≤ BF n A x x + BF n D w w := by
  have := h fun i => if i < n then x i else w (i - n)
  --> this : 0 ≤ ∑ i ∈ range (n + n), ∑ j ∈ range (n + n), (if i < n then x i else w (i - n)) * (fun i j => if i < n then if j < n then A i j else 0 else if j < n then -2 * C (i - n) j else D (i - n) (j - n)) i j * if j < n then x j else w (j - n)
  have e : ∀ i, ¬ n + i < n := by omega
  simp +contextual only [sum_range_add, ← mem_range (n := n), if_true, sum_add_distrib] at this
  simp only [mem_range, e, if_false, Nat.add_sub_cancel_left, BF_eq] at this
  --> this : 0 ≤ BF n A x x + BF n (fun i j => -2 * C i j) w x + (BF n (fun i j => 0) x w + BF n D w w)
  dsimps at this ⊢; /-> this : 0 ≤ dot n (fun i => dot n (fun j => A i j) x) x + -2 * dot n (fun i => dot n (C i) x) w + (0 + dot n (fun i => dot n (fun j => D i j) w) w)  ⊢ 2 * dot n (fun i => dot n (fun j => C i j) x) w ≤ dot n (fun i => dot n (fun j => A i j) x) x + dot n (fun i => dot n (fun j => D i j) w) w -/ linarith

lemma scat (hF : Facts) {t n : ℕ} (ht : t < nSet) (hn : bd t = n) (f y : ℕ → ℝ) :
    dot n (fun p => if iv t p < sz t then f (iv t p) else 0) y = dot (sz t) f (fun a => y (ix t a)) := by
  obtain ⟨a, b⟩ := hF.set t ht
  --> a : ∀ a < sz t, ix t a < bd t ∧ iv t (ix t a) = a;  b : ∀ p < bd t, sz t ≤ iv t p ∨ ix t (iv t p) = p
  subst hn
  --> ⊢ dot (bd t) (fun p => if iv t p < sz t then f (iv t p) else 0) y = dot (sz t) f fun a => y (ix t a)
  simp only [dot, ite_mul, zero_mul, ← sum_filter]; symm
  --> ⊢ ∑ x ∈ range (sz t), f x * y (ix t x) = ∑ a ∈ range (bd t) with iv t a < sz t, f (iv t a) * y a
  refine sum_nbij' (ix t) (iv t) ?_ ?_ ?_ ?_ ?_ <;> simp only [mem_filter, mem_range]
  --> ⊢ ∀ a < sz t, ix t a < bd t ∧ iv t (ix t a) < sz t
  · intro i hi; /-> i : ℕ;  hi : i < sz t  ⊢ ix t i < bd t ∧ iv t (ix t i) < sz t -/ simp [a i hi, hi]
  --> ⊢ ∀ (a : ℕ), a < bd t ∧ iv t a < sz t → iv t a < sz t
  · exact fun _ h => h.2
  --> ⊢ ∀ a < sz t, iv t (ix t a) = a
  · exact fun i hi => (a i hi).2
  --> ⊢ ∀ (a : ℕ), a < bd t ∧ iv t a < sz t → ix t (iv t a) = a
  · exact fun p h => (b p h.1).resolve_left (not_le.2 h.2)
  --> ⊢ ∀ a < sz t, f a * y (ix t a) = f (iv t (ix t a)) * y (ix t a)
  · intro i hi; /-> i : ℕ;  hi : i < sz t  ⊢ f i * y (ix t i) = f (iv t (ix t i)) * y (ix t i) -/ rw [(a i hi).2]

lemma ex_pos (i : ℕ) : 0 < ex i := exp_pos _
def R (i : ℕ) : Space := pt (ce i 0) (ce i 1) (ce i 2)
lemma R_apply (i : ℕ) (k : Fin 3) : R i k = ce i k := by fin_cases k <;> rfl
def χ (i : ℕ) : V Space := G (ex i) (R i)
def χh (i : ℕ) : H1 := GH (ex i) (R i)
@[simp] lemma vl_χ (i : ℕ) : vl (χh i) = χ i := vl_GH _ _
lemma χ_apply (i : ℕ) (x) : χ i x = ga (ex i) (R i) x := G_apply (ex_pos i) _ _
lemma χ_pos (i : ℕ) (x) : 0 < χ i x := by rw [χ_apply]; /-> ⊢ 0 < ga (ex i) (R i) x -/ exact ga_pos _ _ _
lemma ds_eq (i j : ℕ) : d2 (R i) (R j) = ds i j := rfl
lemma ip_χ (i j : ℕ) : ip (χ i) (χ j) = S i j := ip_G (ex_pos i) (ex_pos j) _ _
lemma S_comm (i j : ℕ) : S i j = S j i := by rw [← ip_χ, ip_comm, ip_χ]
lemma S_pos (i j : ℕ) : 0 < S i j := ov_pos (add_pos (ex_pos i) (ex_pos j)) _
lemma kin_χ (i j : ℕ) : kin (χh i) (χh j) = kn i j := kin_G (ex_pos i) (ex_pos j) _ _
lemma pa_pos (i j : ℕ) : 0 < pa i j := add_pos (ex_pos i) (ex_pos j)
def PC (i j : ℕ) : Space := pt (pc i j 0) (pc i j 1) (pc i j 2)
lemma χ_mul (i j : ℕ) (x) : χ i x * χ j x = pk i j * ga (pa i j) (PC i j) x := by
  rw [χ_apply, χ_apply]; /-> ⊢ ga (ex i) (R i) x * ga (ex j) (R j) x = pk i j * ga (pa i j) (PC i j) x -/ exact ga_mul (pa_pos i j).ne' _ _ _

def nG (v : ℕ → ℝ) (x : Space) : ℝ := exp (2 * (v 0 * x 0 + v 1 * x 1 + v 2 * x 2) - v 3 * (x 0 ^ 2 + x 1 ^ 2 + x 2 ^ 2) - v 4)
lemma nG_add (u v : ℕ → ℝ) (x) : nG (fun k => u k + v k) x = nG u x * nG v x := by simp only [nG, ← exp_add]; congr 1; /-> ⊢ 2 * ((u 0 + v 0) * x.ofLp 0 + (u 1 + v 1) * x.ofLp 1 + (u 2 + v 2) * x.ofLp 2) - (u 3 + v 3) * (x.ofLp 0 ^ 2 + x.ofLp 1 ^ 2 + x.ofLp 2 ^ 2) - (u 4 + v 4) = 2 * (u 0 * x.ofLp 0 + u 1 * x.ofLp 1 + u 2 * x.ofLp 2) - u 3 * (x.ofLp 0 ^ 2 + x.ofLp 1 ^ 2 + x.ofLp 2 ^ 2) - u 4 + (2 * (v 0 * x.ofLp 0 + v 1 * x.ofLp 1 + v 2 * x.ofLp 2) - v 3 * (x.ofLp 0 ^ 2 + x.ofLp 1 ^ 2 + x.ofLp 2 ^ 2) - v 4) -/ ring
lemma χ_nG (i : ℕ) (x) : χ i x = nG (P i) x := by rw [χ_apply, ga, nG]; congr 1; simp [P, d2, R]; /-> ⊢ -(ex i * ((x.ofLp 0 - ce i 0) ^ 2 + (x.ofLp 1 - ce i 1) ^ 2 + (x.ofLp 2 - ce i 2) ^ 2)) = 2 * (ex i * ce i 0 * x.ofLp 0 + ex i * ce i 1 * x.ofLp 1 + ex i * ce i 2 * x.ofLp 2) - ex i * (x.ofLp 0 ^ 2 + x.ofLp 1 ^ 2 + x.ofLp 2 ^ 2) - ex i * (ce i 0 ^ 2 + ce i 1 ^ 2 + ce i 2 ^ 2) -/ ring
lemma nG_sub (u : ℕ → ℝ) (i : ℕ) (x) : χ i x * nG (fun k => u k - P i k) x = nG u x := by simp only [χ_nG, nG, ← exp_add]; congr 1; /-> ⊢ 2 * (P i 0 * x.ofLp 0 + P i 1 * x.ofLp 1 + P i 2 * x.ofLp 2) - P i 3 * (x.ofLp 0 ^ 2 + x.ofLp 1 ^ 2 + x.ofLp 2 ^ 2) - P i 4 + (2 * ((u 0 - P i 0) * x.ofLp 0 + (u 1 - P i 1) * x.ofLp 1 + (u 2 - P i 2) * x.ofLp 2) - (u 3 - P i 3) * (x.ofLp 0 ^ 2 + x.ofLp 1 ^ 2 + x.ofLp 2 ^ 2) - (u 4 - P i 4)) = 2 * (u 0 * x.ofLp 0 + u 1 * x.ofLp 1 + u 2 * x.ofLp 2) - u 3 * (x.ofLp 0 ^ 2 + x.ofLp 1 ^ 2 + x.ofLp 2 ^ 2) - u 4 -/ ring
lemma P3 (i : ℕ) : P i 3 = ex i := by simp [P]
def GI (v : ℕ → ℝ) : ℝ := gi (v 0) (v 1) (v 2) (v 3) (v 4)
def NV (v : ℕ → ℝ) : V Space := exp ((v 0 * v 0 + v 1 * v 1 + v 2 * v 2) / v 3 - v 4) • G (v 3) (pt (v 0 / v 3) (v 1 / v 3) (v 2 / v 3))
lemma NV_apply {v : ℕ → ℝ} (h : 0 < v 3) (x) : NV v x = nG v x := by
  simp only [NV, V.smul_apply, G_apply h, ga, nG, ← exp_add, d2, pt0, pt1, pt2]; congr 1; field_simp; /-> ⊢ v 0 ^ 2 + v 1 ^ 2 + v 2 ^ 2 - v 3 * v 4 + -((v 3 * x.ofLp 0 - v 0) ^ 2 + (v 3 * x.ofLp 1 - v 1) ^ 2 + (v 3 * x.ofLp 2 - v 2) ^ 2) = v 3 * (2 * (v 0 * x.ofLp 0 + v 1 * x.ofLp 1 + v 2 * x.ofLp 2) - v 3 * (x.ofLp 0 ^ 2 + x.ofLp 1 ^ 2 + x.ofLp 2 ^ 2) - v 4) -/ ring
lemma nG_hi (v : ℕ → ℝ) (h : 0 < v 3) : HI (nG v) (GI v) := by
  refine (HI.of (NV v).int).congr (NV_apply h) ?_
  --> ⊢ ∫ (x : Space), (NV v) x = GI v
  simp only [NV, V.smul_apply, G_apply h, integral_const_mul, int_ga h]; /-> ⊢ rexp ((v 0 * v 0 + v 1 * v 1 + v 2 * v 2) / v 3 - v 4) * vol (v 3) = GI v -/ rfl
lemma ip_NV {u v : ℕ → ℝ} (hu : 0 < u 3) (hv : 0 < v 3) : ip (NV u) (NV v) = GI fun k => u k + v k :=
  ((nG_hi (fun k => u k + v k) (add_pos hu hv)).congr (fun x => by rw [nG_add, NV_apply hu, NV_apply hv]) rfl).2

lemma HI.bil {Y : Type} [MeasureSpace Y] {n m : ℕ} {w : Y → ℝ} {f g : ℕ → Y → ℝ} {A : ℕ → ℕ → ℝ}
    (h : ∀ i < n, ∀ j < m, HI (fun z => w z * (f i z * g j z)) (A i j)) (x y : ℕ → ℝ) :
    HI (fun z => w z * (dot n (f · z) x * dot m (g · z) y)) (dot n (fun i => dot m (A i) y) x) := by
  refine (HI.sum (range n) fun i hi => (HI.sum (range m) fun j hj => (h i (mem_range.1 hi) j (mem_range.1 hj)).mul (y j)).mul (x i)).congr (fun z => ?_) ?_
  --> z : Y  ⊢ ∑ a ∈ range n, x a * ∑ a_1 ∈ range m, y a_1 * (w z * (f a z * g a_1 z)) = …
  · rw [dot, dot, sum_mul_sum]; simp only [mul_sum]; /-> ⊢ ∑ x_1 ∈ range n, ∑ i ∈ range m, x x_1 * (y i * (w z * (f x_1 z * g i z))) = ∑ x_1 ∈ range n, ∑ i ∈ range m, w z * (f x_1 z * x x_1 * (g i z * y i)) -/ exact sum_congr rfl fun _ _ => sum_congr rfl fun _ _ => by ring
  --> ⊢ ∑ a ∈ range n, x a * ∑ a_1 ∈ range m, y a_1 * A a a_1 = dot n (fun i => dot m (A i) y) x
  · simp only [dot, mul_comm]

lemma pot (hF : Facts) : Pot (molecule 42 21 nuclei) 15 ZN (fun A => R (oN + A)) En := by
  have k : ∀ {A x y z}, off A x y z = 0 → R (oN + A) = !₂[x / 1000, y / 1000, z / 1000] := by
    intro A x y z h
    --> A : ℕ;  x y z : ℝ;  h : off A x y z = 0
    rw [off, add_eq_zero_iff_of_nonneg (by positivity) (by positivity), add_eq_zero_iff_of_nonneg (by positivity) (by positivity)] at h
    --> h : (|raw (oN + A) 0 - x| = 0 ∧ |raw (oN + A) 1 - y| = 0) ∧ |raw (oN + A) 2 - z| = 0
    simp only [abs_eq_zero, sub_eq_zero] at h
    --> h : (raw (oN + A) 0 = x ∧ raw (oN + A) 1 = y) ∧ raw (oN + A) 2 = z
    simp only [R, ce, h.1.1, h.1.2, h.2, pt]
  have e : nuclei = (List.range 15).map fun A => (ZN A, R (oN + A)) := by
    obtain ⟨a0, a1, a2, a3, a4, a5, a6, a7, a8, a9, b0, b1, b2, b3, b4⟩ := hF.off
    --> a0 : off 0 (-3) (-549) (-4657) = 0;  a1 : off 1 5 1029 (-2251) = 0;  a2 : off 2 1 (-624) 107 = 0
    --> a3 : off 3 (-7) 948 2259 = 0;  a4 : off 4 2 (-406) 4535 = 0;  a5 : off 5 (-1677) (-1740) (-4737) = 0
    --> a6 : off 6 1657 (-1760) (-4734) = 0;  a7 : off 7 6 671 (-6310) = 0;  a8 : off 8 1674 2238 (-2198) = 0
    --> a9 : off 9 (-1655) 2249 (-2194) = 0;  b0 : off 10 1686 (-1850) 129 = 0
    --> b1 : off 11 (-1678) (-1857) 119 = 0;  b2 : off 12 (-8) 984 6050 = 0
    --> b3 : off 13 (-1674) (-1619) 4701 = 0;  b4 : off 14 1694 (-1595) 4700 = 0
    simp only [show List.range 15 = [0, 1, 2, 3, 4, 5, 6, 7, 8, 9, 10, 11, 12, 13, 14] from rfl, List.map, k a0, k a1, k a2, k a3, k a4, k a5, k a6, k a7, k a8, k a9,
      k b0, k b1, k b2, k b3, k b4, nuclei]
    norm_num [ZN]
  have app : ∀ (l : List (ℝ × Space)) m, nuclearRepulsion (l ++ [m]) = nuclearRepulsion l + (l.map fun n => n.1 * m.1 / ‖n.2 - m.2‖).sum := by
    intro l m
    --> l : List (ℝ × Space);  m : ℝ × Space
    induction l with
    --> ⊢ nuclearRepulsion ([] ++ [m]) = nuclearRepulsion [] + (List.map (fun n => n.1 * m.1 / ‖n.2 - m.2‖) []).sum
    | nil => simp [nuclearRepulsion]
    --> a : ℝ × Space
    --> ih : nuclearRepulsion (l ++ [m]) = nuclearRepulsion l + (List.map (fun n => n.1 * m.1 / ‖n.2 - m.2‖) l).sum
    --> ⊢ nuclearRepulsion (a :: l ++ [m]) = nuclearRepulsion (a :: l) + (List.map (fun n => n.1 * m.1 / ‖n.2 - m.2‖) (a :: l)).sum
    | cons a l ih => simp [nuclearRepulsion, ih]; /-> ⊢ (List.map (fun m => a.1 * m.1 / ‖a.2 - m.2‖) l).sum + a.1 * m.1 / ‖a.2 - m.2‖ + (nuclearRepulsion l + (List.map (fun n => n.1 * m.1 / ‖n.2 - m.2‖) l).sum) = (List.map (fun m => a.1 * m.1 / ‖a.2 - m.2‖) l).sum + nuclearRepulsion l + (a.1 * m.1 / ‖a.2 - m.2‖ + (List.map (fun n => n.1 * m.1 / ‖n.2 - m.2‖) l).sum) -/ ring
  have ls : ∀ n (f : ℕ → ℝ), ((List.range n).map f).sum = ∑ i ∈ range n, f i := fun _ _ => rfl
  have r : ∀ n, nuclearRepulsion ((List.range n).map fun A => (ZN A, R (oN + A))) = ∑ B ∈ range n, ∑ A ∈ range B, ZN A * ZN B / √(ds (oN + A) (oN + B)) := by
    intro n
    --> n : ℕ
    induction n with
    --> ⊢ nuclearRepulsion (List.map (fun A => (ZN A, R (oN + A))) (List.range 0)) = ∑ B ∈ range 0, …
    | zero => simp [nuclearRepulsion]
    | succ n ih =>
      --> ih : nuclearRepulsion (List.map (fun A => (ZN A, R (oN + A))) (List.range n)) = ∑ B ∈ range n, ∑ A ∈ range B, ZN A * ZN B / √(ds (oN + A) (oN + B))
      --> ⊢ nuclearRepulsion (List.map (fun A => (ZN A, R (oN + A))) (List.range (n + 1))) = ∑ B ∈ range (n + 1), …
      rw [List.range_succ, List.map_append, List.map_singleton, app, ih, sum_range_succ, List.map_map, ls]
      --> ⊢ ∑ B ∈ range n, … + ∑ i ∈ range n, ((fun n_1 => n_1.1 * (ZN n, R (oN + n)).1 / ‖n_1.2 - (ZN n, R (oN + n)).2‖) ∘ fun A => (ZN A, R (oN + A))) i = ∑ x ∈ range n, ∑ A ∈ range x, ZN A * ZN x / √(ds (oN + A) (oN + x)) + ∑ A ∈ range n, ZN A * ZN n / √(ds (oN + A) (oN + n))
      simp only [Function.comp, norm_d2, ds_eq]
  intro x
  --> x : Fin 42 → Space
  --> ⊢ (molecule 42 21 nuclei).potential x = 1 / 2 * ∑ i, ∑ j, 1 / ‖x i - x j‖ - ∑ i, ∑ A ∈ range 15, ZN A * (1 / ‖x i - (fun A => R (oN + A)) A‖) + En
  change coulomb nuclei x + nuclearRepulsion nuclei = _
  --> ⊢ coulomb nuclei x + nuclearRepulsion nuclei = …
  rw [e, r, coulomb, sum_sub_distrib, half_sum]
  --> ⊢ 1 / 2 * ∑ i, ∑ j, 1 / ‖x i - x j‖ - ∑ x_1, (List.map (fun n => n.1 / ‖x x_1 - n.2‖) (List.map (fun A => (ZN A, R (oN + A))) (List.range 15))).sum + ∑ B ∈ range 15, ∑ A ∈ range B, ZN A * ZN B / √(ds (oN + A) (oN + B)) = …
  simp only [List.map_map, ls, Function.comp, mul_one_div]; /-> ⊢ 1 / 2 * ∑ i, ∑ j, 1 / ‖x i - x j‖ - ∑ x_1, ∑ x_2 ∈ range 15, ZN x_2 / ‖x x_1 - R (oN + x_2)‖ + … = 1 / 2 * ∑ i, ∑ j, 1 / ‖x i - x j‖ - ∑ x_1, ∑ x_2 ∈ range 15, ZN x_2 / ‖x x_1 - R (oN + x_2)‖ + En -/ rfl

end Z
end

noncomputable section
open MeasureTheory Finset Real Numerics
namespace Z

def uF (c : ℕ → ℝ) : H1 := ∑ p ∈ range nU, c p • χh (oU + p)
lemma vl_uF (c : ℕ → ℝ) : vl (uF c) = ∑ p ∈ range nU, c p • χ (oU + p) := by simp [uF]
lemma uF_apply (c : ℕ → ℝ) (x) : vl (uF c) x = dot nU (fun p => χ (oU + p) x) c := by simp [uF, dot, mul_comm]

lemma u_on (hF : Facts) : ∀ i < 21, ∀ j < 21, ip (vl (uF (uo i))) (vl (uF (uo j))) = if i = j then 1 else 0 := by
  obtain ⟨v, hv⟩ : ∃ v : ℕ → V Space, ∀ i, vl (uF (ug i)) = v i := ⟨_, fun _ => rfl⟩
  have a : ∀ i j, ∑ q ∈ range nU, uS i q * ug j q = ip (vl (uF (uc i))) (v j) := fun i j => by
    --> i j : ℕ  ⊢ ∑ q ∈ range nU, uS i q * ug j q = (ip (vl (uF (uc i)))) (v j)
    rw [← hv, vl_uF, vl_uF, bil_sum, sum_comm]; /-> ⊢ ∑ q ∈ range nU, uS i q * ug j q = ∑ y ∈ range nU, ∑ x ∈ range nU, uc i x * (ip (χ (oU + x))) (χ (oU + y)) * ug j y -/ simp only [uS, sum_mul, ip_χ]
  have b : ∀ i, v i = vl (uF (uc i)) - ∑ j ∈ range i, (ip (vl (uF (uc i))) (v j) / un j) • v j := fun i => by
    --> i : ℕ  ⊢ v i = vl (uF (uc i)) - ∑ j ∈ range i, ((ip (vl (uF (uc i)))) (v j) / un j) • v j
    simp only [← a]; simp only [← hv, vl_uF, smul_sum, smul_smul]
    --> ⊢ ∑ p ∈ range nU, ug i p • χ (oU + p) = ∑ p ∈ range nU, uc i p • χ (oU + p) - ∑ x ∈ range i, ∑ x_1 ∈ range nU, ((∑ q ∈ range nU, uS i q * ug x q) / un x * ug x x_1) • χ (oU + x_1)
    rw [sum_comm, ← sum_sub_distrib]
    --> ⊢ ∑ p ∈ range nU, ug i p • χ (oU + p) = ∑ x ∈ range nU, (uc i x • χ (oU + x) - ∑ x_1 ∈ range i, ((∑ q ∈ range nU, uS i q * ug x_1 q) / un x_1 * ug x_1 x) • χ (oU + x))
    refine sum_congr rfl fun p _ => ?_
    --> p : ℕ;  x✝ : p ∈ range nU
    --> ⊢ ug i p • χ (oU + p) = uc i p • χ (oU + p) - ∑ x ∈ range i, ((∑ q ∈ range nU, uS i q * ug x q) / un x * ug x p) • χ (oU + p)
    rw [← sum_smul, ← sub_smul, ug]; /-> ⊢ (uc i p - ∑ j ∈ range i, ((∑ q ∈ range nU, uS i q * ug j q) / ∑ q ∈ range nU, uS j q * ug j q) * ug j p) • χ (oU + p) = (uc i p - ∑ i_1 ∈ range i, (∑ q ∈ range nU, uS i q * ug i_1 q) / un i_1 * ug i_1 p) • χ (oU + p) -/ rfl
  have c : ∀ i < 21, (∀ j < i, ip (v i) (v j) = 0) ∧ ip (v i) (v i) = un i := by
    intro i
    --> i : ℕ  ⊢ i < 21 → (∀ j < i, (ip (v i)) (v j) = 0) ∧ (ip (v i)) (v i) = un i
    induction i using Nat.strong_induction_on with | _ i ih =>
    --> ih : ∀ m < i, m < 21 → (∀ j < m, (ip (v m)) (v j) = 0) ∧ (ip (v m)) (v m) = un m
    intro hi
    --> hi : i < 21
    have : ∀ j < i, ip (v i) (v j) = 0 := fun j hj => by
      --> j : ℕ;  hj : j < i  ⊢ (ip (v i)) (v j) = 0
      rw [b i]; simp only [map_sub, map_sum, map_smul, LinearMap.sub_apply, LinearMap.sum_apply, LinearMap.smul_apply, smul_eq_mul]
      --> ⊢ (ip (vl (uF (uc i)))) (v j) - ∑ x ∈ range i, (ip (vl (uF (uc i)))) (v x) / un x * (ip (v x)) (v j) = 0
      rw [sum_eq_single_of_mem j (mem_range.2 hj), (ih j hj (by omega)).2, div_mul_cancel₀ _ (hF.un j (by omega)).ne', sub_self]
      --> ⊢ ∀ b ∈ range i, b ≠ j → (ip (vl (uF (uc i)))) (v b) / un b * (ip (v b)) (v j) = 0
      intro k hk n; rw [mem_range] at hk
      --> k : ℕ;  hk : k < i;  n : k ≠ j  ⊢ (ip (vl (uF (uc i)))) (v k) / un k * (ip (v k)) (v j) = 0
      rcases n.lt_or_gt with l | l
      --> l : k < j
      · rw [ip_comm (v k), (ih j hj (by omega)).1 k l, mul_zero]
      --> l : j < k
      · rw [(ih k hk (by omega)).1 j l, mul_zero]
    refine ⟨this, (congrArg (ip (v i)) (b i)).trans ?_⟩
    --> ⊢ (ip (v i)) (vl (uF (uc i)) - ∑ j ∈ range i, ((ip (vl (uF (uc i)))) (v j) / un j) • v j) = un i
    rw [map_sub, map_sum, sum_eq_zero fun j hj => by simp [this j (mem_range.1 hj)], sub_zero, ip_comm, ← a]; /-> ⊢ ∑ q ∈ range nU, uS i q * ug i q = un i -/ rfl
  have d : ∀ i, vl (uF (uo i)) = (1 / √(un i)) • v i := fun i => by simp only [← hv, vl_uF, smul_sum, smul_smul, uo]
  intro i hi j hj
  --> i : ℕ;  hi : i < 21;  j : ℕ;  hj : j < 21
  simp only [d, map_smul, LinearMap.smul_apply, smul_eq_mul]
  --> ⊢ 1 / √(un j) * (1 / √(un i) * (ip (v i)) (v j)) = if i = j then 1 else 0
  rcases lt_trichotomy i j with l | rfl | l
  --> l : i < j
  · rw [ip_comm, (c j hj).1 i l]; /-> ⊢ 1 / √(un j) * (1 / √(un i) * 0) = if i = j then 1 else 0 -/ simp [l.ne]
  --> hj : i < 21  ⊢ 1 / √(un i) * (1 / √(un i) * (ip (v i)) (v i)) = if i = i then 1 else 0
  · have := hF.un i hi
    --> this : 0 < un i
    rw [(c i hi).2, if_pos rfl]; field_simp; /-> ⊢ un i = √(un i) ^ 2 -/ rw [sq_sqrt this.le]
  --> l : j < i
  · rw [(c i hi).1 j l]; simp [l.ne']

lemma cp_eq {a : ℝ} (h : 0 < a) (d : ℝ) : cp a d = cpot a d := by
  unfold cp; dsimp only; split_ifs with l
  --> l : d < 1e-12  ⊢ 2 / √PI * √a * boys 0 (a * d) = cpot a d
  · simp [cpot, boys, boys0, PI]
  --> l : ¬d < 1e-12  ⊢ erf (√a * √d) / √d = cpot a d
  · exact (cpot_erf h (lt_of_lt_of_le (by norm_num) (not_lt.1 l))).symm
lemma S_pk (p q : ℕ) : S p q = pk p q * vol (pa p q) := rfl

lemma er_hi (p q r s : ℕ) : HI (fun z : Space × Space => χ p z.1 * χ q z.1 * (χ r z.2 * χ s z.2) / ‖z.1 - z.2‖) (er p q r s) := by
  have a := pa_pos p q; have b := pa_pos r s
  --> a : 0 < pa p q;  b : 0 < pa r s
  refine ((int_eri a b (PC p q) (PC r s)).mul (pk p q * pk r s)).congr (fun z => by rw [χ_mul, χ_mul]; ring) ?_
  --> ⊢ pk p q * pk r s * (vol (pa p q) * vol (pa r s) * cpot (pa p q * pa r s / (pa p q + pa r s)) (d2 (PC p q) (PC r s))) = er p q r s
  rw [er, cp_eq (by positivity), S_pk, S_pk, show d2 (PC p q) (PC r s) = pd p q r s from rfl]; /-> ⊢ pk p q * pk r s * (vol (pa p q) * vol (pa r s) * cpot … (pd p q r s)) = pk p q * vol (pa p q) * (pk r s * vol (pa r s)) * cpot (pa p q * pa r s / (pa p q + pa r s)) (pd p q r s) -/ ring
lemma er_s1 (p q r s : ℕ) : er p q r s = er p q s r := by rw [← (er_hi p q r s).2, ← (er_hi p q s r).2]; /-> ⊢ ∫ (x : Space × Space), (fun z => (χ p) z.1 * (χ q) z.1 * ((χ r) z.2 * (χ s) z.2) / ‖z.1 - z.2‖) x = ∫ (x : Space × Space), (fun z => (χ p) z.1 * (χ q) z.1 * ((χ s) z.2 * (χ r) z.2) / ‖z.1 - z.2‖) x -/ simp only [mul_comm (χ r _)]
lemma er_s2 (p q r s : ℕ) : er p q r s = er r s p q := by
  rw [er, er, mul_comm (S p q), mul_comm (pa p q), add_comm (pa p q), show pd p q r s = pd r s p q from d2_comm (PC p q) (PC r s)]
lemma er_s3 (p q r s : ℕ) : er p q r s = er q p r s := by rw [er_s2, er_s1, er_s2]

def S4 (f : ℕ → ℕ → ℕ → ℕ → ℝ) : ℝ := ∑ p ∈ range nU, ∑ q ∈ range nU, ∑ r ∈ range nU, ∑ s ∈ range nU, f p q r s * er (oU + p) (oU + q) (oU + r) (oU + s)
lemma S4_sum (n : ℕ) (f : ℕ → ℕ → ℕ → ℕ → ℕ → ℝ) : ∑ i ∈ range n, S4 (f i) = S4 fun p q r s => ∑ i ∈ range n, f i p q r s := by
  induction n with
  --> ⊢ ∑ i ∈ range 0, S4 (f i) = S4 fun p q r s => ∑ i ∈ range 0, f i p q r s
  | zero => simp [S4]
  --> ih : ∑ i ∈ range n, S4 (f i) = S4 fun p q r s => ∑ i ∈ range n, f i p q r s
  --> ⊢ ∑ i ∈ range (n + 1), S4 (f i) = S4 fun p q r s => ∑ i ∈ range (n + 1), f i p q r s
  | succ n ih => rw [sum_range_succ, ih]; /-> ⊢ (S4 fun p q r s => ∑ i ∈ range n, f i p q r s) + S4 (f n) = S4 fun p q r s => ∑ i ∈ range (n + 1), f i p q r s -/ simp only [S4, sum_range_succ _ n, add_mul, sum_add_distrib]
lemma eri_uF (a b c d : ℕ → ℝ) : eri (vl (uF a)) (vl (uF b)) (vl (uF c)) (vl (uF d)) = S4 fun p q r s => a p * b q * (c r * d s) := by
  refine eri_hi ((HI.sum _ fun p _ => HI.sum _ fun q _ => HI.sum _ fun r _ => HI.sum _ fun s _ => (er_hi _ _ _ _).mul _).congr (fun z => ?_) rfl)
  --> z : Space × Space
  --> ⊢ ∑ a_1 ∈ range nU, ∑ a_2 ∈ range nU, ∑ a_3 ∈ range nU, ∑ a_4 ∈ range nU, a a_1 * b a_2 * (c a_3 * d a_4) * ((χ (oU + a_1)) z.1 * (χ (oU + a_2)) z.1 * ((χ (oU + a_3)) z.2 * (χ (oU + a_4)) z.2) / ‖z.1 - z.2‖) = (vl (uF a)) z.1 * (vl (uF b)) z.1 * ((vl (uF c)) z.2 * (vl (uF d)) z.2) / ‖z.1 - z.2‖
  simp only [vl_uF, V.sum_apply, V.smul_apply]
  --> ⊢ … = ((∑ a_1 ∈ range nU, a a_1 * (χ (oU + a_1)) z.1) * ∑ a ∈ range nU, b a * (χ (oU + a)) z.1) * ((∑ a ∈ range nU, c a * (χ (oU + a)) z.2) * ∑ a ∈ range nU, d a * (χ (oU + a)) z.2) / ‖z.1 - z.2‖
  rw [sum_mul_sum, sum_mul, sum_div]; refine sum_congr rfl fun p _ => ?_
  --> p : ℕ;  x✝ : p ∈ range nU
  --> ⊢ ∑ a_1 ∈ range nU, ∑ a_2 ∈ range nU, ∑ a_3 ∈ range nU, a p * b a_1 * (c a_2 * d a_3) * ((χ (oU + p)) z.1 * (χ (oU + a_1)) z.1 * ((χ (oU + a_2)) z.2 * (χ (oU + a_3)) z.2) / ‖z.1 - z.2‖) = (∑ j ∈ range nU, a p * (χ (oU + p)) z.1 * (b j * (χ (oU + j)) z.1)) * … / ‖z.1 - z.2‖
  rw [sum_mul, sum_div]; refine sum_congr rfl fun q _ => ?_
  --> q : ℕ;  x✝ : q ∈ range nU
  --> ⊢ ∑ a_1 ∈ range nU, ∑ a_2 ∈ range nU, a p * b q * (c a_1 * d a_2) * ((χ (oU + p)) z.1 * (χ (oU + q)) z.1 * ((χ (oU + a_1)) z.2 * (χ (oU + a_2)) z.2) / ‖z.1 - z.2‖) = a p * (χ (oU + p)) z.1 * (b q * (χ (oU + q)) z.1) * … / ‖z.1 - z.2‖
  rw [sum_mul_sum]; simp only [mul_sum, sum_div]; /-> ⊢ … = ∑ x ∈ range nU, ∑ i ∈ range nU, … * (c x * (χ (oU + x)) z.2 * (d i * (χ (oU + i)) z.2)) / ‖z.1 - z.2‖ -/ exact sum_congr rfl fun _ _ => sum_congr rfl fun _ _ => by ring

def u2 (p r : ℕ) : ℝ := if p < r then 0 else tw p r * ∑ q ∈ range (p + 1), tw p q * ∑ s ∈ range (r + 1), tw r s * u4 p q r s
lemma ux_ge {a : ℝ} (ha : 0 < a) (x d : ℝ) : x * cp a d ≤ ux x a d := by
  unfold ux; split_ifs with h
  swap; /-> h : ¬25.0001 < a * d  ⊢ x * cp a d ≤ x * cp a d -/ rfl
  --> h : 25.0001 < a * d  ⊢ x * cp a d ≤ max x (x * erf5) / √d
  have hd : 0 < d := pos_of_mul_pos_right (by linarith) ha.le
  have l : 5 ≤ √a * √d := by rw [← sqrt_mul ha.le]; /-> ⊢ 5 ≤ √(a * d) -/ exact le_sqrt_of_sq_le (by linarith)
  have I : Integrable fun t : ℝ => exp (-t ^ 2) := by simpa using integrable_exp_neg_mul_sq one_pos
  rw [cp_eq ha, cpot_erf ha hd, ← mul_div_assoc]
  --> ⊢ x * erf' (√a * √d) / √d ≤ max x (x * erf5) / √d
  generalize √a * √d = t at l
  --> t : ℝ;  l : 5 ≤ t  ⊢ x * erf' t / √d ≤ max x (x * erf5) / √d
  have e1 : erf5 ≤ erf' t := mul_le_mul_of_nonneg_left
    (intervalIntegral.integral_mono_interval le_rfl (by norm_num) l (ae_of_all _ fun _ => (exp_pos _).le) I.intervalIntegrable) (by positivity)
  have e2 : erf' t ≤ 1 := by
    have g := integral_gaussian_Ioi 1
    --> g : ∫ (x : ℝ) in Set.Ioi 0, rexp (-1 * x ^ 2) = √(π / 1) / 2
    simp only [neg_mul, one_mul, div_one] at g
    --> g : ∫ (x : ℝ) in Set.Ioi 0, rexp (-x ^ 2) = √π / 2
    rw [erf', intervalIntegral.integral_of_le (by linarith)]
    --> ⊢ 2 / √π * ∫ (x : ℝ) in Set.Ioc 0 t, rexp (-x ^ 2) ∂volume ≤ 1
    refine (mul_le_mul_of_nonneg_left (setIntegral_mono_set (t := Set.Ioi 0) I.integrableOn (ae_of_all _ fun _ => (exp_pos _).le)
      Set.Ioc_subset_Ioi_self.eventuallyLE) (by positivity)).trans_eq ?_
    --> ⊢ 2 / √π * ∫ (x : ℝ) in Set.Ioi 0, rexp (-x ^ 2) = 1
    rw [g]; /-> ⊢ 2 / √π * (√π / 2) = 1 -/ field_simp
  refine div_le_div_of_nonneg_right ?_ (sqrt_nonneg _)
  --> ⊢ x * erf' t ≤ max x (x * erf5)
  rcases le_total 0 x with p | p
  --> p : 0 ≤ x
  · exact le_max_of_le_left (by nlinarith)
  --> p : x ≤ 0
  · exact le_max_of_le_right (by nlinarith)
lemma u5_ge (p q r s : ℕ) : u4 p q r s ≤ u5 p q r s := by
  have a := pa_pos (oU + p) (oU + q); have b := pa_pos (oU + r) (oU + s)
  --> a : 0 < pa (oU + p) (oU + q);  b : 0 < pa (oU + r) (oU + s)
  have d0 : 0 ≤ pd (oU + p) (oU + q) (oU + r) (oU + s) := by unfold pd; /-> ⊢ 0 ≤ (pc (oU + p) (oU + q) 0 - pc (oU + r) (oU + s) 0) ^ 2 + (pc (oU + p) (oU + q) 1 - pc (oU + r) (oU + s) 1) ^ 2 + (pc (oU + p) (oU + q) 2 - pc (oU + r) (oU + s) 2) ^ 2 -/ positivity
  rw [u4, er, ← mul_assoc]; simp only [u5]; split_ifs with h
  swap; /-> h : ¬|(4 * uD p q * uD r s - uD p r * uD q s - uD p s * uD q r) * (S (oU + p) (oU + q) * S (oU + r) (oU + s))| * um p q < 1e-11  ⊢ (long) -/ exact ux_ge (by positivity) _ _
  --> h : |(4 * uD p q * uD r s - uD p r * uD q s - uD p s * uD q r) * (S (oU + p) (oU + q) * S (oU + r) (oU + s))| * um p q < 1e-11
  --> ⊢ (4 * uD p q * uD r s - uD p r * uD q s - uD p s * uD q r) * (S (oU + p) (oU + q) * S (oU + r) (oU + s)) * cp (pa (oU + p) (oU + q) * pa (oU + r) (oU + s) / (pa (oU + p) (oU + q) + pa (oU + r) (oU + s))) (pd (oU + p) (oU + q) (oU + r) (oU + s)) ≤ 1e-11
  refine le_trans ?_ h.le
  --> ⊢ … ≤ |(4 * uD p q * uD r s - uD p r * uD q s - uD p s * uD q r) * (S (oU + p) (oU + q) * S (oU + r) (oU + s))| * um p q
  rw [um, cp_eq (by positivity), cpot]
  --> ⊢ … * (2 / √π * √… * boys0 (pa (oU + p) (oU + q) * pa (oU + r) (oU + s) / (pa (oU + p) (oU + q) + pa (oU + r) (oU + s)) * pd (oU + p) (oU + q) (oU + r) (oU + s))) ≤ … * (2 / √PI * √(pa (oU + p) (oU + q)))
  generalize pa (oU + p) _ = u at a; generalize pa (oU + r) _ = v at b; generalize pd _ _ _ _ = d at d0
  --> u : ℝ;  a : 0 < u;  v : ℝ;  b : 0 < v;  d : ℝ;  d0 : 0 ≤ d
  --> ⊢ … * (2 / √π * √(u * v / (u + v)) * boys0 (u * v / (u + v) * d)) ≤ … * (2 / √PI * √u)
  have y0 : 0 ≤ u * v / (u + v) * d := by positivity
  generalize u * v / (u + v) * d = y at y0
  --> y : ℝ;  y0 : 0 ≤ y  ⊢ … * (2 / √π * √(u * v / (u + v)) * boys0 y) ≤ …
  have b0 : 0 ≤ boys0 y := intervalIntegral.integral_nonneg zero_le_one fun _ _ => (exp_pos _).le
  have b1 : boys0 y ≤ 1 := (intervalIntegral.integral_mono_on (g := fun _ => 1) zero_le_one (Continuous.intervalIntegrable (by fun_prop) _ _) (by simp)
    fun t _ => exp_le_one_iff.2 (by nlinarith [sq_nonneg t])).trans_eq (by simp)
  refine mul_le_mul (le_abs_self _) ((mul_le_of_le_one_right (by positivity) b1).trans ?_) (by positivity) (abs_nonneg _)
  --> ⊢ 2 / √π * √(u * v / (u + v)) ≤ 2 / √PI * √u
  exact mul_le_mul_of_nonneg_left (sqrt_le_sqrt ((div_le_iff₀ (by positivity)).2 (by nlinarith))) (by positivity)
lemma u3_ge (p r : ℕ) : u2 p r ≤ u3 p r := by
  have t : ∀ i j, 0 ≤ tw i j := fun i j => by unfold tw; /-> i j : ℕ  ⊢ 0 ≤ if i = j then 1 else 2 -/ positivity
  unfold u2 u3; split_ifs; /-> h✝ : p < r  ⊢ 0 ≤ 0 -/ rfl
  --> h✝ : ¬p < r
  --> ⊢ tw p r * ∑ q ∈ range (p + 1), tw p q * ∑ s ∈ range (r + 1), tw r s * u4 p q r s ≤ tw p r * ∑ q ∈ range (p + 1), tw p q * ∑ s ∈ range (r + 1), tw r s * u5 p q r s
  exact mul_le_mul_of_nonneg_left (sum_le_sum fun _ _ => mul_le_mul_of_nonneg_left (sum_le_sum fun _ _ => mul_le_mul_of_nonneg_left (u5_ge _ _ _ _) (t _ _)) (t _ _)) (t _ _)

lemma u_two : ∑ p ∈ range nU, ∑ r ∈ range nU, u2 p r = 4 * S4 (fun p q r s => uD p q * uD r s) - 2 * S4 (fun p q r s => uD p s * uD q r) := by
  have sy : ∀ p q, uD p q = uD q p := fun p q => by simp only [uD, mul_comm]
  have s1 : ∀ p q r s, u4 p q r s = u4 p q s r := fun p q r s => by rw [u4, u4, er_s1, sy r s]; /-> p q r s : ℕ  ⊢ (4 * uD p q * uD s r - uD p r * uD q s - uD p s * uD q r) * er (oU + p) (oU + q) (oU + s) (oU + r) = (4 * uD p q * uD s r - uD p s * uD q r - uD p r * uD q s) * er (oU + p) (oU + q) (oU + s) (oU + r) -/ ring
  have s2 : ∀ p q r s, u4 p q r s = u4 r s p q := fun p q r s => by rw [u4, u4, er_s2, sy r p, sy s q, sy r q, sy s p]; /-> p q r s : ℕ  ⊢ (4 * uD p q * uD r s - uD p r * uD q s - uD p s * uD q r) * er (oU + r) (oU + s) (oU + p) (oU + q) = (4 * uD r s * uD p q - uD p r * uD q s - uD q r * uD p s) * er (oU + r) (oU + s) (oU + p) (oU + q) -/ ring
  have a : S4 (fun p q r s => uD p r * uD q s) = S4 (fun p q r s => uD p s * uD q r) :=
    sum_congr rfl fun _ _ => sum_congr rfl fun _ _ => sum_comm.trans (sum_congr rfl fun _ _ => sum_congr rfl fun _ _ => by rw [er_s1])
  unfold u2
  --> ⊢ (∑ p ∈ range nU, ∑ r ∈ range nU, if p < r then 0 else tw p r * ∑ q ∈ range (p + 1), tw p q * ∑ s ∈ range (r + 1), tw r s * u4 p q r s) = …
  rw [sum_low]
  --> ⊢ ∑ i ∈ range nU, ∑ j ∈ range nU, ∑ q ∈ range (i + 1), tw i q * ∑ s ∈ range (j + 1), tw j s * u4 i q j s = …
  · rw [sum_congr rfl fun p _ => sum_comm]
    --> ⊢ ∑ p ∈ range nU, ∑ y ∈ range (p + 1), ∑ x ∈ range nU, tw p y * ∑ s ∈ range (x + 1), tw x s * u4 p y x s = …
    simp only [← mul_sum, sum_tri nU _ (s1 _ _)]
    --> ⊢ ∑ x ∈ range nU, ∑ x_1 ∈ range (x + 1), tw x x_1 * ∑ i ∈ range nU, ∑ j ∈ range nU, u4 x x_1 i j = …
    rw [sum_tri nU _ fun p q => sum_congr rfl fun r _ => sum_congr rfl fun s _ => by rw [s2, s1, s2], two_mul]
    --> ⊢ ∑ i ∈ range nU, ∑ j ∈ range nU, ∑ r ∈ range nU, ∑ j_1 ∈ range nU, u4 i j r j_1 = … - ((S4 fun p q r s => uD p s * uD q r) + S4 fun p q r s => uD p s * uD q r)
    nth_rw 1 [← a]
    --> ⊢ … = … - ((S4 fun p q r s => uD p r * uD q s) + S4 fun p q r s => uD p s * uD q r)
    simp only [S4, mul_sum, ← sum_add_distrib, ← sum_sub_distrib]
    --> ⊢ … = ∑ x ∈ range nU, ∑ x_1 ∈ range nU, ∑ x_2 ∈ range nU, ∑ x_3 ∈ range nU, (4 * (uD x x_1 * uD x_2 x_3 * er (oU + x) (oU + x_1) (oU + x_2) (oU + x_3)) - (uD x x_2 * uD x_1 x_3 * er (oU + x) (oU + x_1) (oU + x_2) (oU + x_3) + uD x x_3 * uD x_1 x_2 * er (oU + x) (oU + x_1) (oU + x_2) (oU + x_3)))
    exact sum_congr rfl fun _ _ => sum_congr rfl fun _ _ => sum_congr rfl fun _ _ => sum_congr rfl fun _ _ => by rw [u4]; ring
  --> ⊢ ∀ (i j : ℕ), ∑ q ∈ range (i + 1), tw i q * ∑ s ∈ range (j + 1), tw j s * u4 i q j s = ∑ q ∈ range (j + 1), tw j q * ∑ s ∈ range (i + 1), tw i s * u4 j q i s
  · intro p r; simp only [mul_sum]; rw [sum_comm]
    --> p r : ℕ
    --> ⊢ ∑ y ∈ range (r + 1), ∑ x ∈ range (p + 1), tw p x * (tw r y * u4 p x r y) = ∑ x ∈ range (r + 1), ∑ i ∈ range (p + 1), tw r x * (tw p i * u4 r x p i)
    exact sum_congr rfl fun _ _ => sum_congr rfl fun _ _ => by rw [s2]; /-> x✝² : x✝³ ∈ range (r + 1);  x✝ : x✝¹ ∈ range (p + 1)  ⊢ tw p x✝¹ * (tw r x✝³ * u4 r x✝³ p x✝¹) = tw r x✝³ * (tw p x✝¹ * u4 r x✝³ p x✝¹) -/ ring

lemma upper_ok (hF : Facts) {B : ℝ} (h : upper < B) : ∃ ψ, (molecule 42 21 nuclei).IsState ψ ∧ (molecule 42 21 nuclei).energy ψ < B := by
  refine hf_bound _ 21 rfl rfl (pot hF) (fun a => uF (uo (a.val % 21))) (fun a b e => ?_) (lt_of_le_of_lt ?_ h)
  --> a b : Fin 42;  e : decide (↑a < 21) = decide (↑b < 21)
  --> ⊢ (ip (vl (uF (uo (↑a % 21))))) (vl (uF (uo (↑b % 21)))) = if a = b then 1 else 0
  · rw [u_on hF _ (by omega) _ (by omega)]
    --> ⊢ (if ↑a % 21 = ↑b % 21 then 1 else 0) = if a = b then 1 else 0
    rw [decide_eq_decide] at e
    --> e : ↑a < 21 ↔ ↑b < 21
    exact if_congr (by omega) rfl rfl
  --> ⊢ 1 / 2 * ∑ a, (kin (uF (uo (↑a % 21)))) (uF (uo (↑a % 21))) + (1 / 2 * ∑ a, ∑ b, JK (fun a => decide (↑a < 21)) (fun a => vl (uF (uo (↑a % 21)))) a b - ∑ a, ∑ A ∈ range 15, ZN A * nuc (R (oN + A)) (vl (uF (uo (↑a % 21)))) (vl (uF (uo (↑a % 21)))) + En) ≤ upper
  have sp : ∀ F : Bool → ℕ → ℝ, ∑ a : Fin 42, F (decide (a.val < 21)) (a.val % 21) = ∑ i ∈ range 21, (F true i + F false i) := fun F => by
    --> F : Bool → ℕ → ℝ  ⊢ ∑ a, F (decide (↑a < 21)) (↑a % 21) = ∑ i ∈ range 21, (F true i + F false i)
    rw [Fin.sum_univ_eq_sum_range (fun a => F (decide (a < 21)) (a % 21)) (21 + 21), sum_range_add, ← sum_add_distrib]
    --> ⊢ ∑ x ∈ range 21, (F (decide (x < 21)) (x % 21) + F (decide (21 + x < 21)) ((21 + x) % 21)) = …
    refine sum_congr rfl fun i hi => ?_
    --> i : ℕ;  hi : i ∈ range 21
    --> ⊢ F (decide (i < 21)) (i % 21) + F (decide (21 + i < 21)) ((21 + i) % 21) = F true i + F false i
    rw [mem_range] at hi; /-> hi : i < 21 -/ simp [hi, Nat.mod_eq_of_lt hi]
  have e1 : ∑ i ∈ range 21, kin (uF (uo i)) (uF (uo i)) = ∑ p ∈ range nU, ∑ q ∈ range nU, uD p q * kn (oU + p) (oU + q) := by
    simp only [uF, bil_sum, kin_χ, uD, sum_mul]
    --> ⊢ ∑ i ∈ range 21, ∑ x ∈ range nU, ∑ x_1 ∈ range nU, uo i x * kn (oU + x) (oU + x_1) * uo i x_1 = ∑ x ∈ range nU, ∑ q ∈ range nU, ∑ i ∈ range 21, uo i x * uo i q * kn (oU + x) (oU + q)
    rw [sum_comm]; refine sum_congr rfl fun _ _ => ?_
    --> x✝¹ : ℕ;  x✝ : x✝¹ ∈ range nU
    --> ⊢ ∑ x ∈ range 21, ∑ x_1 ∈ range nU, uo x x✝¹ * kn (oU + x✝¹) (oU + x_1) * uo x x_1 = ∑ q ∈ range nU, ∑ i ∈ range 21, uo i x✝¹ * uo i q * kn (oU + x✝¹) (oU + q)
    rw [sum_comm]; /-> ⊢ ∑ y ∈ range nU, ∑ x ∈ range 21, uo x x✝¹ * kn (oU + x✝¹) (oU + y) * uo x y = … -/ exact sum_congr rfl fun _ _ => sum_congr rfl fun _ _ => by ring
  have e2 : ∀ A, ∑ i ∈ range 21, nuc (R A) (vl (uF (uo i))) (vl (uF (uo i))) = ∑ p ∈ range nU, ∑ q ∈ range nU, uD p q * nu (oU + p) (oU + q) A := fun A => by
    --> A : ℕ
    --> ⊢ ∑ i ∈ range 21, nuc (R A) (vl (uF (uo i))) (vl (uF (uo i))) = ∑ p ∈ range nU, ∑ q ∈ range nU, uD p q * nu (oU + p) (oU + q) A
    have k : ∀ p q, HI (fun x => 1 / ‖x - R A‖ * (χ p x * χ q x)) (nu p q A) := fun p q =>
      ((int_nuc (pa_pos p q) (PC p q) (R A)).mul (pk p q)).congr (fun x => by rw [χ_mul]; ring) (by rw [nu, cp_eq (pa_pos p q), S_pk, mul_assoc]; /-> p q : ℕ  ⊢ pk p q * (vol (pa p q) * cpot (pa p q) (d2 (PC p q) (R A))) = pk p q * (vol (pa p q) * cpot (pa p q) ((pc p q 0 - ce A 0) ^ 2 + (pc p q 1 - ce A 1) ^ 2 + (pc p q 2 - ce A 2) ^ 2)) -/ rfl)
    have := fun c => (HI.bil (n := nU) (m := nU) (fun p _ q _ => k (oU + p) (oU + q)) c c).2
    --> this : ∀ (c : ℕ → ℝ), ∫ (x : Space), (fun z => 1 / ‖z - R A‖ * (dot nU (fun x => (χ (oU + x)) z) c * dot nU (fun x => (χ (oU + x)) z) c)) x = dot nU (fun i => dot nU (fun q => nu (oU + i) (oU + q) A) c) c
    simp only [nuc, uF_apply, this]; simp only [dot, uD, sum_mul]
    --> ⊢ ∑ i ∈ range 21, ∑ x ∈ range nU, ∑ i_1 ∈ range nU, nu (oU + x) (oU + i_1) A * uo i i_1 * uo i x = ∑ x ∈ range nU, ∑ q ∈ range nU, ∑ i ∈ range 21, uo i x * uo i q * nu (oU + x) (oU + q) A
    rw [sum_comm]; refine sum_congr rfl fun _ _ => ?_
    --> x✝ : x✝¹ ∈ range nU
    --> ⊢ ∑ x ∈ range 21, ∑ i ∈ range nU, nu (oU + x✝¹) (oU + i) A * uo x i * uo x x✝¹ = ∑ q ∈ range nU, ∑ i ∈ range 21, uo i x✝¹ * uo i q * nu (oU + x✝¹) (oU + q) A
    rw [sum_comm]; /-> ⊢ ∑ y ∈ range nU, ∑ x ∈ range 21, nu (oU + x✝¹) (oU + y) A * uo x y * uo x x✝¹ = … -/ exact sum_congr rfl fun _ _ => sum_congr rfl fun _ _ => by ring
  obtain ⟨J, hJ⟩ : ∃ J : ℕ → ℕ → ℝ, ∀ i j, eri (vl (uF (uo i))) (vl (uF (uo i))) (vl (uF (uo j))) (vl (uF (uo j))) = J i j := ⟨_, fun _ _ => rfl⟩
  obtain ⟨K, hK⟩ : ∃ J : ℕ → ℕ → ℝ, ∀ i j, eri (vl (uF (uo i))) (vl (uF (uo j))) (vl (uF (uo j))) (vl (uF (uo i))) = J i j := ⟨_, fun _ _ => rfl⟩
  have e3 : S4 (fun p q r s => uD p q * uD r s) = ∑ i ∈ range 21, ∑ j ∈ range 21, J i j := by simp only [← hJ, eri_uF, S4_sum, uD, sum_mul_sum]
  have e4 : S4 (fun p q r s => uD p s * uD q r) = ∑ i ∈ range 21, ∑ j ∈ range 21, K i j := by
    simp only [← hK, eri_uF, S4_sum, uD, sum_mul_sum]; congr 1; ext p q r s
    --> p q r s : ℕ
    --> ⊢ ∑ i ∈ range 21, ∑ j ∈ range 21, uo i p * uo i s * (uo j q * uo j r) = ∑ i ∈ range 21, ∑ i_1 ∈ range 21, uo i p * uo i_1 q * (uo i_1 r * uo i s)
    exact sum_congr rfl fun _ _ => sum_congr rfl fun _ _ => by ring
  have e5 := fun (b : Bool) i => sp fun c j => J i j - if b = c then K i j else 0
  --> e5 : ∀ (b : Bool) (i : ℕ), ∑ a, (J i (↑a % 21) - if b = decide (↑a < 21) then K i (↑a % 21) else 0) = ∑ i_1 ∈ range 21, ((J i i_1 - if b = true then K i i_1 else 0) + (J i i_1 - if b = false then K i i_1 else 0))
  simp only [JK, hJ, hK, e5]
  --> ⊢ … + (1 / 2 * ∑ x, ∑ i ∈ range 21, ((J (↑x % 21) i - if decide (↑x < 21) = true then K (↑x % 21) i else 0) + (J (↑x % 21) i - if decide (↑x < 21) = false then K (↑x % 21) i else 0)) - … + En) ≤ upper
  rw [sp fun _ i => kin (uF (uo i)) (uF (uo i)), sp fun _ i => ∑ A ∈ range 15, ZN A * nuc (R (oN + A)) (vl (uF (uo i))) (vl (uF (uo i))),
    sp fun b i => ∑ j ∈ range 21, ((J i j - if b = true then K i j else 0) + (J i j - if b = false then K i j else 0))]
  simp only [if_true, Bool.true_eq_false, Bool.false_eq_true, if_false, sum_add_distrib, sum_sub_distrib, sum_const_zero]
  have l := sum_le_sum (s := range nU) fun p _ => sum_le_sum (s := range nU) fun r _ => u3_ge p r
  --> l : ∑ i ∈ range nU, ∑ i_1 ∈ range nU, u2 i i_1 ≤ ∑ i ∈ range nU, ∑ i_1 ∈ range nU, u3 i i_1  ⊢ (long)
  rw [u_two, e3, e4] at l
  --> l : 4 * ∑ i ∈ range 21, ∑ j ∈ range 21, J i j - 2 * ∑ i ∈ range 21, ∑ j ∈ range 21, K i j ≤ …
  --> ⊢ (long)
  rw [sum_comm (s := range 21) (t := range 15), e1, upper]
  simp only [← mul_sum, e2]; linarith

/-! The inequalities in one variable. -/
def kk (s : ℝ) : ℝ := ∑ j ∈ range (nk + 1), kc j * exp (-kb j * s)
def Kf (s : ℝ) : ℝ := ∑ j ∈ range nK, Kc j * exp (-Kb j * s)
lemma Kc_pos (j : ℕ) : 0 < Kc j := exp_pos _
lemma Kb_pos (j : ℕ) : 0 < Kb j := exp_pos _
lemma kap_pos : 0 < kap := exp_pos _
lemma gr_nn (w i : ℕ) : 0 ≤ gr w i := by unfold gr; /-> ⊢ 0 ≤ if i = 0 then 0 else |Numerics.sg w i| -/ split_ifs <;> simp
lemma grid {P : ℝ → Prop} (w : ℕ) (h : ∀ i < ng w, ∀ s, gr w i ≤ s → s ≤ gr w (i + 1) → P s) (e : ∀ s, gr w (ng w) ≤ s → P s) : ∀ s, 0 ≤ s → P s :=
  grid_ind (gr w) (ng w) h e

lemma kernel_ok (hF : Facts) : ∀ s, 0 ≤ s → 0.001 ≤ kk s ∧ (0 < s → Kf s + 1 / kk s ≤ 1 / √s + c0) := by
  have key : ∀ a s m, 0 ≤ a → a ≤ s → 0.001 ≤ m → m ≤ ∑ j ∈ range (nk + 1), kc j * exp (-(kb j - kb 0) * s) → 0.001 ≤ kk s ∧ 1 / kk s ≤ exp (kb 0 * a) / m := by
    intro a s m a0 l m0 h
    --> a s m : ℝ;  a0 : 0 ≤ a;  l : a ≤ s;  m0 : 1e-3 ≤ m
    --> h : m ≤ ∑ j ∈ range (nk + 1), kc j * rexp (-(kb j - kb 0) * s)
    have b := hF.kb.1
    --> b : kb 0 ≤ 0
    have e : ∑ j ∈ range (nk + 1), kc j * exp (-(kb j - kb 0) * s) = kk s * exp (kb 0 * s) := by
      rw [kk, sum_mul]; /-> ⊢ … = ∑ i ∈ range (nk + 1), kc i * rexp (-kb i * s) * rexp (kb 0 * s) -/ exact sum_congr rfl fun _ _ => by rw [mul_assoc, ← exp_add]; congr 2; /-> x✝¹ : ℕ;  x✝ : x✝¹ ∈ range (nk + 1)  ⊢ -(kb x✝¹ - kb 0) * s = -kb x✝¹ * s + kb 0 * s -/ ring
    rw [e] at h
    --> h : m ≤ kk s * rexp (kb 0 * s)
    have p : 0 < kk s := pos_of_mul_pos_left (by linarith) (exp_pos (kb 0 * s)).le
    have e1 : exp (kb 0 * s) ≤ exp (kb 0 * a) := exp_le_exp.2 (by nlinarith)
    have e2 : exp (kb 0 * a) ≤ 1 := exp_le_one_iff.2 (by nlinarith)
    rw [div_le_div_iff₀ p (by linarith)]
    --> ⊢ 1e-3 ≤ kk s ∧ 1 * m ≤ rexp (kb 0 * a) * kk s
    constructor <;> nlinarith
  refine grid 0 (fun i hi s l r => ?_) fun s l => ?_
  --> i : ℕ;  hi : i < ng 0;  s : ℝ;  l : gr 0 i ≤ s;  r : s ≤ gr 0 (i + 1)
  · obtain ⟨m0, k0, h⟩ := hF.k1 i hi
    --> m0 : 0 < md 0 i;  k0 : 1e-3 ≤ km i
    --> h : ∀ e < 2, km i ≤ ∑ j ∈ range (nk + 1), lw (kc j) (kb j - kb 0) (md 0 i) (gr 0 (i + e)) ∧ rexp (kb 0 * gr 0 i) / km i - c0 ≤ (3 - gr 0 (i + e) / md 0 i) / (2 * √(md 0 i)) + ∑ j ∈ range nK, lw (-Kc j) (Kb j) 0 (gr 0 (i + e))
    obtain ⟨a1, a2⟩ := h 0 (by omega); obtain ⟨b1, b2⟩ := h 1 (by omega)
    --> a1 : km i ≤ ∑ j ∈ range (nk + 1), lw (kc j) (kb j - kb 0) (md 0 i) (gr 0 (i + 0))
    --> a2 : rexp (kb 0 * gr 0 i) / km i - c0 ≤ (3 - gr 0 (i + 0) / md 0 i) / (2 * √(md 0 i)) + ∑ j ∈ range nK, lw (-Kc j) (Kb j) 0 (gr 0 (i + 0))
    --> b1 : km i ≤ ∑ j ∈ range (nk + 1), lw (kc j) (kb j - kb 0) (md 0 i) (gr 0 (i + 1))
    --> b2 : rexp (kb 0 * gr 0 i) / km i - c0 ≤ (3 - gr 0 (i + 1) / md 0 i) / (2 * √(md 0 i)) + ∑ j ∈ range nK, lw (-Kc j) (Kb j) 0 (gr 0 (i + 1))
    obtain ⟨u, v⟩ := key _ s _ (gr_nn _ _) l k0 ((Und.sum _ fun j => Und.lo (kc j) (kb j - kb 0) (md 0 i)).ge a1 b1 l r)
    --> u : 1e-3 ≤ kk s;  v : 1 / kk s ≤ rexp (kb 0 * gr 0 i) / km i
    refine ⟨u, fun s0 => ?_⟩
    --> s0 : 0 < s  ⊢ Kf s + 1 / kk s ≤ 1 / √s + c0
    have t : Und (gr 0 i) (gr 0 (i + 1)) (fun s => (3 - s / md 0 i) / (2 * √(md 0 i))) ((3 - gr 0 i / md 0 i) / (2 * √(md 0 i))) ((3 - gr 0 (i + 1) / md 0 i) / (2 * √(md 0 i))) :=
      fun p q _ _ z => by
        --> p q : ℝ;  x✝¹ : 0 ≤ p;  x✝ : 0 ≤ q;  z : p + q = 1
        --> ⊢ p * ((3 - gr 0 i / md 0 i) / (2 * √(md 0 i))) + q * ((3 - gr 0 (i + 1) / md 0 i) / (2 * √(md 0 i))) ≤ (fun s => (3 - s / md 0 i) / (2 * √(md 0 i))) (p * gr 0 i + q * gr 0 (i + 1))
        obtain rfl : q = 1 - p := by linarith
        --> ⊢ … + (1 - p) * … ≤ … (p * gr 0 i + (1 - p) * gr 0 (i + 1))
        exact le_of_eq (by ring)
    have := (t.add (Und.sum _ fun j => Und.lo (-Kc j) (Kb j) 0)).ge a2 b2 l r
    --> this : rexp (kb 0 * gr 0 i) / km i - c0 ≤ (3 - s / md 0 i) / (2 * √(md 0 i)) + ∑ i ∈ range nK, -Kc i * rexp (-Kb i * s)
    simp only [neg_mul (Kc _), sum_neg_distrib] at this
    --> this : rexp (kb 0 * gr 0 i) / km i - c0 ≤ (3 - s / md 0 i) / (2 * √(md 0 i)) + -∑ x ∈ range nK, Kc x * rexp (-Kb x * s)
    rw [Kf]; /-> ⊢ ∑ j ∈ range nK, Kc j * rexp (-Kb j * s) + 1 / kk s ≤ 1 / √s + c0 -/ linarith [rs_tan m0 s0]
  --> s : ℝ;  l : gr 0 (ng 0) ≤ s
  · obtain ⟨a, b⟩ := hF.k2
    --> a : 1 ≤ kc 0 + ∑ j ∈ range nk, min (kc (j + 1)) 0 * rexp (-(kb (j + 1) - kb 0) * gr 0 (ng 0))
    --> b : rexp (kb 0 * gr 0 (ng 0)) + ∑ j ∈ range nK, Kc j * rexp (-Kb j * gr 0 (ng 0)) ≤ c0
    obtain ⟨u, v⟩ := key _ s 1 (gr_nn _ _) l (by norm_num) (a.trans (by
      --> ⊢ kc 0 + ∑ j ∈ range nk, min (kc (j + 1)) 0 * rexp (-(kb (j + 1) - kb 0) * gr 0 (ng 0)) ≤ ∑ j ∈ range (nk + 1), kc j * rexp (-(kb j - kb 0) * s)
      rw [sum_range_succ', add_comm]
      --> ⊢ … + kc 0 ≤ ∑ k ∈ range nk, kc (k + 1) * rexp (-(kb (k + 1) - kb 0) * s) + kc 0 * rexp (-(kb 0 - kb 0) * s)
      exact add_le_add (sum_le_sum fun j hj => tail_le (sub_nonneg.2 (hF.kb.2 _ (by simpa using hj))) l) (by simp)))
    --> u : 1e-3 ≤ kk s;  v : 1 / kk s ≤ rexp (kb 0 * gr 0 (ng 0)) / 1
    refine ⟨u, fun _ => le_add_of_nonneg_of_le (by positivity) (le_trans ?_ b)⟩
    --> x✝ : 0 < s
    --> ⊢ Kf s + 1 / kk s ≤ rexp (kb 0 * gr 0 (ng 0)) + ∑ j ∈ range nK, Kc j * rexp (-Kb j * gr 0 (ng 0))
    rw [add_comm]
    --> ⊢ 1 / kk s + Kf s ≤ rexp (kb 0 * gr 0 (ng 0)) + ∑ j ∈ range nK, Kc j * rexp (-Kb j * gr 0 (ng 0))
    exact add_le_add (v.trans_eq (div_one _)) (sum_le_sum fun j _ => mul_le_mul_of_nonneg_left (exp_le_exp.2 (by nlinarith [Kb_pos j])) (Kc_pos j).le)

lemma Ke_pos (j : ℕ) (s : ℝ) : 0 < Ke j |s| := by have := Kb_pos j; unfold Ke; /-> this : 0 < Kb j  ⊢ 0 < Kb j / (1 + Kb j * |s|) -/ positivity
lemma ZN_nn (A : ℕ) : 0 ≤ ZN A := by unfold ZN; /-> ⊢ 0 ≤ if A = 3 then 8 else if A < 5 then 6 else 1 -/ split_ifs <;> norm_num

lemma atom_ok (hF : Facts) {A : ℕ} (hA : A < 15) : ∀ x, 0 ≤ x → -ac A ≤ ∑ k ∈ range 3, ∑ j ∈ range nK, mq A k * Ka j |ms A k| * exp (-Ke j |ms A k| * x)
    + ∑ s ∈ range nV, ∑ n ∈ range (vn s), (if va s n = A then vc s n * exp (-ex (vg s n) * x) else 0) + -(ZN A / √(x + exp (lr A) ^ 2)) := by
  have p : ∀ i, 0 < gr 1 i + exp (lr A) ^ 2 := fun i => by have := gr_nn 1 i; /-> i : ℕ;  this : 0 ≤ gr 1 i  ⊢ 0 < gr 1 i + rexp (lr A) ^ 2 -/ positivity
  refine grid 1 (fun i hi x l r => ?_) fun x l => ?_
  --> i : ℕ;  hi : i < ng 1;  x : ℝ;  l : gr 1 i ≤ x;  r : x ≤ gr 1 (i + 1)
  · refine (((Und.sum _ fun k => Und.sum _ fun j => Und.lo _ _ (md 1 i)).add (Und.sum _ fun s => Und.sum _ (f := fun n x => if va s n = A then vc s n * exp (-ex (vg s n) * x) else 0) fun n => ?_)).add
      (Und.nrs (ZN_nn A) (p _) (p _))).ge (hF.al1 i hi A hA 0 (by omega)) (hF.al1 i hi A hA 1 (by omega)) l r
    --> s n : ℕ
    --> ⊢ Und (gr 1 (i + 0)) (gr 1 (i + 1)) (fun x => …) (if va s n = A then lw (vc s n) (ex (vg s n)) (md 1 i) (gr 1 (i + 0)) else 0) (if va s n = A then lw (vc s n) (ex (vg s n)) (md 1 i) (gr 1 (i + 1)) else 0)
    by_cases h : va s n = A
    --> h : va s n = A
    · simp only [if_pos h]; /-> ⊢ Und (gr 1 (i + 0)) (gr 1 (i + 1)) (fun x => vc s n * rexp (-ex (vg s n) * x)) (lw (vc s n) (ex (vg s n)) (md 1 i) (gr 1 (i + 0))) (lw (vc s n) (ex (vg s n)) (md 1 i) (gr 1 (i + 1))) -/ exact Und.lo _ _ _
    --> h : ¬va s n = A
    · simp [h, Und]
  --> x : ℝ;  l : gr 1 (ng 1) ≤ x
  · have a := hF.al2 A hA
    --> a : ZN A / √(gr 1 (ng 1) + rexp (lr A) ^ 2) ≤ ac A + ∑ k ∈ range 3, ∑ j ∈ range nK, min (mq A k * Ka j |ms A k|) 0 * rexp (-Ke j |ms A k| * gr 1 (ng 1))
    have b := sum_le_sum (s := range 3) fun k _ => sum_le_sum (s := range nK) fun j _ => tail_le (c := mq A k * Ka j |ms A k|) (Ke_pos j (ms A k)).le l
    --> b : ∑ i ∈ range 3, ∑ i_1 ∈ range nK, min (mq A i * Ka i_1 |ms A i|) 0 * rexp (-Ke i_1 |ms A i| * gr 1 (ng 1)) ≤ ∑ i ∈ range 3, ∑ i_1 ∈ range nK, mq A i * Ka i_1 |ms A i| * rexp (-Ke i_1 |ms A i| * x)
    have c : 0 ≤ ∑ s ∈ range nV, ∑ n ∈ range (vn s), (if va s n = A then vc s n * exp (-ex (vg s n) * x) else 0) :=
      sum_nonneg fun s hs => sum_nonneg fun n hn => by have := (hF.vc s (mem_range.1 hs) n (mem_range.1 hn)).1; /-> s : ℕ;  hs : s ∈ range nV;  n : ℕ;  hn : n ∈ range (vn s);  this : 0 ≤ vc s n  ⊢ 0 ≤ if va s n = A then vc s n * rexp (-ex (vg s n) * x) else 0 -/ positivity
    have d : ZN A / √(x + exp (lr A) ^ 2) ≤ ZN A / √(gr 1 (ng 1) + exp (lr A) ^ 2) :=
      div_le_div_of_nonneg_left (ZN_nn A) (sqrt_pos.2 (p _)) (sqrt_le_sqrt (by linarith))
    linarith

lemma res_ok (hF : Facts) {w : ℕ} (hw : w < 2) : 0 ≤ re w ∧ ∀ s, 0 ≤ s → 1 / (ka * s + kap) ≤ ∑ j ∈ range (rn w), rc w j * exp (-(1 / (4 * rb w j)) * s) + re w := by
  obtain ⟨a, b, c⟩ := hF.res w hw
  --> a : ∀ j < rn w, 0 ≤ rc w j ∧ 0 < rb w j;  b : 1 / (ka * gr 2 (ng 2) + kap) ≤ re w
  --> c : ∀ i < ng 2, ∀ e < 2, -re w ≤ ∑ j ∈ range (rn w), lw (rc w j) (1 / (4 * rb w j)) (md 2 i) (gr 2 (i + e)) + -(1 / (ka * gr 2 (i + e) + kap))
  have k := hF.ka
  --> k : 0 < ka
  have p : ∀ i, 0 < ka * gr 2 i + kap := fun i => by have := gr_nn 2 i; have := kap_pos; /-> i : ℕ;  this✝ : 0 ≤ gr 2 i;  this : 0 < kap  ⊢ 0 < ka * gr 2 i + kap -/ positivity
  refine ⟨(one_div_pos.2 (p _)).le.trans b, grid 2 (fun i hi s l r => ?_) fun s l => ?_⟩
  --> i : ℕ;  hi : i < ng 2;  s : ℝ;  l : gr 2 i ≤ s;  r : s ≤ gr 2 (i + 1)
  · have := ((Und.sum _ fun j => Und.lo (rc w j) (1 / (4 * rb w j)) (md 2 i)).add (Und.ninv (p _) (p _))).ge (c i hi 0 (by omega)) (c i hi 1 (by omega)) l r
    --> this : -re w ≤ ∑ i ∈ range (rn w), rc w i * rexp (-(1 / (4 * rb w i)) * s) + -(1 / (ka * s + kap))
    linarith
  --> s : ℝ;  l : gr 2 (ng 2) ≤ s
  · exact le_add_of_nonneg_of_le (sum_nonneg fun j hj => mul_nonneg (a j (mem_range.1 hj)).1 (exp_pos _).le) ((one_div_le_one_div_of_le (p _) (by nlinarith)).trans b)

end Z
end

noncomputable section
open MeasureTheory Finset Real Numerics
namespace Z

def wS (z : Space × Space) : ℝ := 1 / kk (d2 z.1 z.2)
lemma kk_pos (hF : Facts) (x y : Space) : 0 < kk (d2 x y) := lt_of_lt_of_le (by norm_num) (kernel_ok hF _ (d2_nn x y)).1
lemma wS_bd (hF : Facts) : Bd wS :=
  ⟨measurable_const.div (Continuous.measurable (by unfold kk; fun_prop)), 1 / 0.001, fun z => by
    --> ⊢ |wS z| ≤ 1 / 1e-3
    rw [wS, abs_of_pos (one_div_pos.2 (kk_pos hF _ _))]; /-> ⊢ 1 / kk (d2 z.1 z.2) ≤ 1 / 1e-3 -/ exact one_div_le_one_div_of_le (by norm_num) (kernel_ok hF _ (d2_nn _ _)).1⟩

lemma k4_hi (hF : Facts) {p q r s : ℕ} (hp : 0 < ex p + kb 0) (hq : 0 < ex q + kb 0) (hr : 0 < ex r + kb 0) (hs : 0 < ex s + kb 0) :
    HI (fun z : Space × Space => kk (d2 z.1 z.2) * (χ p z.1 * χ q z.2 * (χ r z.1 * χ s z.2))) (k4 p q r s) := by
  have b0 := hF.kb.1
  --> b0 : kb 0 ≤ 0
  have u : 0 < pa p r + 2 * kb 0 := by unfold pa; /-> ⊢ 0 < ex p + ex r + 2 * kb 0 -/ linarith
  have v : 0 < pa q s + 2 * kb 0 := by unfold pa; /-> ⊢ 0 < ex q + ex s + 2 * kb 0 -/ linarith
  have a := pa_pos p r; have b := pa_pos q s
  --> a : 0 < pa p r;  b : 0 < pa q s
  have d : ∀ j ∈ range (nk + 1), 0 < kb j + pa q s ∧ 0 < pa p r * pa q s + kb j * (pa p r + pa q s) := fun j hj => by
    --> j : ℕ;  hj : j ∈ range (nk + 1)  ⊢ 0 < kb j + pa q s ∧ 0 < pa p r * pa q s + kb j * (pa p r + pa q s)
    have := hF.kb.2 j (mem_range.1 hj)
    --> this : kb 0 ≤ kb j
    exact ⟨by linarith, by nlinarith [mul_pos u b, mul_pos v a]⟩
  refine ((HI.sum _ fun j hj => (int_two (d j hj).1 (d j hj).2 (PC p r) (PC q s)).mul (kc j)).mul (pk p r * pk q s)).congr (fun z => ?_) ?_
  --> z : Space × Space
  --> ⊢ pk p r * pk q s * ∑ a ∈ range (nk + 1), kc a * (ga (pa p r) (PC p r) z.1 * ga (pa q s) (PC q s) z.2 * ga (kb a) z.1 z.2) = …
  · rw [mul_mul_mul_comm (χ p _), χ_mul, χ_mul, kk, mul_sum, sum_mul]
    --> ⊢ ∑ i ∈ range (nk + 1), pk p r * pk q s * (kc i * (… * ga (kb i) z.1 z.2)) = ∑ i ∈ range (nk + 1), kc i * rexp (-kb i * d2 z.1 z.2) * (pk p r * ga (pa p r) (PC p r) z.1 * (pk q s * ga (pa q s) (PC q s) z.2))
    exact sum_congr rfl fun j _ => by rw [ga_comm (kb j), ga.eq_1 (kb j)]; /-> j : ℕ;  x✝ : j ∈ range (nk + 1)  ⊢ pk p r * pk q s * (kc j * (… * rexp (-kb j * d2 z.1 z.2))) = kc j * rexp (-kb j * d2 z.1 z.2) * … -/ ring
  --> ⊢ pk p r * pk q s * ∑ a ∈ range (nk + 1), kc a * two (pa p r) (pa q s) (kb a) (d2 (PC p r) (PC q s)) = k4 p q r s
  · simp only [k4, k2, k1, mul_sum]
    --> ⊢ ∑ i ∈ range (nk + 1), pk p r * pk q s * (kc i * two (pa p r) (pa q s) (kb i) (d2 (PC p r) (PC q s))) = ∑ i ∈ range (nk + 1), pk p r * pk q s * PI3 * (kc i * rexp (-(pa p r * pa q s) * pd p r q s * kb i / (pa p r * pa q s + kb i * (pa p r + pa q s))) / ((pa p r * pa q s + kb i * (pa p r + pa q s)) * √(pa p r * pa q s + kb i * (pa p r + pa q s))))
    refine sum_congr rfl fun j hj => ?_
    --> j : ℕ;  hj : j ∈ range (nk + 1)
    --> ⊢ pk p r * pk q s * (kc j * two (pa p r) (pa q s) (kb j) (d2 (PC p r) (PC q s))) = pk p r * pk q s * PI3 * (kc j * rexp (-(pa p r * pa q s) * pd p r q s * kb j / (pa p r * pa q s + kb j * (pa p r + pa q s))) / ((pa p r * pa q s + kb j * (pa p r + pa q s)) * √(pa p r * pa q s + kb j * (pa p r + pa q s))))
    have := (d j hj).2
    --> this : 0 < pa p r * pa q s + kb j * (pa p r + pa q s)
    rw [two, show d2 (PC p r) (PC q s) = pd p r q s from rfl, PI3, PI]
    --> ⊢ pk p r * pk q s * (kc j * ((π / …) ^ 3 * rexp (-(pa p r * pa q s * kb j / (pa p r * pa q s + kb j * (pa p r + pa q s))) * pd p r q s))) = pk p r * pk q s * π ^ 3 * (kc j * rexp (-(pa p r * pa q s) * pd p r q s * kb j / (pa p r * pa q s + kb j * (pa p r + pa q s))) / ((pa p r * pa q s + kb j * (pa p r + pa q s)) * √(pa p r * pa q s + kb j * (pa p r + pa q s))))
    generalize pa p r * pa q s + kb j * (pa p r + pa q s) = D at this
    --> D : ℝ;  this : 0 < D
    --> ⊢ pk p r * pk q s * (kc j * ((π / √D) ^ 3 * rexp (-(pa p r * pa q s * kb j / D) * pd p r q s))) = pk p r * pk q s * π ^ 3 * (kc j * rexp (… / D) / (D * √D))
    rw [div_pow, pow_succ √D, sq_sqrt this.le, show -(pa p r * pa q s * kb j / D) * pd p r q s = -(pa p r * pa q s) * pd p r q s * kb j / D by ring]; /-> ⊢ pk p r * pk q s * (kc j * (π ^ 3 / (D * √D) * …)) = pk p r * pk q s * π ^ 3 * (kc j * rexp (-(pa p r * pa q s) * pd p r q s * kb j / D) / (D * √D)) -/ ring
lemma k4_s1 (p q r s : ℕ) : k4 p q r s = k4 q p s r := by
  simp only [k4]; /-> ⊢ pk p r * pk q s * PI3 * k2 (pa p r * pa q s) (pa p r + pa q s) (-(pa p r * pa q s) * pd p r q s) = pk q s * pk p r * PI3 * k2 (pa q s * pa p r) (pa q s + pa p r) (-(pa q s * pa p r) * pd q s p r) -/ rw [mul_comm (pk p r), mul_comm (pa p r), add_comm (pa p r), show pd p r q s = pd q s p r from d2_comm (PC p r) (PC q s)]
lemma k4_s2 (p q r s : ℕ) : k4 p q r s = k4 r s p q := by
  have a : ∀ p q, pa p q = pa q p := fun _ _ => add_comm _ _
  have b : ∀ p q, pk p q = pk q p := fun p q => by rw [pk, pk, ← ds_eq, d2_comm, ds_eq, mul_comm (ex p), add_comm]
  have c : ∀ p q k, pc p q k = pc q p k := fun p q k => by unfold pc; /-> k : ℕ  ⊢ (ex p * ce p k + ex q * ce q k) / (ex p + ex q) = (ex q * ce q k + ex p * ce p k) / (ex q + ex p) -/ ring
  simp only [k4, pd, a r p, a s q, b r p, b s q, c r p, c s q]

def kS (k a b : ℕ) : ℝ := kx 0 a b + sn k * kx 1 a b
lemma kS_comm (k a b : ℕ) : kS k a b = kS k b a := by
  simp only [kS, kx, if_true, one_ne_zero, if_false]
  --> ⊢ k4 (dI (a / ND) (a % ND)) (dJ (a / ND) (a % ND)) (dI (b / ND) (b % ND)) (dJ (b / ND) (b % ND)) + sn k * k4 (dI (a / ND) (a % ND)) (dJ (a / ND) (a % ND)) (dJ (b / ND) (b % ND)) (dI (b / ND) (b % ND)) = k4 (dI (b / ND) (b % ND)) (dJ (b / ND) (b % ND)) (dI (a / ND) (a % ND)) (dJ (a / ND) (a % ND)) + sn k * k4 (dI (b / ND) (b % ND)) (dJ (b / ND) (b % ND)) (dJ (a / ND) (a % ND)) (dI (a / ND) (a % ND))
  exact congrArg₂ (· + sn k * ·) (k4_s2 _ _ _ _) ((k4_s2 _ _ _ _).trans (k4_s1 _ _ _ _))
def kLo (k a b : ℕ) : ℝ := if a < b then 0 else tw a b * kS k a b

lemma kY_eq {k a g n : ℕ} (ha : a < nP * ND) (hn : n < nn k) : kY k a g n = ∑ B ∈ range ND, kLo k a (g * ND + B) * ph k g n B := by
  rw [kY]; by_cases h : a < g * ND
  --> h : a < g * ND
  --> ⊢ (if nn k ≤ n ∨ a < g * ND then 0 else ∑ B ∈ range ND, if a < g * ND + B then 0 else (if k = 0 then ks (a + 1) (g * ND + B) else ks (nP * ND - a - 1) (nP * ND - (g * ND + B))) * ph k g n B) = …
  · rw [if_pos (.inr h), sum_eq_zero]; intro B _; /-> B : ℕ;  a✝ : B ∈ range ND  ⊢ kLo k a (g * ND + B) * ph k g n B = 0 -/ rw [kLo, if_pos (by omega), zero_mul]
  --> h : ¬a < g * ND
  --> ⊢ (if nn k ≤ n ∨ a < g * ND then 0 else ∑ B ∈ range ND, if a < g * ND + B then 0 else (if k = 0 then ks (a + 1) (g * ND + B) else ks (nP * ND - a - 1) (nP * ND - (g * ND + B))) * ph k g n B) = …
  rw [if_neg (by omega)]
  --> ⊢ (∑ B ∈ range ND, …) = …
  refine sum_congr rfl fun B _ => ?_
  --> B : ℕ;  x✝ : B ∈ range ND  ⊢ (if a < g * ND + B then 0 else …) = kLo k a (g * ND + B) * ph k g n B
  generalize g * ND + B = b
  --> b : ℕ
  --> ⊢ (if a < b then 0 else (if k = 0 then ks (a + 1) b else ks (nP * ND - a - 1) (nP * ND - b)) * ph k g n B) = kLo k a b * ph k g n B
  rw [kLo]; by_cases l : a < b
  --> l : a < b  ⊢ … = (if a < b then 0 else tw a b * kS k a b) * ph k g n B
  · simp [l]
  --> l : ¬a < b  ⊢ … = (if a < b then 0 else tw a b * kS k a b) * ph k g n B
  rw [if_neg l, if_neg l, kS, sn]; congr 1
  --> ⊢ … = tw a b * (kx 0 a b + (if k = 0 then 1 else -1) * kx 1 a b)
  have e1 : kt a b = kx 0 a b := if_pos (by omega)
  have e2 : kt b (a + 1) = kx 1 a b := if_neg (by omega)
  split_ifs
  --> h✝ : k = 0  ⊢ ks (a + 1) b = tw a b * (kx 0 a b + 1 * kx 1 a b)
  · rw [ks, if_neg (by omega), if_pos (by omega), Nat.add_sub_cancel, e1, e2, one_mul]
  --> h✝ : ¬k = 0  ⊢ ks (nP * ND - a - 1) (nP * ND - b) = tw a b * (kx 0 a b + -1 * kx 1 a b)
  · rw [ks, if_neg (by omega), if_neg (by omega), show nP * ND - (nP * ND - a - 1) = a + 1 by omega, show nP * ND - (nP * ND - b) = b by omega, Nat.add_sub_cancel, e1, e2]; /-> ⊢ tw a b * (kx 0 a b - kx 1 a b) = tw a b * (kx 0 a b + -1 * kx 1 a b) -/ ring

def cs (F : V (Space × Space)) (k : ℕ) : V Space →ₗ[ℝ] V Space →ₗ[ℝ] ℝ := c2 _ F.bd + sn k • (c2 _ F.bd).flip
lemma cs_apply (F : V (Space × Space)) (k u v) : cs F k u v = c2 _ F.bd u v + sn k * c2 _ F.bd v u := rfl
lemma sn0 : sn 0 = 1 := if_pos rfl
lemma sn1 : sn 1 = -1 := if_neg one_ne_zero

lemma bazley (hF : Facts) (F : V (Space × Space)) (ξ : ℕ → ℕ → ℝ) :
    ∑ k ∈ range 2, 2 * (dot (nP * ND) (fun a => cs F k (χ (dI (a / ND) (a % ND))) (χ (dJ (a / ND) (a % ND)))) (ξ k) - BF (nP * ND) (kS k) (ξ k) (ξ k)) ≤ ∫ z, wS z * (F z * F z) := by
  have ok : ∀ a < nP * ND, _ := fun a h => hF.pex (a / ND) (Nat.div_lt_of_lt_mul (by rwa [mul_comm])) (a % ND) (Nat.mod_lt _ (Nat.pos_of_lt_mul_left h))
  --> ok : ∀ a < nP * ND, 0 < ex (dI (a / ND) (a % ND)) + kb 0 ∧ 0 < ex (dJ (a / ND) (a % ND)) + kb 0
  unfold kS
  --> ⊢ ∑ k ∈ range 2, 2 * (… - BF (nP * ND) (fun a b => kx 0 a b + sn k * kx 1 a b) (ξ k) (ξ k)) ≤ …
  simp only [sum_range_succ, sum_range_zero, kx, if_true, one_ne_zero, if_false, cs_apply, sn0, sn1]
  obtain ⟨I, hI⟩ : ∃ I : ℕ → ℕ, ∀ a, dI (a / ND) (a % ND) = I a := ⟨_, fun _ => rfl⟩
  obtain ⟨J, hJ⟩ : ∃ I : ℕ → ℕ, ∀ a, dJ (a / ND) (a % ND) = I a := ⟨_, fun _ => rfl⟩
  simp only [hI, hJ] at ok ⊢
  --> ok : ∀ a < nP * ND, 0 < ex (I a) + kb 0 ∧ 0 < ex (J a) + kb 0  ⊢ (long)
  generalize nP * ND = n at ok
  --> n : ℕ;  ok : ∀ a < n, 0 < ex (I a) + kb 0 ∧ 0 < ex (J a) + kb 0  ⊢ (long)
  set f := fun a (z : Space × Space) => (ξ 0 a + ξ 1 a) * (χ (I a) z.1 * χ (J a) z.2) + (ξ 0 a - ξ 1 a) * (χ (J a) z.1 * χ (I a) z.2) with hf
  have h1 := HI.sum (range n) (f := fun a z => f a z * F z) fun a _ =>
    (((c2_hi F.bd (χ (I a)) (χ (J a))).mul (ξ 0 a + ξ 1 a)).add ((c2_hi F.bd (χ (J a)) (χ (I a))).mul (ξ 0 a - ξ 1 a))).congr (fun z => by simp only [hf]; ring) rfl
  --> h1 : HI (fun x => ∑ a ∈ range n, f a x * F x) (∑ a ∈ range n, ((ξ 0 a + ξ 1 a) * ((c2 (fun x => F x) ⋯) (χ (I a))) (χ (J a)) + (ξ 0 a - ξ 1 a) * ((c2 (fun x => F x) ⋯) (χ (J a))) (χ (I a))))
  --> ⊢ (long)
  have h2 : HI (fun z => ∑ a ∈ range n, ∑ b ∈ range n, kk (d2 z.1 z.2) * (f a z * f b z)) _ := HI.sum (range n) fun a ha => HI.sum (range n) fun b hb => by
    --> a : ℕ;  ha : a ∈ range n;  b : ℕ;  hb : b ∈ range n
    --> ⊢ HI (fun z => kk (d2 z.1 z.2) * (f a z * f b z)) (?m.343 a b)
    obtain ⟨a1, a2⟩ := ok a (mem_range.1 ha); obtain ⟨b1, b2⟩ := ok b (mem_range.1 hb)
    --> a1 : 0 < ex (I a) + kb 0;  a2 : 0 < ex (J a) + kb 0;  b1 : 0 < ex (I b) + kb 0
    --> b2 : 0 < ex (J b) + kb 0
    show HI _ (2 * (ξ 0 a * (k4 (I a) (J a) (I b) (J b) + 1 * k4 (I a) (J a) (J b) (I b)) * ξ 0 b + ξ 1 a * (k4 (I a) (J a) (I b) (J b) + -1 * k4 (I a) (J a) (J b) (I b)) * ξ 1 b))
    --> ⊢ HI … (2 * (ξ 0 a * (k4 (I a) (J a) (I b) (J b) + 1 * k4 (I a) (J a) (J b) (I b)) * ξ 0 b + ξ 1 a * (k4 (I a) (J a) (I b) (J b) + -1 * k4 (I a) (J a) (J b) (I b)) * ξ 1 b))
    exact ((((k4_hi hF a1 a2 b1 b2).mul ((ξ 0 a + ξ 1 a) * (ξ 0 b + ξ 1 b))).add ((k4_hi hF a1 a2 b2 b1).mul ((ξ 0 a + ξ 1 a) * (ξ 0 b - ξ 1 b)))).add
      (((k4_hi hF a2 a1 b1 b2).mul ((ξ 0 a - ξ 1 a) * (ξ 0 b + ξ 1 b))).add ((k4_hi hF a2 a1 b2 b1).mul ((ξ 0 a - ξ 1 a) * (ξ 0 b - ξ 1 b))))).congr
      (fun z => by simp only [hf]; ring) (by rw [k4_s1 (J a), k4_s1 (J a)]; /-> ⊢ (ξ 0 a + ξ 1 a) * (ξ 0 b + ξ 1 b) * k4 (I a) (J a) (I b) (J b) + (ξ 0 a + ξ 1 a) * (ξ 0 b - ξ 1 b) * k4 (I a) (J a) (J b) (I b) + ((ξ 0 a - ξ 1 a) * (ξ 0 b + ξ 1 b) * k4 (I a) (J a) (J b) (I b) + (ξ 0 a - ξ 1 a) * (ξ 0 b - ξ 1 b) * k4 (I a) (J a) (I b) (J b)) = 2 * … -/ ring)
  --> h2 : HI (fun z => ∑ a ∈ range n, ∑ b ∈ range n, kk (d2 z.1 z.2) * (f a z * f b z)) (∑ a ∈ range n, ∑ a_1 ∈ range n, 2 * (ξ 0 a * (k4 (I a) (J a) (I a_1) (J a_1) + 1 * k4 (I a) (J a) (J a_1) (I a_1)) * ξ 0 a_1 + ξ 1 a * (k4 (I a) (J a) (I a_1) (J a_1) + -1 * k4 (I a) (J a) (J a_1) (I a_1)) * ξ 1 a_1))
  --> ⊢ (long)
  have := (h1.mul 2).le ((HI.of ((wS_bd hF).int (F.int2 F))).add h2) fun z => by
    --> z : Space × Space
    --> ⊢ 2 * ∑ a ∈ range n, f a z * F z ≤ wS z * (F z * F z) + ∑ a ∈ range n, ∑ b ∈ range n, kk (d2 z.1 z.2) * (f a z * f b z)
    simp only [← mul_sum, ← sum_mul, wS]
    --> ⊢ 2 * ((∑ i ∈ range n, f i z) * F z) ≤ 1 / kk (d2 z.1 z.2) * (F z * F z) + kk (d2 z.1 z.2) * ((∑ i ∈ range n, f i z) * ∑ i ∈ range n, f i z)
    have p := kk_pos hF z.1 z.2
    --> p : 0 < kk (d2 z.1 z.2)
    generalize kk _ = k at p; generalize ∑ a ∈ range n, f a z = u
    --> k : ℝ;  p : 0 < k;  u : ℝ  ⊢ 2 * (u * F z) ≤ 1 / k * (F z * F z) + k * (u * u)
    field_simp; /-> ⊢ 2 * u * F z * k ≤ F z ^ 2 + u ^ 2 * k ^ 2 -/ linarith [sq_nonneg (F z - k * u)]
  --> this : 2 * ∑ a ∈ range n, ((ξ 0 a + ξ 1 a) * ((c2 (fun x => F x) ⋯) (χ (I a))) (χ (J a)) + (ξ 0 a - ξ 1 a) * ((c2 (fun x => F x) ⋯) (χ (J a))) (χ (I a))) ≤ (∫ (x : Space × Space), wS x * (F x * F x)) + ∑ a ∈ range n, ∑ a_1 ∈ range n, 2 * (ξ 0 a * (k4 (I a) (J a) (I a_1) (J a_1) + 1 * k4 (I a) (J a) (J a_1) (I a_1)) * ξ 0 a_1 + ξ 1 a * (k4 (I a) (J a) (I a_1) (J a_1) + -1 * k4 (I a) (J a) (J a_1) (I a_1)) * ξ 1 a_1)
  --> ⊢ (long)
  simp only [← mul_sum _ _ (2 : ℝ)] at this
  --> this : … ≤ … + 2 * ∑ i ∈ range n, ∑ i_1 ∈ range n, (ξ 0 i * (k4 (I i) (J i) (I i_1) (J i_1) + 1 * k4 (I i) (J i) (J i_1) (I i_1)) * ξ 0 i_1 + ξ 1 i * (k4 (I i) (J i) (I i_1) (J i_1) + -1 * k4 (I i) (J i) (J i_1) (I i_1)) * ξ 1 i_1)
  --> ⊢ (long)
  simp only [add_mul (ξ 0 _), sub_mul (ξ 0 _), sum_add_distrib, sum_sub_distrib, BF_eq] at this
  simp only [dot_add, dot_l]
  simp only [dot, mul_comm _ (ξ _ _)]
  linarith

def tU (g c : ℕ) : V Space := ∑ a ∈ range (sz g), tu g a c • χ (ix g a)
def tV (g c : ℕ) : V Space := ∑ a ∈ range (sz g), tv g a c • χ (ix g a)
def sq2 (g : ℕ) : Finset (ℕ × ℕ) := range (sz g) ×ˢ range (sz g)

lemma pD_c2 (hF : Facts) (F : V (Space × Space)) {k g n : ℕ} (hg : g < nP) (hn : n < nn k) :
    ∑ a ∈ sq2 g, pD k g n a.1 a.2 * c2 _ F.bd (χ (ix g a.1)) (χ (ix g a.2)) =
      ∑ A ∈ range ND, ph k g n A * cs F k (χ (dI g A)) (χ (dJ g A)) + ∑ c ∈ range (rt k), ta k g n c * cs F k (tU g c) (tV g c) := by
  trans ∑ a ∈ range (sz g), ∑ b ∈ range (sz g), pX k g n a b * cs F k (χ (ix g a)) (χ (ix g b))
  --> ⊢ … = ∑ a ∈ range (sz g), ∑ b ∈ range (sz g), pX k g n a b * ((cs F k) (χ (ix g a))) (χ (ix g b))
  · simp only [sq2, sum_product, pD, cs_apply, add_mul, mul_add, sum_add_distrib]
    congr 1; rw [sum_comm]; /-> ⊢ ∑ y ∈ range (sz g), ∑ x ∈ range (sz g), sn k * pX k g n y x * ((c2 (fun x => F x) ⋯) (χ (ix g x))) (χ (ix g y)) = ∑ x ∈ range (sz g), ∑ x_1 ∈ range (sz g), pX k g n x x_1 * (sn k * ((c2 (fun x => F x) ⋯) (χ (ix g x_1))) (χ (ix g x))) -/ exact sum_congr rfl fun _ _ => sum_congr rfl fun _ _ => by ring
  --> ⊢ ∑ a ∈ range (sz g), ∑ b ∈ range (sz g), pX k g n a b * ((cs F k) (χ (ix g a))) (χ (ix g b)) = …
  rw [sum_congr rfl fun a ha => sum_congr rfl fun b hb => by rw [pX, if_pos ⟨hn, mem_range.1 ha, mem_range.1 hb⟩, add_mul]]
  --> ⊢ ∑ a ∈ range (sz g), ∑ b ∈ range (sz g), ((if iv (nP + g) (a * sz g + b) < sz (nP + g) then ph k g n (iv (nP + g) (a * sz g + b)) else 0) * … + (∑ c ∈ range (rt k), tt k g n a c * tv g b c) * ((cs F k) (χ (ix g a))) (χ (ix g b))) = …
  simp only [sum_add_distrib]
  --> ⊢ ∑ x ∈ range (sz g), ∑ x_1 ∈ range (sz g), (if iv (nP + g) (x * sz g + x_1) < sz (nP + g) then ph k g n (iv (nP + g) (x * sz g + x_1)) else 0) * ((cs F k) (χ (ix g x))) (χ (ix g x_1)) + ∑ x ∈ range (sz g), ∑ x_1 ∈ range (sz g), (∑ c ∈ range (rt k), tt k g n x c * tv g x_1 c) * ((cs F k) (χ (ix g x))) (χ (ix g x_1)) = …
  obtain ⟨_, b, c⟩ := hF.pset.2 g hg
  --> left✝ : bd g = M;  b : bd (nP + g) = sz g * sz g;  c : sz (nP + g) = ND
  congr 1
  --> ⊢ ∑ x ∈ range (sz g), ∑ x_1 ∈ range (sz g), (if iv (nP + g) (x * sz g + x_1) < sz (nP + g) then ph k g n (iv (nP + g) (x * sz g + x_1)) else 0) * ((cs F k) (χ (ix g x))) (χ (ix g x_1)) = ∑ A ∈ range ND, ph k g n A * ((cs F k) (χ (dI g A))) (χ (dJ g A))
  · have := scat hF (by have := hF.pset.1; omega) b (ph k g n) fun p => cs F k (χ (ix g (p / sz g))) (χ (ix g (p % sz g)))
    --> this : (dot (sz g * sz g) (fun p => if iv (nP + g) p < sz (nP + g) then ph k g n (iv (nP + g) p) else 0) fun p => ((cs F k) (χ (ix g (p / sz g)))) (χ (ix g (p % sz g)))) = dot (sz (nP + g)) (ph k g n) fun a => ((cs F k) (χ (ix g (ix (nP + g) a / sz g)))) (χ (ix g (ix (nP + g) a % sz g)))
    rw [dot, sum_flat] at this
    --> this : ∑ g_1 ∈ range (sz g), ∑ n_1 ∈ range (sz g), (if iv (nP + g) (g_1 * sz g + n_1) < sz (nP + g) then ph k g n (iv (nP + g) (g_1 * sz g + n_1)) else 0) * ((cs F k) (χ (ix g ((g_1 * sz g + n_1) / sz g)))) (χ (ix g ((g_1 * sz g + n_1) % sz g))) = …
    refine Eq.trans ?_ (this.trans (by rw [c]; /-> ⊢ (dot ND (ph k g n) fun a => ((cs F k) (χ (ix g (ix (nP + g) a / sz g)))) (χ (ix g (ix (nP + g) a % sz g)))) = … -/ rfl))
    --> ⊢ … = ∑ g_1 ∈ range (sz g), ∑ n_1 ∈ range (sz g), (if iv (nP + g) (g_1 * sz g + n_1) < sz (nP + g) then ph k g n (iv (nP + g) (g_1 * sz g + n_1)) else 0) * ((cs F k) (χ (ix g ((g_1 * sz g + n_1) / sz g)))) (χ (ix g ((g_1 * sz g + n_1) % sz g)))
    exact sum_congr rfl fun a _ => sum_congr rfl fun b hb => by rw [fl_div a hb, fl_mod a hb]
  --> ⊢ ∑ x ∈ range (sz g), ∑ x_1 ∈ range (sz g), (∑ c ∈ range (rt k), tt k g n x c * tv g x_1 c) * ((cs F k) (χ (ix g x))) (χ (ix g x_1)) = ∑ c ∈ range (rt k), ta k g n c * ((cs F k) (tU g c)) (tV g c)
  · simp only [tU, tV, bil_sum, mul_sum, sum_mul, tt]; symm
    --> ⊢ ∑ x ∈ range (rt k), ∑ x_1 ∈ range (sz g), ∑ i ∈ range (sz g), ta k g n x * (tu g x_1 x * ((cs F k) (χ (ix g x_1))) (χ (ix g i)) * tv g i x) = ∑ x ∈ range (sz g), ∑ x_1 ∈ range (sz g), ∑ i ∈ range (rt k), ta k g n i * tu g x i * tv g x_1 i * …
    rw [sum_comm]; refine sum_congr rfl fun _ _ => ?_
    --> x✝ : x✝¹ ∈ range (sz g)
    --> ⊢ ∑ x ∈ range (rt k), ∑ i ∈ range (sz g), ta k g n x * (tu g x✝¹ x * ((cs F k) (χ (ix g x✝¹))) (χ (ix g i)) * tv g i x) = ∑ x ∈ range (sz g), ∑ i ∈ range (rt k), ta k g n i * tu g x✝¹ i * tv g x i * ((cs F k) (χ (ix g x✝¹))) (χ (ix g x))
    rw [sum_comm]; /-> ⊢ ∑ y ∈ range (sz g), ∑ x ∈ range (rt k), ta k g n x * (tu g x✝¹ x * ((cs F k) (χ (ix g x✝¹))) (χ (ix g y)) * tv g y x) = … -/ exact sum_congr rfl fun _ _ => sum_congr rfl fun _ _ => by ring

lemma pG_use (hF : Facts) {k : ℕ} (hk : k < 2) (x c t : ℕ → ℕ → ℝ)
    (h : ∀ g < nP, ∀ n < nn k, x g n = ∑ A ∈ range ND, ph k g n A * c g A + ∑ j ∈ range (rt k), ta k g n j * t g j) :
    ∃ ξ : ℕ → ℝ, ∑ g ∈ range nP, (∑ n ∈ range (nn k), x g n * x g n - ∑ j ∈ range (R2 + R1), t g j ^ 2) ≤
      2 * (dot (nP * ND) (fun a => c (a / ND) (a % ND)) ξ - BF (nP * ND) (kS k) ξ ξ) := by
  obtain ⟨ξ, hξ⟩ : ∃ ξ : ℕ → ℝ, ∀ g, ∀ A ∈ range ND, ξ (g * ND + A) = dot (nn k) (fun n => ph k g n A) (x g) :=
    ⟨fun a => dot (nn k) (fun n => ph k (a / ND) n (a % ND)) (x (a / ND)), fun g A h => by simp only [fl_div g h, fl_mod g h]⟩
  refine ⟨ξ, ?_⟩
  --> ⊢ ∑ g ∈ range nP, (∑ n ∈ range (nn k), x g n * x g n - ∑ j ∈ range (R2 + R1), t g j ^ 2) ≤ 2 * (dot (nP * ND) (fun a => c (a / ND) (a % ND)) ξ - BF (nP * ND) (kS k) ξ ξ)
  rw [← BF_low _ _ _ (kS_comm k)]
  --> ⊢ … ≤ 2 * (… - BF (nP * ND) (fun i j => if i < j then 0 else tw i j * kS k i j) ξ ξ)
  change _ ≤ 2 * (_ - BF _ (kLo k) ξ ξ)
  --> ⊢ … ≤ 2 * (… - BF (nP * ND) (kLo k) ξ ξ)
  rw [BF, ← dot_sub, dot, sum_flat, mul_sum, ← sub_nonneg, ← sum_sub_distrib]
  --> ⊢ 0 ≤ ∑ x_1 ∈ range nP, (2 * ∑ n ∈ range ND, (c ((x_1 * ND + n) / ND) ((x_1 * ND + n) % ND) - dot (nP * ND) (fun j => kLo k (x_1 * ND + n) j) ξ) * ξ (x_1 * ND + n) - (∑ n ∈ range (nn k), x x_1 n * x x_1 n - ∑ j ∈ range (R2 + R1), t x_1 j ^ 2))
  refine (psd_flat (hF.pG k hk) x).trans (sum_le_sum fun g hg => ?_)
  --> g : ℕ;  hg : g ∈ range nP
  --> ⊢ ∑ n ∈ range (nn k), ∑ h ∈ range nP, ∑ m ∈ range (nn k), x g n * kG k ((g * nn k + n) / nn k) ((g * nn k + n) % nn k) ((h * nn k + m) / nn k) ((h * nn k + m) % nn k) * x h m ≤ 2 * ∑ n ∈ range ND, (c ((g * ND + n) / ND) ((g * ND + n) % ND) - dot (nP * ND) (fun j => kLo k (g * ND + n) j) ξ) * ξ (g * ND + n) - (∑ n ∈ range (nn k), x g n * x g n - ∑ j ∈ range (R2 + R1), t g j ^ 2)
  have e1 : ∑ n ∈ range (nn k), x g n * x g n = _ := dot_congr (x := x g) (h g (mem_range.1 hg))
  --> e1 : ∑ n ∈ range (nn k), x g n * x g n = dot (nn k) (fun i => ∑ A ∈ range ND, ph k g i A * c g A + ∑ j ∈ range (rt k), ta k g i j * t g j) (x g)
  dsimps at e1
  --> e1 : ∑ n ∈ range (nn k), x g n * x g n = ∑ x_1 ∈ range ND, dot (nn k) (fun i => ph k g i x_1) (x g) * c g x_1 + ∑ x_1 ∈ range (rt k), dot (nn k) (fun i => ta k g i x_1) (x g) * t g x_1
  rw [sum_congr rfl fun n hn => sum_congr rfl fun h _ => sum_congr rfl fun m hm => by
    --> n : ℕ;  hn : n ∈ range (nn k);  h : ℕ;  x✝ : h ∈ range nP;  m : ℕ;  hm : m ∈ range (nn k)
    --> ⊢ … = ?m.328 n h m
    rw [fl_div g hn, fl_mod g hn, fl_div h hm, fl_mod h hm, kG, sum_congr (s₁ := range ND) rfl fun A hA => by
      --> A : ℕ;  hA : A ∈ range ND  ⊢ ph k g n A * kY k (g * ND + A) h m = ?m.360 A
      rw [kY_eq (by rw [mem_range] at hg hA; nlinarith) (mem_range.1 hm)]], sum_comm]
  --> ⊢ ∑ y ∈ range nP, ∑ x_1 ∈ range (nn k), ∑ m ∈ range (nn k), x g x_1 * (de g y * (de x_1 m - ∑ c ∈ range (rt k), ta k g x_1 c * ta k g m c) - 2 * ∑ A ∈ range ND, ph k g x_1 A * ∑ B ∈ range ND, kLo k (g * ND + A) (y * ND + B) * ph k y m B) * x y m ≤ …
  simp only [BF_eq]
  --> ⊢ ∑ x_1 ∈ range nP, BF (nn k) (fun i j => de g x_1 * (de i j - ∑ c ∈ range (rt k), ta k g i c * ta k g j c) - 2 * ∑ A ∈ range ND, ph k g i A * ∑ B ∈ range ND, kLo k (g * ND + A) (x_1 * ND + B) * ph k x_1 j B) (x g) (x x_1) ≤ …
  have e2 : ∀ h, dot (nn k) (fun i => dot (nn k) (fun j => de i j) (x h)) (x g) = _ := fun h => BF_de _ _ _
  --> e2 : ∀ (h : ℕ), dot (nn k) (fun i => dot (nn k) (fun j => de i j) (x h)) (x g) = ∑ i ∈ range (nn k), x g i * x h i
  dsimps
  --> ⊢ ∑ x_1 ∈ range nP, (de g x_1 * (dot (nn k) (fun i => dot (nn k) (de i) (x x_1)) (x g) - ∑ x_2 ∈ range (rt k), dot (nn k) (fun i => ta k g i x_2) (x g) * dot (nn k) (fun i => ta k g i x_2) (x x_1)) - 2 * ∑ x_2 ∈ range ND, dot (nn k) (fun i => ph k g i x_2) (x g) * ∑ x_3 ∈ range ND, kLo k (g * ND + x_2) (x_1 * ND + x_3) * dot (nn k) (fun i => ph k x_1 i x_3) (x x_1)) ≤ …
  simp only [e2]
  --> ⊢ ∑ x_1 ∈ range nP, (de g x_1 * (∑ i ∈ range (nn k), x g i * x x_1 i - …) - …) ≤ …
  rw [sum_sub_distrib, sum_eq_single_of_mem g hg (fun h _ n => by simp [de, n.symm]), de, if_pos rfl, ← mul_sum, sum_comm]
  --> ⊢ 1 * (∑ i ∈ range (nn k), x g i * x g i - ∑ x_1 ∈ range (rt k), dot (nn k) (fun i => ta k g i x_1) (x g) * dot (nn k) (fun i => ta k g i x_1) (x g)) - 2 * ∑ y ∈ range ND, ∑ x_1 ∈ range nP, dot (nn k) (fun i => ph k g i y) (x g) * ∑ x_2 ∈ range ND, kLo k (g * ND + y) (x_1 * ND + x_2) * dot (nn k) (fun i => ph k x_1 i x_2) (x x_1) ≤ …
  have e3 : ∀ A ∈ range ND, (c ((g * ND + A) / ND) ((g * ND + A) % ND) - dot (nP * ND) (fun j => kLo k (g * ND + A) j) ξ) * ξ (g * ND + A) =
      dot (nn k) (fun n => ph k g n A) (x g) * c g A - ∑ h ∈ range nP, dot (nn k) (fun n => ph k g n A) (x g) *
        ∑ B ∈ range ND, kLo k (g * ND + A) (h * ND + B) * dot (nn k) (fun n => ph k h n B) (x h) := fun A hA => by
    --> A : ℕ;  hA : A ∈ range ND
    --> ⊢ (c ((g * ND + A) / ND) ((g * ND + A) % ND) - dot (nP * ND) (fun j => kLo k (g * ND + A) j) ξ) * ξ (g * ND + A) = dot (nn k) (fun n => ph k g n A) (x g) * c g A - ∑ h ∈ range nP, dot (nn k) (fun n => ph k g n A) (x g) * ∑ B ∈ range ND, kLo k (g * ND + A) (h * ND + B) * dot (nn k) (fun n => ph k h n B) (x h)
    rw [fl_div g hA, fl_mod g hA, hξ g A hA, ← mul_sum, dot.eq_1 (nP * ND), sum_flat, sum_congr rfl fun h _ => sum_congr rfl fun B hB => by rw [hξ h B hB]]; /-> ⊢ (c g A - ∑ h ∈ range nP, …) * dot (nn k) (fun n => ph k g n A) (x g) = dot (nn k) (fun n => ph k g n A) (x g) * c g A - dot (nn k) (fun n => ph k g n A) (x g) * ∑ i ∈ range nP, ∑ B ∈ range ND, kLo k (g * ND + A) (i * ND + B) * dot (nn k) (fun n => ph k i n B) (x i) -/ ring
  rw [sum_congr rfl e3, sum_sub_distrib]
  --> ⊢ … ≤ 2 * (∑ x_1 ∈ range ND, dot (nn k) (fun n => ph k g n x_1) (x g) * c g x_1 - ∑ x_1 ∈ range ND, ∑ h ∈ range nP, dot (nn k) (fun n => ph k g n x_1) (x g) * ∑ B ∈ range ND, kLo k (g * ND + x_1) (h * ND + B) * dot (nn k) (fun n => ph k h n B) (x h)) - …
  have := sum_le_sum (s := range (rt k)) fun j _ => two_mul_le_add_sq (dot (nn k) (fun n => ta k g n j) (x g)) (t g j)
  --> this : ∑ i ∈ range (rt k), 2 * dot (nn k) (fun n => ta k g n i) (x g) * t g i ≤ ∑ i ∈ range (rt k), (dot (nn k) (fun n => ta k g n i) (x g) ^ 2 + t g i ^ 2)
  simp only [mul_assoc, ← mul_sum, sum_add_distrib, sq (dot _ _ _)] at this
  --> this : 2 * ∑ i ∈ range (rt k), … * t g i ≤ ∑ x_1 ∈ range (rt k), dot (nn k) (fun n => ta k g n x_1) (x g) * dot (nn k) (fun n => ta k g n x_1) (x g) + ∑ x ∈ range (rt k), t g x ^ 2
  have l := sum_le_sum_of_subset_of_nonneg (f := fun j => t g j ^ 2) (range_mono (show rt k ≤ R2 + R1 by unfold rt; split_ifs <;> omega)) fun _ _ _ => sq_nonneg _
  --> l : ∑ i ∈ range (rt k), t g i ^ 2 ≤ ∑ i ∈ range (R2 + R1), t g i ^ 2
  linarith

def fD (Γ : V4 → ℝ) (k g n : ℕ) : ℝ := ∑ a ∈ sq2 g, ∑ b ∈ sq2 g, pD k g n a.1 a.2 * pD k g n b.1 b.2 * Γ (χ (ix g a.1), χ (ix g a.2), χ (ix g b.1), χ (ix g b.2))
def f2 (Γ : V4 → ℝ) : ℝ := ∑ g ∈ range nP, (∑ n ∈ range (nn 0), fD Γ 0 g n + ∑ n ∈ range (nn 1), fD Γ 1 g n -
  ∑ c ∈ range (R2 + R1), 2 * (Γ (tU g c, tV g c, tU g c, tV g c) + Γ (tV g c, tU g c, tV g c, tU g c)))
lemma f2_lin : Lin f2 := by
  have : ∀ k g n, Lin fun Γ => fD Γ k g n := fun _ _ _ => .sum _ fun _ => .sum _ fun _ => .mul _ (.ev _)
  exact .sum _ fun g => ((Lin.sum _ (this 0 g)).add (.sum _ (this 1 g))).sub (.sum _ fun _ => .mul _ (.add (.ev _) (.ev _)))

lemma f2_le (hF : Facts) (F : V (Space × Space)) : f2 (fun a => c2 _ F.bd a.1 a.2.1 * c2 _ F.bd a.2.2.1 a.2.2.2) ≤ ∫ z, wS z * (F z * F z) := by
  choose! ξ h using fun k hk => pG_use hF (k := k) hk _ _ _ fun g hg n hn => pD_c2 hF F hg hn
  --> ξ : ℕ → ℕ → ℝ
  --> h : ∀ k < 2, ∑ g ∈ range nP, (∑ n ∈ range (nn k), (∑ a ∈ sq2 g, pD k g n a.1 a.2 * ((c2 (fun x => F x) ⋯) (χ (ix g a.1))) (χ (ix g a.2))) * ∑ a ∈ sq2 g, pD k g n a.1 a.2 * ((c2 (fun x => F x) ⋯) (χ (ix g a.1))) (χ (ix g a.2)) - ∑ j ∈ range (R2 + R1), ((cs F k) (tU g j)) (tV g j) ^ 2) ≤ 2 * (dot (nP * ND) (fun a => ((cs F k) (χ (dI (a / ND) (a % ND)))) (χ (dJ (a / ND) (a % ND)))) (ξ k) - BF (nP * ND) (kS k) (ξ k) (ξ k))
  refine le_trans (le_of_eq ?_) ((sum_le_sum fun k hk => h k (mem_range.1 hk)).trans (bazley hF F ξ))
  --> ⊢ … = ∑ i ∈ range 2, ∑ g ∈ range nP, (∑ n ∈ range (nn i), (∑ a ∈ sq2 g, pD i g n a.1 a.2 * ((c2 (fun x => F x) ⋯) (χ (ix g a.1))) (χ (ix g a.2))) * ∑ a ∈ sq2 g, pD i g n a.1 a.2 * ((c2 (fun x => F x) ⋯) (χ (ix g a.1))) (χ (ix g a.2)) - ∑ j ∈ range (R2 + R1), ((cs F i) (tU g j)) (tV g j) ^ 2)
  rw [sum_range_succ, sum_range_one, ← sum_add_distrib]
  refine sum_congr rfl fun g _ => ?_
  --> g : ℕ;  x✝ : g ∈ range nP  ⊢ (long)
  rw [sub_add_sub_comm, ← sum_add_distrib (s := range (R2 + R1))]
  congr 1
  · simp only [fD, sum_mul_sum, mul_mul_mul_comm (pD _ _ _ _ _) (pD _ _ _ _ _)]
  --> ⊢ ∑ c ∈ range (R2 + R1), 2 * ((fun a => …) (tU g c, tV g c, tU g c, tV g c) + (fun a => ((c2 (fun x => F x) ⋯) a.1) a.2.1 * ((c2 (fun x => F x) ⋯) a.2.2.1) a.2.2.2) (tV g c, tU g c, tV g c, tU g c)) = ∑ x ∈ range (R2 + R1), (((cs F 0) (tU g x)) (tV g x) ^ 2 + ((cs F 1) (tU g x)) (tV g x) ^ 2)
  · exact sum_congr rfl fun c _ => by simp only [cs_apply, sn0, sn1]; /-> c : ℕ;  x✝ : c ∈ range (R2 + R1)  ⊢ 2 * (((c2 (fun x => F x) ⋯) (tU g c)) (tV g c) * ((c2 (fun x => F x) ⋯) (tU g c)) (tV g c) + ((c2 (fun x => F x) ⋯) (tV g c)) (tU g c) * ((c2 (fun x => F x) ⋯) (tV g c)) (tU g c)) = (((c2 (fun x => F x) ⋯) (tU g c)) (tV g c) + 1 * ((c2 (fun x => F x) ⋯) (tV g c)) (tU g c)) ^ 2 + (((c2 (fun x => F x) ⋯) (tU g c)) (tV g c) + -1 * ((c2 (fun x => F x) ⋯) (tV g c)) (tU g c)) ^ 2 -/ ring

def fP (γ : V Space × V Space → ℝ) : ℝ := ∑ g ∈ range nP, ∑ a ∈ range (sz g), ∑ b ∈ range (sz g), pF g a b * γ (χ (ix g a), χ (ix g b))

lemma low_mul (n : ℕ) (F m : ℕ → ℕ → ℝ) (h : ∀ i j, F i j = F j i) (h' : ∀ i j, m i j = m j i) :
    ∑ i ∈ range n, ∑ j ∈ range n, (if i < j then 0 else tw i j * F i j) * m i j = ∑ i ∈ range n, ∑ j ∈ range n, F i j * m i j := by
  simp only [ite_mul, zero_mul, mul_assoc]; /-> ⊢ (∑ x ∈ range n, ∑ x_1 ∈ range n, if x < x_1 then 0 else tw x x_1 * (F x x_1 * m x x_1)) = … -/ exact sum_low n _ fun i j => by rw [h, h']

lemma fD_ge {γ Γ} (r : Rep (X := Space) γ Γ) (k g : ℕ) :
    (4 - 2 * sn k) * ∑ a ∈ range (sz g), ∑ b ∈ range (sz g), pQ k g a b * (γ (χ (ix g a)) (χ (ix g b)) - Sg g a b) ≤
      ∑ n ∈ range (nn k), fD (fun a => Γ a.1 a.2.1 a.2.2.1 a.2.2.2) k g n := by
  obtain ⟨m, hm⟩ : ∃ m : ℕ → ℕ → ℝ, ∀ a b, γ (χ (ix g a)) (χ (ix g b)) - Sg g a b = m a b := ⟨_, fun _ _ => rfl⟩
  simp only [hm, pQ]
  --> ⊢ (4 - 2 * sn k) * ∑ x ∈ range (sz g), ∑ b ∈ range (sz g), (if x < b then 0 else tw x b * ∑ n ∈ range (nn k), ∑ d ∈ range (sz g), pDS k g n x d * pD k g n b d) * m x b ≤ …
  have ss : sn k * sn k = 1 := by unfold sn; /-> ⊢ ((if k = 0 then 1 else -1) * if k = 0 then 1 else -1) = 1 -/ split_ifs <;> norm_num
  rw [sum_congr rfl fun a ha => sum_congr rfl fun c _ => by
    --> a : ℕ;  ha : a ∈ range (sz g);  c : ℕ;  x✝ : c ∈ range (sz g)
    --> ⊢ (if a < c then 0 else tw a c * ∑ n ∈ range (nn k), ∑ d ∈ range (sz g), pDS k g n a d * pD k g n c d) * m a c = ?m.151 a c
    rw [sum_congr rfl fun n hn => sum_congr rfl fun d hd => by rw [pDS, if_pos ⟨mem_range.1 hn, mem_range.1 ha, mem_range.1 hd⟩, sum_mul]],
    low_mul _ _ _ (fun a c => sum_congr rfl fun n _ => sum_comm.trans (sum_congr rfl fun _ _ => sum_congr rfl fun _ _ => by rw [Sg, Sg, S_comm]; /-> a c n : ℕ;  x✝⁴ : n ∈ range (nn k);  x✝² : x✝³ ∈ range (sz g);  x✝ : x✝¹ ∈ range (sz g)  ⊢ pD k g n a x✝³ * S (ix g x✝³) (ix g x✝¹) * pD k g n c x✝¹ = pD k g n c x✝¹ * S (ix g x✝³) (ix g x✝¹) * pD k g n a x✝³ -/ ring))
      (fun a b => by rw [← hm, ← hm, r.symm, Sg, Sg, S_comm])]
  --> ⊢ (4 - 2 * sn k) * ∑ i ∈ range (sz g), ∑ j ∈ range (sz g), (∑ n ∈ range (nn k), ∑ x ∈ range (sz g), ∑ y ∈ range (sz g), pD k g n i y * Sg g x y * pD k g n j x) * m i j ≤ …
  simp only [sum_mul, sum_comm (s := range (sz g)) (t := range (nn k))]
  --> ⊢ (4 - 2 * sn k) * ∑ y ∈ range (nn k), ∑ x ∈ range (sz g), ∑ x_1 ∈ range (sz g), ∑ x_2 ∈ range (sz g), ∑ i ∈ range (sz g), pD k g y x i * Sg g x_2 i * pD k g y x_1 x_2 * m x x_1 ≤ …
  rw [mul_sum]; refine sum_le_sum fun n _ => ?_
  --> n : ℕ;  x✝ : n ∈ range (nn k)
  --> ⊢ (4 - 2 * sn k) * ∑ x ∈ range (sz g), ∑ x_1 ∈ range (sz g), ∑ x_2 ∈ range (sz g), ∑ i ∈ range (sz g), pD k g n x i * Sg g x_2 i * pD k g n x_1 x_2 * m x x_1 ≤ …
  obtain ⟨T, hT⟩ : ∃ T : (ℕ → ℕ → ℝ) → ℝ, ∀ f, T f = ∑ a ∈ sq2 g, pD k g n a.1 a.2 * f a.1 a.2 := ⟨_, fun _ => rfl⟩
  have sw : ∀ f, T f = sn k * T (fun a b => f b a) := fun f => by
    --> f : ℕ → ℕ → ℝ  ⊢ T f = sn k * T fun a b => f b a
    simp only [hT, sq2, sum_product, mul_sum]; rw [sum_comm]
    --> ⊢ ∑ y ∈ range (sz g), ∑ x ∈ range (sz g), pD k g n x y * f x y = ∑ x ∈ range (sz g), ∑ i ∈ range (sz g), sn k * (pD k g n x i * f i x)
    exact sum_congr rfl fun a _ => sum_congr rfl fun b _ => by unfold pD; /-> a : ℕ;  x✝¹ : a ∈ range (sz g);  b : ℕ;  x✝ : b ∈ range (sz g)  ⊢ (pX k g n b a + sn k * pX k g n a b) * f b a = sn k * ((pX k g n a b + sn k * pX k g n b a) * f b a) -/ linear_combination -pX k g n b a * f b a * ss
  have ml : ∀ f : ℕ → ℕ → ℝ, T (fun a b => sn k * f a b) = sn k * T f := fun f => by simp only [hT, mul_sum, mul_left_comm]
  have s2 : ∀ f : ℕ → ℕ → ℕ → ℕ → ℝ, T (fun a b => T (f a b)) = sn k * T (fun a b => T fun c d => f a b d c) := fun f => by
    --> f : ℕ → ℕ → ℕ → ℕ → ℝ  ⊢ (T fun a b => T (f a b)) = sn k * T fun a b => T fun c d => f a b d c
    rw [← ml]; congr 1; ext a b; /-> a b : ℕ  ⊢ T (f a b) = sn k * T fun c d => f a b d c -/ exact sw _
  have e0 : T (fun a b => T fun c d => Sg g b d * m a c) = ∑ a ∈ range (sz g), ∑ c ∈ range (sz g), ∑ d ∈ range (sz g), ∑ b ∈ range (sz g), pD k g n a b * Sg g d b * pD k g n c d * m a c := by
    simp only [hT, sq2, sum_product, mul_sum]; refine sum_congr rfl fun a _ => ?_
    --> a : ℕ;  x✝ : a ∈ range (sz g)
    --> ⊢ ∑ x ∈ range (sz g), ∑ x_1 ∈ range (sz g), ∑ x_2 ∈ range (sz g), pD k g n a x * (pD k g n x_1 x_2 * (Sg g x x_2 * m a x_1)) = …
    rw [sum_comm]; refine sum_congr rfl fun c _ => ?_
    --> c : ℕ;  x✝ : c ∈ range (sz g)
    --> ⊢ ∑ x ∈ range (sz g), ∑ x_1 ∈ range (sz g), pD k g n a x * (pD k g n c x_1 * (Sg g x x_1 * m a c)) = …
    rw [sum_comm]; /-> ⊢ ∑ y ∈ range (sz g), ∑ x ∈ range (sz g), pD k g n a x * (pD k g n c y * (Sg g x y * m a c)) = … -/ exact sum_congr rfl fun _ _ => sum_congr rfl fun _ _ => by rw [Sg, Sg, S_comm]; /-> x✝² : x✝³ ∈ range (sz g);  x✝ : x✝¹ ∈ range (sz g)  ⊢ pD k g n a x✝¹ * (pD k g n c x✝³ * (S (ix g x✝³) (ix g x✝¹) * m a c)) = pD k g n a x✝¹ * S (ix g x✝³) (ix g x✝¹) * pD k g n c x✝³ * m a c -/ ring
  have e1 := s2 fun a b c d => Sg g b c * m a d
  --> e1 : (T fun a b => T fun c d => Sg g b c * m a d) = sn k * T fun a b => T fun c d => Sg g b d * m a c
  have e2 := sw fun a b => T fun c d => Sg g a d * m b c
  --> e2 : (T fun a b => T fun c d => Sg g a d * m b c) = sn k * T fun a b => T fun c d => Sg g b d * m a c
  have e3 := sw fun a b => T fun c d => Sg g a c * m b d
  --> e3 : (T fun a b => T fun c d => Sg g a c * m b d) = sn k * T fun a b => T fun c d => Sg g b c * m a d
  rw [e1, ← mul_assoc, ss] at e3
  --> e3 : (T fun a b => T fun c d => Sg g a c * m b d) = 1 * T fun a b => T fun c d => Sg g b d * m a c
  have q := r.q (sq2 g) (fun a => pD k g n a.1 a.2) (fun a => χ (ix g a.1)) (fun a => χ (ix g a.2))
  have : 0 ≤ fD (fun a => Γ a.1 a.2.1 a.2.2.1 a.2.2.2) k g n - 2 * T (fun a b => T fun c d => Sg g a c * m b d) - 2 * T (fun a b => T fun c d => Sg g b d * m a c)
      + T (fun a b => T fun c d => Sg g a d * m b c) + T (fun a b => T fun c d => Sg g b c * m a d) := by
    refine q.trans_eq ?_
    simp only [hT, fD, mul_sum, ← sum_add_distrib, ← sum_sub_distrib]
    exact sum_congr rfl fun _ _ => sum_congr rfl fun _ _ => by simp only [← hm, ip_χ, Sg]; /-> x✝³ : ℕ × ℕ;  x✝² : x✝³ ∈ sq2 g;  x✝¹ : ℕ × ℕ;  x✝ : x✝¹ ∈ sq2 g  ⊢ (long) -/ ring
  rw [← e0]; /-> ⊢ ((4 - 2 * sn k) * T fun a b => T fun c d => Sg g b d * m a c) ≤ … -/ linarith

lemma f2_ge {γ Γ} (r : Rep (X := Space) γ Γ) : 2 * (fP (fun a => γ a.1 a.2) - EP) ≤ f2 (fun a => Γ a.1 a.2.1 a.2.2.1 a.2.2.2) := by
  rw [fP, EP, ← sum_sub_distrib, mul_sum]
  --> ⊢ ∑ i ∈ range nP, 2 * (∑ a ∈ range (sz i), ∑ b ∈ range (sz i), pF i a b * (γ (χ (ix i a), χ (ix i b)).1) (χ (ix i a), χ (ix i b)).2 - ∑ a ∈ range (sz i), ∑ b ∈ range (sz i), (pQ 0 i a b + 3 * pQ 1 i a b) * Sg i a b) ≤ …
  refine sum_le_sum fun g _ => ?_
  --> g : ℕ;  x✝ : g ∈ range nP  ⊢ (long)
  have a := fD_ge r 0 g; have b := fD_ge r 1 g
  --> a : (4 - 2 * sn 0) * ∑ a ∈ range (sz g), ∑ b ∈ range (sz g), pQ 0 g a b * ((γ (χ (ix g a))) (χ (ix g b)) - Sg g a b) ≤ ∑ n ∈ range (nn 0), fD (fun a => Γ a.1 a.2.1 a.2.2.1 a.2.2.2) 0 g n
  --> b : (4 - 2 * sn 1) * ∑ a ∈ range (sz g), ∑ b ∈ range (sz g), pQ 1 g a b * ((γ (χ (ix g a))) (χ (ix g b)) - Sg g a b) ≤ ∑ n ∈ range (nn 1), fD (fun a => Γ a.1 a.2.1 a.2.2.1 a.2.2.2) 1 g n
  --> ⊢ (long)
  have c : ∑ c ∈ range (R2 + R1), 2 * (Γ (tU g c) (tV g c) (tU g c) (tV g c) + Γ (tV g c) (tU g c) (tV g c) (tU g c)) ≤ 2 * ∑ c ∈ range (R2 + R1), tn g c * γ (tU g c) (tU g c) := by
    rw [mul_sum]; refine sum_le_sum fun c _ => ?_
    --> c : ℕ;  x✝ : c ∈ range (R2 + R1)  ⊢ … ≤ 2 * (tn g c * (γ (tU g c)) (tU g c))
    have : tn g c = (if c < R2 then 4 else 2) * ip (tV g c) (tV g c) := by rw [tV, bil_sum, BF_eq]; simp only [ip_χ]; /-> ⊢ tn g c = (if c < R2 then 4 else 2) * BF (sz g) (fun i j => S (ix g i) (ix g j)) (fun i => tv g i c) fun i => tv g i c -/ rfl
    rw [this, r.t3 (tU g c)]; split_ifs with h
    --> h : c < R2
    --> ⊢ 2 * (… + Γ (tU g c) (tV g c) (tU g c) (tV g c)) ≤ 2 * (4 * (ip (tV g c)) (tV g c) * (γ (tU g c)) (tU g c))
    · linarith [r.t2 (tU g c) (tV g c)]
    --> h : ¬c < R2
    --> ⊢ 2 * (… + Γ (tU g c) (tV g c) (tU g c) (tV g c)) ≤ 2 * (2 * (ip (tV g c)) (tV g c) * (γ (tU g c)) (tU g c))
    · rw [show tV g c = tU g c by simp only [tV, tU, tv, if_neg h]]; /-> ⊢ 2 * (Γ (tU g c) (tU g c) (tU g c) (tU g c) + Γ (tU g c) (tU g c) (tU g c) (tU g c)) ≤ 2 * (2 * (ip (tU g c)) (tU g c) * (γ (tU g c)) (tU g c)) -/ linarith [r.t1 (tU g c)]
  have d : ∑ a ∈ range (sz g), ∑ b ∈ range (sz g), (if a < b then 0 else tw a b * ∑ c ∈ range (R2 + R1), tn g c * (tu g a c * tu g b c)) * γ (χ (ix g a)) (χ (ix g b)) =
      ∑ c ∈ range (R2 + R1), tn g c * γ (tU g c) (tU g c) := by
    rw [low_mul _ _ _ (fun _ _ => sum_congr rfl fun _ _ => by ring) (fun _ _ => r.symm _ _)]
    --> ⊢ ∑ i ∈ range (sz g), ∑ j ∈ range (sz g), (∑ c ∈ range (R2 + R1), tn g c * (tu g i c * tu g j c)) * (γ (χ (ix g i))) (χ (ix g j)) = …
    simp only [tU, bil_sum, mul_sum, sum_mul]; symm
    --> ⊢ ∑ x ∈ range (R2 + R1), ∑ x_1 ∈ range (sz g), ∑ i ∈ range (sz g), tn g x * (tu g x_1 x * (γ (χ (ix g x_1))) (χ (ix g i)) * tu g i x) = ∑ x ∈ range (sz g), ∑ x_1 ∈ range (sz g), ∑ i ∈ range (R2 + R1), tn g i * (tu g x i * tu g x_1 i) * (γ (χ (ix g x))) (χ (ix g x_1))
    rw [sum_comm]; refine sum_congr rfl fun c _ => ?_
    --> c : ℕ;  x✝ : c ∈ range (sz g)
    --> ⊢ ∑ x ∈ range (R2 + R1), ∑ i ∈ range (sz g), tn g x * (tu g c x * (γ (χ (ix g c))) (χ (ix g i)) * tu g i x) = ∑ x ∈ range (sz g), ∑ i ∈ range (R2 + R1), tn g i * (tu g c i * tu g x i) * (γ (χ (ix g c))) (χ (ix g x))
    rw [sum_comm]; /-> ⊢ ∑ y ∈ range (sz g), ∑ x ∈ range (R2 + R1), tn g x * (tu g c x * (γ (χ (ix g c))) (χ (ix g y)) * tu g y x) = … -/ exact sum_congr rfl fun _ _ => sum_congr rfl fun _ _ => by ring
  simp only [mul_sub (pQ _ _ _ _), sum_sub_distrib, sn0, sn1] at a b
  --> a : (4 - 2 * 1) * (∑ x ∈ range (sz g), ∑ x_1 ∈ range (sz g), pQ 0 g x x_1 * (γ (χ (ix g x))) (χ (ix g x_1)) - ∑ x ∈ range (sz g), ∑ x_1 ∈ range (sz g), pQ 0 g x x_1 * Sg g x x_1) ≤ …
  --> b : (4 - 2 * -1) * (∑ x ∈ range (sz g), ∑ x_1 ∈ range (sz g), pQ 1 g x x_1 * (γ (χ (ix g x))) (χ (ix g x_1)) - ∑ x ∈ range (sz g), ∑ x_1 ∈ range (sz g), pQ 1 g x x_1 * Sg g x x_1) ≤ …
  --> ⊢ (long)
  simp only [pF, add_mul, sub_mul, sum_add_distrib (s := range (sz g)), sum_sub_distrib, d, mul_assoc (3 : ℝ), ← mul_sum _ _ (3 : ℝ)]
  linarith

lemma scat2 (hF : Facts) {t : ℕ} (ht : t < nSet) (hn : bd t = M) (f : ℕ → ℕ → ℝ) (y : ℕ → ℝ) :
    BF M (fun p q => if iv t p < sz t then f (iv t p) q else 0) y y = dot (sz t) (fun a => dot M (fun q => f a q) y) (fun a => y (ix t a)) := by
  dsimps; /-> ⊢ dot M (fun i => if iv t i < sz t then dot M (f (iv t i)) y else 0) y = … -/ exact scat hF ht hn (fun a => dot M (fun q => f a q) y) y
lemma BF_sum (n : ℕ) (s : Finset ℕ) (f : ℕ → ℕ → ℕ → ℝ) (x y) : BF n (fun i j => ∑ k ∈ s, f k i j) x y = ∑ k ∈ s, BF n (f k) x y := by dsimps

lemma fP_eq (hF : Facts) (ψ : V Space) : fP (fun a => ip a.1 ψ * ip a.2 ψ) = BF M FP (fun p => ip (χ p) ψ) (fun p => ip (χ p) ψ) := by
  unfold FP; rw [BF_sum]
  --> ⊢ … = ∑ k ∈ range nP, BF M (fun p q => if iv k p < sz k then if iv k q < sz k then pF k (iv k p) (iv k q) else 0 else 0) (fun p => (ip (χ p)) ψ) fun p => (ip (χ p)) ψ
  refine sum_congr rfl fun g hg => ?_
  --> g : ℕ;  hg : g ∈ range nP
  --> ⊢ ∑ a ∈ range (sz g), ∑ b ∈ range (sz g), pF g a b * (fun a => (ip a.1) ψ * (ip a.2) ψ) (χ (ix g a), χ (ix g b)) = BF M (fun p q => if iv g p < sz g then if iv g q < sz g then pF g (iv g p) (iv g q) else 0 else 0) (fun p => (ip (χ p)) ψ) fun p => (ip (χ p)) ψ
  rw [mem_range] at hg
  --> hg : g < nP
  have a : g < nSet := by have := hF.pset.1; /-> this : nP + nP ≤ nSet -/ omega
  have b := (hF.pset.2 g hg).1
  --> b : bd g = M
  rw [scat2 hF a b fun a q => if iv g q < sz g then pF g a (iv g q) else 0]
  --> ⊢ … = dot (sz g) (fun a => dot M (fun q => if iv g q < sz g then pF g a (iv g q) else 0) fun p => (ip (χ p)) ψ) fun a => (ip (χ (ix g a))) ψ
  simp only [scat hF a b (pF g _)]; simp only [dot, sum_mul]
  --> ⊢ ∑ x ∈ range (sz g), ∑ x_1 ∈ range (sz g), pF g x x_1 * ((ip (χ (ix g x))) ψ * (ip (χ (ix g x_1))) ψ) = ∑ x ∈ range (sz g), ∑ i ∈ range (sz g), pF g x i * (ip (χ (ix g i))) ψ * (ip (χ (ix g x))) ψ
  exact sum_congr rfl fun _ _ => sum_congr rfl fun _ _ => by ring

end Z
end

noncomputable section
open MeasureTheory Finset Real Numerics
namespace Z

def ft (j : ℕ) (s : ℝ) (A : Space) : V Space := (√(vol (Kb j)) / vol (1 / (s + 1 / (2 * Kb j)))) • G (1 / (s + 1 / (2 * Kb j))) A
lemma ip_ft (j : ℕ) {s t : ℝ} (hs : 0 ≤ s) (ht : 0 ≤ t) (A B : Space) : Kc j * ip (ft j s A) (ft j t B) = KK j (s + t) (d2 A B) := by
  have hb := Kb_pos j
  --> hb : 0 < Kb j
  simp only [ft, KK, Ka, Ke]
  --> ⊢ Kc j * (ip ((√(vol (Kb j)) / vol (1 / (s + 1 / (2 * Kb j)))) • G (1 / (s + 1 / (2 * Kb j))) A)) ((√(vol (Kb j)) / vol (1 / (t + 1 / (2 * Kb j)))) • G (1 / (t + 1 / (2 * Kb j))) B) = Kc j / √(1 + Kb j * (s + t)) ^ 3 * rexp (-(Kb j / (1 + Kb j * (s + t))) * d2 A B)
  generalize Kb j = β at hb
  --> β : ℝ;  hb : 0 < β
  --> ⊢ Kc j * (ip ((√(vol β) / vol (1 / (s + 1 / (2 * β)))) • G (1 / (s + 1 / (2 * β))) A)) ((√(vol β) / vol (1 / (t + 1 / (2 * β)))) • G (1 / (t + 1 / (2 * β))) B) = Kc j / √(1 + β * (s + t)) ^ 3 * rexp (-(β / (1 + β * (s + t))) * d2 A B)
  have e : 1 + β * (s + t) = β * (1 / (s + 1 / (2 * β)) + 1 / (t + 1 / (2 * β))) / (1 / (s + 1 / (2 * β)) * (1 / (t + 1 / (2 * β)))) := by field_simp; /-> ⊢ (1 + β * (s + t)) * 2 = β * t * 2 + 1 + (β * s * 2 + 1) -/ ring
  have ha : 0 < 1 / (s + 1 / (2 * β)) := by positivity
  have hc : 0 < 1 / (t + 1 / (2 * β)) := by positivity
  generalize 1 / (s + 1 / (2 * β)) = a at *; generalize 1 / (t + 1 / (2 * β)) = c at *
  --> a : ℝ;  ha : 0 < a;  c : ℝ;  hc : 0 < c;  e : 1 + β * (s + t) = β * (a + c) / (a * c)
  --> ⊢ Kc j * (ip ((√(vol β) / vol a) • G a A)) ((√(vol β) / vol c) • G c B) = …
  simp only [map_smul, LinearMap.smul_apply, ip_G ha hc, smul_eq_mul, ov, pre, e]
  --> ⊢ Kc j * (√(vol β) / vol c * (√(vol β) / vol a * (rexp (-(a * c / (a + c)) * d2 A B) * vol (a + c)))) = Kc j / √(β * (a + c) / (a * c)) ^ 3 * rexp (-(β / (β * (a + c) / (a * c))) * d2 A B)
  rw [show β / (β * (a + c) / (a * c)) = a * c / (a + c) by field_simp, ← mul_assoc (_ / _), div_mul_div_comm, mul_self_sqrt (vol_pos hb).le]
  --> ⊢ Kc j * (vol β / (vol c * vol a) * …) = Kc j / √(β * (a + c) / (a * c)) ^ 3 * rexp (-(a * c / (a + c)) * d2 A B)
  simp only [vol, sqrt_div pi_pos.le, sqrt_div' _ (mul_pos ha hc).le, sqrt_mul ha.le, sqrt_mul hb.le]; /-> ⊢ Kc j * ((√π / √β) ^ 3 / ((√π / √c) ^ 3 * (√π / √a) ^ 3) * (rexp (-(a * c / (a + c)) * d2 A B) * (√π / √(a + c)) ^ 3)) = Kc j / (√β * √(a + c) / (√a * √c)) ^ 3 * rexp (-(a * c / (a + c)) * d2 A B) -/ field_simp

def KF : (ℕ → V Space) →ₗ[ℝ] (ℕ → V Space) →ₗ[ℝ] ℝ := ∑ j ∈ range nK, Kc j • ip.compl₁₂ (LinearMap.proj j) (LinearMap.proj j)
lemma KF_def (u v : ℕ → V Space) : KF u v = ∑ j ∈ range nK, Kc j * ip (u j) (v j) := by simp [KF]
def fu (s : ℝ) (A : Space) : ℕ → V Space := fun j => ft j s A
def on1 (j : ℕ) (s : ℝ) (A : Space) : ℕ → V Space := fun i => if i = j then ft j s A else 0
lemma KF_fu {s t : ℝ} (hs : 0 ≤ s) (ht : 0 ≤ t) (A B : Space) : KF (fu s A) (fu t B) = ∑ j ∈ range nK, KK j (s + t) (d2 A B) := by
  simp only [KF_def, fu, ip_ft _ hs ht]
lemma KF_on (u : ℕ → V Space) {j : ℕ} (h : j < nK) (s A) : KF u (on1 j s A) = Kc j * ip (u j) (ft j s A) := by
  rw [KF_def, sum_eq_single_of_mem j (mem_range.2 h) fun i _ n => by simp [on1, n]]; /-> ⊢ Kc j * (ip (u j)) (on1 j s A j) = Kc j * (ip (u j)) (ft j s A) -/ simp [on1]
def σ0 : ℕ → V Space := ∑ A ∈ range 15, ∑ k ∈ range 3, mq A k • fu |ms A k| (R (oN + A))
def σm (s a : ℕ) : ℕ → V Space := ∑ l ∈ range (nl s), ly s a l • on1 (lj s l) |ls s l| (R (lg s l))
def Lf (s a : ℕ) : Space → ℝ := fun x => KF (fu 0 x) (σm s a)
def vmf (x : Space) : ℝ := KF (fu 0 x) σ0
lemma vmf_eq (x : Space) : vmf x = ∑ A ∈ range 15, ∑ k ∈ range 3, ∑ j ∈ range nK, mq A k * Ka j |ms A k| * exp (-Ke j |ms A k| * d2 x (R (oN + A))) := by
  simp only [vmf, σ0, map_sum, map_smul, KF_fu le_rfl (abs_nonneg _), zero_add, smul_eq_mul, mul_sum, KK, mul_assoc]
lemma vmf_bd : Bd vmf := by
  rw [funext vmf_eq]; /-> ⊢ Bd fun x => ∑ A ∈ range 15, ∑ k ∈ range 3, ∑ j ∈ range nK, mq A k * Ka j |ms A k| * rexp (-Ke j |ms A k| * d2 x (R (oN + A))) -/ exact Bd.sum _ fun _ _ => Bd.sum _ fun _ _ => Bd.sum _ fun _ _ => (Bd.const _).mul (ga_bd (Ke_pos _ _).le _)
lemma Emf_eq : KF σ0 σ0 = Emf := by
  simp only [σ0, map_sum, map_smul, LinearMap.sum_apply, LinearMap.smul_apply, KF_fu (abs_nonneg _) (abs_nonneg _), smul_eq_mul, Emf, mul_sum, ds_eq,
    sum_comm (s := range nK) (t := range 15), sum_comm (s := range nK) (t := range 3)]
lemma lj_lt (hF : Facts) {s l : ℕ} (hs : s < NS) (hl : l ∈ range (nl s)) : lj s l < nK := (hF.site s hs).2.2.2.2.2.2 l (mem_range.1 hl)
lemma Lf_eq (hF : Facts) {s : ℕ} (hs : s < NS) (a : ℕ) (x : Space) :
    Lf s a x = ∑ l ∈ range (nl s), ly s a l * Ka (lj s l) |ls s l| * ga (Ke (lj s l) |ls s l|) (R (lg s l)) x := by
  simp only [Lf, σm, map_sum, map_smul]
  --> ⊢ ∑ x_1 ∈ range (nl s), ly s a x_1 • (KF (fu 0 x)) (on1 (lj s x_1) |ls s x_1| (R (lg s x_1))) = …
  exact sum_congr rfl fun l hl => by rw [KF_on _ (lj_lt hF hs hl), fu, ip_ft _ le_rfl (abs_nonneg _), zero_add, mul_assoc]; /-> l : ℕ;  hl : l ∈ range (nl s)  ⊢ ly s a l • KK (lj s l) |ls s l| (d2 x (R (lg s l))) = ly s a l * (Ka (lj s l) |ls s l| * …) -/ rfl
lemma Lf_bd (hF : Facts) {s : ℕ} (hs : s < NS) (a : ℕ) : Bd (Lf s a) := by
  rw [funext (Lf_eq hF hs a)]; /-> ⊢ Bd fun x => ∑ l ∈ range (nl s), ly s a l * Ka (lj s l) |ls s l| * ga (Ke (lj s l) |ls s l|) (R (lg s l)) x -/ exact Bd.sum _ fun _ _ => (Bd.const _).mul (ga_bd (Ke_pos _ _).le _)
lemma mV_eq (hF : Facts) {t : ℕ} (ht : t < NS) (s a c : ℕ) : KF (σm s a) (σm t c) = mV s a t c := by
  rw [σm, σm, bil_sum]; simp only [mV, Ky, mul_sum]
  --> ⊢ ∑ i ∈ range (nl s), ∑ j ∈ range (nl t), ly s a i * (KF (on1 (lj s i) |ls s i| (R (lg s i)))) (on1 (lj t j) |ls t j| (R (lg t j))) * ly t c j = ∑ l ∈ range (nl s), ∑ i ∈ range (nl t), ly s a l * (ly t c i * KL s l t i)
  refine sum_congr rfl fun l _ => sum_congr rfl fun m hm => ?_
  --> l : ℕ;  x✝ : l ∈ range (nl s);  m : ℕ;  hm : m ∈ range (nl t)
  --> ⊢ ly s a l * (KF (on1 (lj s l) |ls s l| (R (lg s l)))) (on1 (lj t m) |ls t m| (R (lg t m))) * ly t c m = ly s a l * (ly t c m * KL s l t m)
  rw [KF_on _ (lj_lt hF ht hm), on1, KL]
  --> ⊢ ly s a l * (Kc (lj t m) * (ip (if lj t m = lj s l then ft (lj s l) |ls s l| (R (lg s l)) else 0)) (ft (lj t m) |ls t m| (R (lg t m)))) * ly t c m = ly s a l * (ly t c m * if lj s l = lj t m then KK (lj s l) (|ls s l| + |ls t m|) (ds (lg s l) (lg t m)) else 0)
  by_cases e : lj s l = lj t m
  --> e : lj s l = lj t m
  · rw [if_pos e, if_pos e.symm, e, ip_ft _ (abs_nonneg _) (abs_nonneg _), ds_eq]; /-> ⊢ ly s a l * KK (lj t m) (|ls s l| + |ls t m|) (ds (lg s l) (lg t m)) * ly t c m = ly s a l * (ly t c m * KK (lj t m) (|ls s l| + |ls t m|) (ds (lg s l) (lg t m))) -/ ring
  --> e : ¬lj s l = lj t m
  · simp [e, Ne.symm e]

def mf (s a : ℕ) : V Space := ∑ q ∈ range (sz (se s)), me s a q • χ (ix (se s) q)
def mg (s a x : ℕ) : V Space := if x = 0 then mf s a else ∑ k ∈ range RF, mp s a k • mf s (NM + k)
lemma mg_eq (s a x : ℕ) : mg s a x = ∑ q ∈ range (sz (se s)), mu2 s a x q • χ (ix (se s) q) := by
  unfold mg mu2; split_ifs
  --> h✝ : x = 0  ⊢ mf s a = ∑ x ∈ range (sz (se s)), me s a x • χ (ix (se s) x)
  · rfl
  --> h✝ : ¬x = 0
  --> ⊢ ∑ k ∈ range RF, mp s a k • mf s (NM + k) = ∑ x ∈ range (sz (se s)), (∑ k ∈ range RF, mp s a k * me s (NM + k) x) • χ (ix (se s) x)
  · simp only [mf, smul_sum, sum_smul, smul_smul]; /-> ⊢ ∑ k ∈ range RF, ∑ x ∈ range (sz (se s)), (mp s a k * me s (NM + k) x) • χ (ix (se s) x) = ∑ x ∈ range (sz (se s)), ∑ i ∈ range RF, (mp s a i * me s (NM + i) x) • χ (ix (se s) x) -/ exact sum_comm
lemma mS_eq (s a x t c z : ℕ) : ip (mg s a x) (mg t c z) = mS s a x t c z := by
  have h0 : ∀ a c, ip (mf s a) (mf t c) = mS0 s a t c := fun a c => by
    --> ⊢ (ip (mf s a)) (mf t c) = mS0 s a t c
    rw [mf, mf, bil_sum]; simp only [mS0, Se, mul_sum, ip_χ]; /-> ⊢ ∑ x ∈ range (sz (se s)), ∑ x_1 ∈ range (sz (se t)), me s a x * S (ix (se s) x) (ix (se t) x_1) * me t c x_1 = ∑ q ∈ range (sz (se s)), ∑ i ∈ range (sz (se t)), me s a q * (me t c i * S (ix (se s) q) (ix (se t) i)) -/ exact sum_congr rfl fun _ _ => sum_congr rfl fun _ _ => by ring
  have h1 : ∀ a, ip (mf s a) (mg t c z) = mS1 s a t c z := fun a => by unfold mg mS1; /-> ⊢ (ip (mf s a)) (if z = 0 then mf t c else ∑ k ∈ range RF, mp t c k • mf t (NM + k)) = if z = 0 then mS0 s a t c else ∑ k ∈ range RF, mp t c k * mS0 s a t (NM + k) -/ split_ifs <;> simp [h0]
  rw [mg, mS]; /-> ⊢ (ip (if x = 0 then mf s a else ∑ k ∈ range RF, mp s a k • mf s (NM + k))) (mg t c z) = if x = 0 then mS1 s a t c z else ∑ k ∈ range RF, mp s a k * mS1 s (NM + k) t c z -/ split_ifs <;> simp [h1]
def MD : Finset (ℕ × ℕ) := range NS ×ˢ range NM
def fG (γ : V Space × V Space → ℝ) : ℝ :=
  ∑ a ∈ MD, (γ (mu (Lf a.1 a.2) (mg a.1 a.2 0), mg a.1 a.2 1) - γ (mu (Lf a.1 a.2) (mg a.1 a.2 1), mg a.1 a.2 0))
  - ∑ a ∈ MD, modeB (fun u v => γ (u, v)) (mg a.1 a.2 0) (mg a.1 a.2 1) (mb a.1 a.2) 0
  - 1 / 2 * ∑ a ∈ MD, ∑ c ∈ MD, mA (a.1 * NM + a.2) (c.1 * NM + c.2) * comB (fun u v => γ (u, v)) (mg a.1 a.2 0) (mg a.1 a.2 1) (mg c.1 c.2 0) (mg c.1 c.2 1) (mb a.1 a.2)
lemma fG_lin : Lin fG :=
  .sub (.sub (.sum _ fun _ => .sub (.ev _) (.ev _)) (.sum _ fun _ => .add (.add (.mul _ (.ev _)) (.mul _ (.ev _))) (.mul _ (.ev _))))
    (.mul _ (.sum _ fun _ => .sum _ fun _ => .mul _ (.add (.mul _ (.sub (.mul _ (.ev _)) (.mul _ (.ev _)))) (.mul _ (.sub (.mul _ (.ev _)) (.mul _ (.ev _)))))))

lemma fG_le (hF : Facts) {Ψ : V (Fin 42 → Space)} {sp} (ha : Anti sp Ψ) (h1 : ip Ψ Ψ = 1) :
    ∃ v, HI (fun x => (∑ i, ∑ j, Kf (d2 (x i) (x j)) - 2 * ∑ i, vmf (x i) + Emf) * (Ψ x * Ψ x)) v ∧ 2 * fG (fun a => g1 Ψ univ a.1 a.2) ≤ v := by
  have b1 : Bd fun x : Fin 42 → Space => ∑ i, ∑ j, Kf (d2 (x i) (x j)) := Bd.sum _ fun i _ => Bd.sum _ fun j _ => Bd.sum _ fun k _ =>
    (Bd.const _).mul ((ga_bd2 (Kb_pos k).le).comp (g := fun x : Fin 42 → Space => (x j, x i)) (by fun_prop))
  have b2 : Bd fun x : Fin 42 → Space => ∑ i, vmf (x i) := Bd.sum _ fun i _ => vmf_bd.comp (by fun_prop)
  obtain ⟨v, hv⟩ : ∃ v, HI (fun x => (∑ i, ∑ j, Kf (d2 (x i) (x j)) - 2 * ∑ i, vmf (x i) + Emf) * (Ψ x * Ψ x)) v :=
    ⟨_, (HI.of (((b1.add ((Bd.const (-2)).mul b2)).add (Bd.const Emf)).int (Ψ.int2 Ψ))).congr (fun _ => by ring) rfl⟩
  refine ⟨v, hv, ?_⟩
  --> ⊢ (2 * fG fun a => ((g1 Ψ univ) a.1) a.2) ≤ v
  have md : ∀ a ∈ MD, a.1 < NS ∧ a.2 < NM := by simp [MD]
  have kf : ∀ x y, KF (fu 0 x) (fu 0 y) = Kf (d2 x y) := fun x y => by simp [KF_fu, KK, Ka, Ke, Kf]
  have o := onsager (Ψ := Ψ) (v := v) KF (fun u v => by simp only [KF_def, ip_comm]) (fun u => by rw [KF_def]; /-> u : ℕ → V Space  ⊢ 0 ≤ ∑ j ∈ range nK, Kc j * (ip (u j)) (u j) -/ exact sum_nonneg fun j _ => mul_nonneg (Kc_pos j).le (ip_nn _))
    (fu 0) σ0 MD (fun a => σm a.1 a.2) (fun a => mg a.1 a.2 0) (fun a => mg a.1 a.2 1) (fun a h => Lf_bd hF (md a h).1 _) (by simp only [kf, Emf_eq]; /-> ⊢ HI (fun x => (∑ x_1, ∑ x_2, Kf (d2 (x x_1) (x x_2)) - 2 * ∑ i, (KF (fu 0 (x i))) σ0 + Emf) * (Ψ x * Ψ x)) v -/ exact hv)
  have hA : psd (NS * NM) fun i j => mA i j - ∑ k ∈ range (NS * NM), mA i k * mA j k - mV (i / NM) (i % NM) (j / NM) (j % NM) := fun x => by
    --> x : ℕ → ℝ
    have := hF.mA x
    rw [BF_eq, BF_sub, BF_sub] at this ⊢
    --> this : 0 ≤ BF (NS * NM) mA x x - BF (NS * NM) (fun i j => …) x x - BF (NS * NM) (fun i j => …) x x
    --> ⊢ 0 ≤ BF (NS * NM) mA x x - BF (NS * NM) (fun i j => …) x x - BF (NS * NM) (fun i j => …) x x
    rwa [BF_low _ _ _ fun _ _ => by simp only [mul_comm]] at this
  have r := rpa ha h1 MD (fun a => mg a.1 a.2 0) (fun a => mg a.1 a.2 1) (fun a => mb a.1 a.2) (fun _ => 0)
    (by simp) (fun a c => KF (σm a.1 a.2) (σm c.1 c.2)) (fun a c => mA (a.1 * NM + a.2) (c.1 * NM + c.2))
    (fun _ _ => by rw [mA, mA, max_comm, min_comm]) (fun x => (psd_flat hA fun s a => x (s, a)).trans_eq (by
      --> x : ℕ × ℕ → ℝ  ⊢ (long)
      simp only [MD, sum_product]
      exact sum_congr rfl fun g _ => sum_congr rfl fun n hn => sum_congr rfl fun h hh => sum_congr rfl fun m hm => by
        --> g : ℕ;  x✝ : g ∈ range NS;  n : ℕ;  hn : n ∈ range NM;  h : ℕ;  hh : h ∈ range NS;  m : ℕ
        --> hm : m ∈ range NM
        --> ⊢ x (g, n) * (mA (g * NM + n) (h * NM + m) - ∑ k ∈ range (NS * NM), mA (g * NM + n) k * mA (h * NM + m) k - mV ((g * NM + n) / NM) ((g * NM + n) % NM) ((h * NM + m) / NM) ((h * NM + m) % NM)) * x (h, m) = x (g, n) * (mA (g * NM + n) (h * NM + m) - ∑ x ∈ range NS, ∑ x_1 ∈ range NM, mA (g * NM + n) (x * NM + x_1) * mA (h * NM + m) (x * NM + x_1) - (KF (σm g n)) (σm h m)) * x (h, m)
        rw [fl_div g hn, fl_mod g hn, fl_div h hm, fl_mod h hm, mV_eq hF (mem_range.1 hh), sum_flat]))
  simp only [mul_zero, zero_mul, add_zero] at r
  rw [← mul_sum _ _ (2 : ℝ)] at r
  unfold fG Lf; linarith

/-! The products of a site. -/
def hw (i : ℕ) : V Space →ₗ[ℝ] V Space := mu fun x => χ i x
lemma hw_apply (i : ℕ) (f : V Space) (x) : hw i f x = χ i x * f x := mu_apply (V.bd _) _ _
def Rc (s a l q : ℕ) : ℝ := if a < NM then ly s a l * mu2 s a 1 q else mR s l q (a - NM)
def ρt (s a : ℕ) : V Space := ∑ l ∈ range (nl s), yy s l • ∑ q ∈ range (sz (se s)), Rc s a l q • NV (QP s l q)
lemma Rc_hi (s k l q : ℕ) : Rc s (NM + k) l q = mR s l q k := by simp [Rc]
def Cf (s l q m r : ℕ) : ℝ := ∑ a ∈ range (NM + RF), lam a * (Rc s a l q * Rc s a m r)
lemma Cf_eq (s : ℕ) {l m : ℕ} (h : m ≤ l) (q r : ℕ) : ∑ k ∈ range RF, ((mR s l q k + mR s m q k) * (mR s l r k + mR s m r k) +
    me s (NM + k) q * ∑ j ∈ range RF, gL s l m k j * me s (NM + j) r) - gR s l q r - gR s m q r = Cf s l q m r + Cf s l r m q := by
  trans ∑ k ∈ range RF, (mR s l q k * mR s m r k + mR s l r k * mR s m q k + me s (NM + k) q * ∑ j ∈ range RF, gL s l m k j * me s (NM + j) r)
  --> ⊢ … = ∑ k ∈ range RF, (mR s l q k * mR s m r k + mR s l r k * mR s m q k + me s (NM + k) q * ∑ j ∈ range RF, gL s l m k j * me s (NM + j) r)
  · rw [gR, gR, ← sum_sub_distrib, ← sum_sub_distrib]; /-> ⊢ ∑ x ∈ range RF, ((mR s l q x + mR s m q x) * (mR s l r x + mR s m r x) + me s (NM + x) q * ∑ j ∈ range RF, gL s l m x j * me s (NM + j) r - mR s l q x * mR s l r x - mR s m q x * mR s m r x) = … -/ exact sum_congr rfl fun _ _ => by ring
  --> ⊢ ∑ k ∈ range RF, (mR s l q k * mR s m r k + mR s l r k * mR s m q k + …) = Cf s l q m r + Cf s l r m q
  rw [Cf, Cf, ← sum_add_distrib, sum_range_add, sum_add_distrib, add_comm]; congr 1
  --> ⊢ ∑ x ∈ range RF, me s (NM + x) q * ∑ j ∈ range RF, gL s l m x j * me s (NM + j) r = ∑ x ∈ range NM, (lam x * (Rc s x l q * Rc s x m r) + lam x * (Rc s x l r * Rc s x m q))
  · simp only [gL, if_pos h, mul_sum, sum_mul, sum_comm (s := range RF) (t := range NM)]
    --> ⊢ ∑ y ∈ range NM, ∑ x ∈ range RF, ∑ i ∈ range RF, me s (NM + x) q * (2 * lam0 * (ly s y l * ly s y m * mp s y x * mp s y i) * me s (NM + i) r) = …
    refine sum_congr rfl fun a ha => ?_
    --> a : ℕ;  ha : a ∈ range NM
    --> ⊢ ∑ x ∈ range RF, ∑ i ∈ range RF, me s (NM + x) q * (2 * lam0 * (ly s a l * ly s a m * mp s a x * mp s a i) * me s (NM + i) r) = lam a * (Rc s a l q * Rc s a m r) + lam a * (Rc s a l r * Rc s a m q)
    trans 2 * lam0 * ly s a l * ly s a m * (mu2 s a 1 q * mu2 s a 1 r)
    --> ⊢ … = 2 * lam0 * ly s a l * ly s a m * (mu2 s a 1 q * mu2 s a 1 r)
    · simp only [mu2, one_ne_zero, if_false]; rw [sum_mul_sum]; simp only [mul_sum]
      --> ⊢ … = ∑ x ∈ range RF, ∑ i ∈ range RF, 2 * lam0 * ly s a l * ly s a m * (mp s a x * me s (NM + x) q * (mp s a i * me s (NM + i) r))
      exact sum_congr rfl fun _ _ => sum_congr rfl fun _ _ => by ring
    --> ⊢ 2 * lam0 * ly s a l * ly s a m * (mu2 s a 1 q * mu2 s a 1 r) = …
    · simp only [lam, Rc, if_pos (mem_range.1 ha)]; /-> ⊢ … = lam0 * (ly s a l * mu2 s a 1 q * (ly s a m * mu2 s a 1 r)) + lam0 * (ly s a l * mu2 s a 1 r * (ly s a m * mu2 s a 1 q)) -/ ring
  --> ⊢ ∑ x ∈ range RF, (mR s l q x * mR s m r x + mR s l r x * mR s m q x) = ∑ x ∈ range RF, (lam (NM + x) * (Rc s (NM + x) l q * Rc s (NM + x) m r) + lam (NM + x) * (Rc s (NM + x) l r * Rc s (NM + x) m q))
  · simp [Rc_hi, lam]
def rr (s a : ℕ) : V Space := ρt s a - ∑ b ∈ range (sz (sf s)), mz s a b • NV (TP s (M + b))
lemma TP_hi (s b : ℕ) : TP s (M + b) = WP s (ix (sf s) b) := by ext k; /-> k : ℕ  ⊢ TP s (M + b) k = WP s (ix (sf s) b) k -/ simp [TP]
lemma LP_nG (s l : ℕ) (x) : nG (LP s l) x = ga (Ke (lj s l) |ls s l|) (R (lg s l)) x := by
  have := ex_pos (lg s l)
  --> this : 0 < ex (lg s l)
  rw [ga, nG]; congr 1; simp [LP, P, d2, R]; field_simp; /-> ⊢ Ke (lj s l) |ls s l| * (2 * (ce (lg s l) 0 * x.ofLp 0 + ce (lg s l) 1 * x.ofLp 1 + ce (lg s l) 2 * x.ofLp 2) - (x.ofLp 0 ^ 2 + x.ofLp 1 ^ 2 + x.ofLp 2 ^ 2) - (ce (lg s l) 0 ^ 2 + ce (lg s l) 1 ^ 2 + ce (lg s l) 2 ^ 2)) = -(Ke (lj s l) |ls s l| * ((x.ofLp 0 - ce (lg s l) 0) ^ 2 + (x.ofLp 1 - ce (lg s l) 1) ^ 2 + (x.ofLp 2 - ce (lg s l) 2) ^ 2)) -/ ring
lemma lam_pos (a : ℕ) : 0 < lam a := by unfold lam lam0; /-> ⊢ 0 < if a < NM then rexp (par 5) else 1 -/ positivity

section
variable (hF : Facts) {s : ℕ} (hs : s < NS)
include hF hs
lemma QP_pos (l : ℕ) {q : ℕ} (hq : q ∈ range (sz (se s))) : 0 < QP s l q 3 := by
  simp only [QP, LP, WP, P3]
  --> ⊢ 0 < Ke (lj s l) |ls s l| / ex (lg s l) * ex (lg s l) + (ex (ix (se s) q) - ex (sw s))
  exact add_pos (mul_pos (div_pos (Ke_pos _ _) (ex_pos _)) (ex_pos _)) (sub_pos.2 ((hF.site s hs).2.2.2.2.1 q (mem_range.1 hq)))
lemma TP_pos {b : ℕ} (hb : b ∈ range (sz (sf s))) : 0 < TP s (M + b) 3 := by
  simp only [TP_hi, WP, P3]; /-> ⊢ 0 < ex (ix (sf s) b) - ex (sw s) -/ exact sub_pos.2 ((hF.site s hs).2.2.2.2.2.1 b (mem_range.1 hb))

lemma gT_eq (a : ℕ) {p : ℕ} (hp : p < M + sz (sf s)) (h : 0 < TP s p 3) : ip (ρt s a) (NV (TP s p)) = gT s a p := by
  simp only [ρt, map_sum, map_smul, LinearMap.sum_apply, LinearMap.smul_apply, smul_eq_mul, gT, gf]
  --> ⊢ ∑ x ∈ range (nl s), yy s x * ∑ x_1 ∈ range (sz (se s)), Rc s a x x_1 * (ip (NV (QP s x x_1))) (NV (TP s p)) = ∑ l ∈ range (nl s), yy s l * if a < NM then ly s a l * ∑ k ∈ range RF, mp s a k * ∑ q ∈ range (sz (se s)), me s (NM + k) q * g3 s p l q else ∑ q ∈ range (sz (se s)), mR s l q (a - NM) * g3 s p l q
  refine sum_congr rfl fun l hl => congrArg _ ?_
  --> l : ℕ;  hl : l ∈ range (nl s)
  --> ⊢ ∑ x ∈ range (sz (se s)), Rc s a l x * (ip (NV (QP s l x))) (NV (TP s p)) = …
  rw [sum_congr rfl fun q hq => by
    --> q : ℕ;  hq : q ∈ range (sz (se s))  ⊢ Rc s a l q * (ip (NV (QP s l q))) (NV (TP s p)) = ?m.46 q
    rw [show ip _ _ = g3 s p l q from (ip_NV (QP_pos hF hs l hq) h).trans (if_pos ⟨mem_range.1 hl, mem_range.1 hq, hp⟩).symm]]
  --> ⊢ ∑ q ∈ range (sz (se s)), Rc s a l q * g3 s p l q = …
  unfold Rc; split_ifs
  --> h✝ : a < NM  ⊢ ∑ x ∈ range (sz (se s)), ly s a l * mu2 s a 1 x * g3 s p l x = …
  · simp only [mu2, one_ne_zero, if_false, mul_sum, sum_mul, mul_assoc]; /-> ⊢ ∑ x ∈ range (sz (se s)), ∑ x_1 ∈ range RF, ly s a l * (mp s a x_1 * (me s (NM + x_1) x * g3 s p l x)) = ∑ x ∈ range RF, ∑ i ∈ range (sz (se s)), ly s a l * (mp s a x * (me s (NM + x) i * g3 s p l i)) -/ exact sum_comm
  --> h✝ : ¬a < NM
  --> ⊢ ∑ x ∈ range (sz (se s)), mR s l x (a - NM) * g3 s p l x = ∑ x ∈ range (sz (se s)), mR s l x (a - NM) * g3 s p l x
  · rfl

lemma ρt_apply (a : ℕ) (x) : hw (sw s) (ρt s a) x = ∑ l ∈ range (nl s), yy s l * ga (Ke (lj s l) |ls s l|) (R (lg s l)) x *
    ∑ q ∈ range (sz (se s)), Rc s a l q * χ (ix (se s) q) x := by
  simp only [hw_apply, ρt, V.sum_apply, V.smul_apply, mul_sum]
  --> ⊢ ∑ x_1 ∈ range (nl s), ∑ i ∈ range (sz (se s)), (χ (sw s)) x * (yy s x_1 * (Rc s a x_1 i * (NV (QP s x_1 i)) x)) = ∑ x_1 ∈ range (nl s), ∑ i ∈ range (sz (se s)), yy s x_1 * ga (Ke (lj s x_1) |ls s x_1|) (R (lg s x_1)) x * (Rc s a x_1 i * (χ (ix (se s) i)) x)
  refine sum_congr rfl fun l _ => sum_congr rfl fun q hq => ?_
  --> l : ℕ;  x✝ : l ∈ range (nl s);  q : ℕ;  hq : q ∈ range (sz (se s))
  --> ⊢ (χ (sw s)) x * (yy s l * (Rc s a l q * (NV (QP s l q)) x)) = yy s l * ga (Ke (lj s l) |ls s l|) (R (lg s l)) x * (Rc s a l q * (χ (ix (se s) q)) x)
  rw [NV_apply (QP_pos hF hs l hq), χ_nG (ix _ _), ← nG_sub (P _) (sw s), ← LP_nG]
  --> ⊢ (χ (sw s)) x * (yy s l * (Rc s a l q * nG (QP s l q) x)) = yy s l * nG (LP s l) x * (Rc s a l q * ((χ (sw s)) x * nG (fun k => P (ix (se s) q) k - P (sw s) k) x))
  unfold QP WP; rw [nG_add]; /-> ⊢ (χ (sw s)) x * (yy s l * (Rc s a l q * (nG (LP s l) x * …))) = yy s l * nG (LP s l) x * (Rc s a l q * ((χ (sw s)) x * nG (fun k => P (ix (se s) q) k - P (sw s) k) x)) -/ ring

lemma ρt_sum (ψ : V Space) : ∑ a ∈ range NM, (ip (mu (Lf s a) (mg s a 0)) ψ * ip (mg s a 1) ψ - ip (mu (Lf s a) (mg s a 1)) ψ * ip (mg s a 0) ψ) =
    -∑ a ∈ range (NM + RF), ip (hw (sw s) (ρt s a)) ψ * ip (mf s a) ψ := by
  have L : ∀ a z x, mu (Lf s a) (mg s a z) x = ∑ l ∈ range (nl s), yy s l * ga (Ke (lj s l) |ls s l|) (R (lg s l)) x *
      ∑ q ∈ range (sz (se s)), ly s a l * mu2 s a z q * χ (ix (se s) q) x := fun a z x => by
    --> a z : ℕ;  x : Space
    --> ⊢ ((mu (Lf s a)) (mg s a z)) x = ∑ l ∈ range (nl s), yy s l * ga (Ke (lj s l) |ls s l|) (R (lg s l)) x * ∑ q ∈ range (sz (se s)), ly s a l * mu2 s a z q * (χ (ix (se s) q)) x
    simp only [mu_apply (Lf_bd hF hs a), Lf_eq hF hs, yy, sum_mul]
    --> ⊢ ∑ i ∈ range (nl s), ly s a i * Ka (lj s i) |ls s i| * ga (Ke (lj s i) |ls s i|) (R (lg s i)) x * (mg s a z) x = ∑ l ∈ range (nl s), Ka (lj s l) |ls s l| * … * …
    simp only [mg_eq, V.sum_apply, V.smul_apply, mul_sum]; /-> ⊢ ∑ x_1 ∈ range (nl s), ∑ i ∈ range (sz (se s)), ly s a x_1 * Ka (lj s x_1) |ls s x_1| * ga (Ke (lj s x_1) |ls s x_1|) (R (lg s x_1)) x * (mu2 s a z i * (χ (ix (se s) i)) x) = ∑ x_1 ∈ range (nl s), ∑ i ∈ range (sz (se s)), Ka (lj s x_1) |ls s x_1| * ga (Ke (lj s x_1) |ls s x_1|) (R (lg s x_1)) x * (ly s a x_1 * mu2 s a z i * (χ (ix (se s) i)) x) -/ exact sum_congr rfl fun _ _ => sum_congr rfl fun _ _ => by ring
  have a : ∀ a ∈ range NM, hw (sw s) (ρt s a) = mu (Lf s a) (mg s a 1) := fun a ha => by
    --> a : ℕ;  ha : a ∈ range NM  ⊢ (hw (sw s)) (ρt s a) = (mu (Lf s a)) (mg s a 1)
    ext x; /-> x : Space  ⊢ ((hw (sw s)) (ρt s a)) x = ((mu (Lf s a)) (mg s a 1)) x -/ simp only [ρt_apply hF hs, L, Rc, if_pos (mem_range.1 ha)]
  have b : ∀ k, hw (sw s) (ρt s (NM + k)) = -∑ a ∈ range NM, mp s a k • mu (Lf s a) (mg s a 0) := fun k => by
    --> k : ℕ  ⊢ (hw (sw s)) (ρt s (NM + k)) = -∑ a ∈ range NM, mp s a k • (mu (Lf s a)) (mg s a 0)
    ext x; simp only [ρt_apply hF hs, V.neg_apply, V.sum_apply, V.smul_apply, L, Rc_hi, mu2, if_true]
    --> x : Space
    --> ⊢ ∑ x_1 ∈ range (nl s), yy s x_1 * ga (Ke (lj s x_1) |ls s x_1|) (R (lg s x_1)) x * ∑ x_2 ∈ range (sz (se s)), mR s x_1 x_2 k * (χ (ix (se s) x_2)) x = -∑ a ∈ range NM, mp s a k * ∑ x_1 ∈ range (nl s), yy s x_1 * ga (Ke (lj s x_1) |ls s x_1|) (R (lg s x_1)) x * ∑ x_2 ∈ range (sz (se s)), ly s a x_1 * me s a x_2 * (χ (ix (se s) x_2)) x
    simp only [mR, ← sum_neg_distrib, sum_mul, mul_sum]; symm
    --> ⊢ ∑ x_1 ∈ range NM, ∑ x_2 ∈ range (nl s), ∑ x_3 ∈ range (sz (se s)), -(mp s x_1 k * (yy s x_2 * ga (Ke (lj s x_2) |ls s x_2|) (R (lg s x_2)) x * (ly s x_1 x_2 * me s x_1 x_3 * (χ (ix (se s) x_3)) x))) = ∑ x_1 ∈ range (nl s), ∑ x_2 ∈ range (sz (se s)), ∑ i ∈ range NM, … * (-(mp s i k * (ly s i x_1 * me s i x_2)) * (χ (ix (se s) x_2)) x)
    rw [sum_comm]; refine sum_congr rfl fun _ _ => ?_
    --> x✝ : x✝¹ ∈ range (nl s)
    --> ⊢ ∑ x_1 ∈ range NM, ∑ x_2 ∈ range (sz (se s)), -(mp s x_1 k * (yy s x✝¹ * ga (Ke (lj s x✝¹) |ls s x✝¹|) (R (lg s x✝¹)) x * (ly s x_1 x✝¹ * me s x_1 x_2 * (χ (ix (se s) x_2)) x))) = ∑ x_1 ∈ range (sz (se s)), ∑ i ∈ range NM, yy s x✝¹ * ga (Ke (lj s x✝¹) |ls s x✝¹|) (R (lg s x✝¹)) x * (-(mp s i k * (ly s i x✝¹ * me s i x_1)) * (χ (ix (se s) x_1)) x)
    rw [sum_comm]; /-> ⊢ ∑ y ∈ range (sz (se s)), ∑ x_1 ∈ range NM, -(mp s x_1 k * (… * (ly s x_1 x✝¹ * me s x_1 y * (χ (ix (se s) y)) x))) = … -/ exact sum_congr rfl fun _ _ => sum_congr rfl fun _ _ => by ring
  have c : ∑ k ∈ range RF, ip (hw (sw s) (ρt s (NM + k))) ψ * ip (mf s (NM + k)) ψ = -∑ a ∈ range NM, ip (mu (Lf s a) (mg s a 0)) ψ * ip (mg s a 1) ψ := by
    simp only [b, mg.eq_1 _ _ 1, one_ne_zero, if_false, map_neg, map_sum, map_smul, LinearMap.neg_apply, LinearMap.sum_apply, LinearMap.smul_apply, smul_eq_mul, neg_mul,
      sum_neg_distrib, sum_mul, mul_sum]
    --> ⊢ -∑ x ∈ range RF, ∑ i ∈ range NM, mp s i x * (ip ((mu (Lf s i)) (mg s i 0))) ψ * (ip (mf s (NM + x))) ψ = -∑ x ∈ range NM, ∑ i ∈ range RF, (ip ((mu (Lf s x)) (mg s x 0))) ψ * (mp s x i * (ip (mf s (NM + i))) ψ)
    rw [sum_comm]; /-> ⊢ -∑ y ∈ range NM, ∑ x ∈ range RF, mp s y x * (ip ((mu (Lf s y)) (mg s y 0))) ψ * (ip (mf s (NM + x))) ψ = … -/ exact congrArg _ (sum_congr rfl fun _ _ => sum_congr rfl fun _ _ => by ring)
  rw [sum_range_add, c, sum_congr rfl (f := fun a => ip (hw (sw s) (ρt s a)) ψ * ip (mf s a) ψ) fun c hc => by rw [a c hc], sum_sub_distrib]
  --> ⊢ ∑ x ∈ range NM, (ip ((mu (Lf s x)) (mg s x 0))) ψ * (ip (mg s x 1)) ψ - ∑ x ∈ range NM, (ip ((mu (Lf s x)) (mg s x 1))) ψ * (ip (mg s x 0)) ψ = -(∑ c ∈ range NM, (ip ((mu (Lf s c)) (mg s c 1))) ψ * (ip (mf s c)) ψ + -∑ a ∈ range NM, …)
  simp only [mg.eq_1 _ _ 0, if_true]; /-> ⊢ ∑ x ∈ range NM, (ip ((mu (Lf s x)) (mf s x))) ψ * (ip (mg s x 1)) ψ - ∑ x ∈ range NM, (ip ((mu (Lf s x)) (mg s x 1))) ψ * (ip (mf s x)) ψ = -(∑ x ∈ range NM, (ip ((mu (Lf s x)) (mg s x 1))) ψ * (ip (mf s x)) ψ + -∑ x ∈ range NM, (ip ((mu (Lf s x)) (mf s x))) ψ * (ip (mg s x 1)) ψ) -/ ring

lemma gN_eq : ∑ a ∈ range (NM + RF), lam a * ip (rr s a) (rr s a) = gN s := by
  have a : ∀ a, ip (rr s a) (rr s a) = ip (ρt s a) (ρt s a) + ∑ b ∈ range (sz (sf s)), mz s a b * (∑ c ∈ range (sz (sf s)), mz s a c * g0 s c b - 2 * gT s a (M + b)) := by
    intro a
    --> a : ℕ
    have : ∀ u v : V Space, ip (u - v) (u - v) = ip u u + ip (v - (2 : ℝ) • u) v := fun u v => by simp [ip_comm v u]; /-> u v : V Space  ⊢ (ip u) u - (ip u) v - ((ip u) v - (ip v) v) = (ip u) u + ((ip v) v - 2 * (ip u) v) -/ ring
    rw [rr, this, map_sum]; congr 1
    --> ⊢ ∑ x ∈ range (sz (sf s)), (ip (∑ b ∈ range (sz (sf s)), mz s a b • NV (TP s (M + b)) - 2 • ρt s a)) (mz s a x • NV (TP s (M + x))) = …
    refine sum_congr rfl fun b hb => ?_
    --> b : ℕ;  hb : b ∈ range (sz (sf s))  ⊢ … (mz s a b • NV (TP s (M + b))) = …
    simp only [map_smul, map_sub, map_sum, LinearMap.sub_apply, LinearMap.sum_apply, LinearMap.smul_apply, smul_eq_mul]
    --> ⊢ mz s a b * (∑ x ∈ range (sz (sf s)), mz s a x * (ip (NV (TP s (M + x)))) (NV (TP s (M + b))) - 2 * (ip (ρt s a)) (NV (TP s (M + b)))) = …
    rw [gT_eq hF hs a (by simpa using hb) (TP_pos hF hs hb), sum_congr rfl fun c hc => by rw [ip_NV (TP_pos hF hs hc) (TP_pos hF hs hb)]]; /-> ⊢ mz s a b * ((∑ c ∈ range (sz (sf s)), mz s a c * GI fun k => TP s (M + c) k + TP s (M + b) k) - 2 * gT s a (M + b)) = … -/ rfl
  simp only [a, mul_add, sum_add_distrib]; rw [gN]; congr 1
  --> ⊢ ∑ x ∈ range (NM + RF), lam x * (ip (ρt s x)) (ρt s x) = (∑ l ∈ range (nl s), ∑ m ∈ range (l + 1), tw l m * (yy s l * yy s m * g4 s l m)) / 2
  have s1 : ∀ l q m r, gO s l q m r = gO s l r m q := fun l q m r => by unfold gO QP; /-> l q m r : ℕ  ⊢ (long) -/ congr 1 <;> ring
  have s2 : ∀ l q m r, gO s l q m r = gO s m q l r := fun l q m r => by unfold gO QP; congr 1 <;> ring
  have s3 : ∀ l q m r, Cf s l q m r = Cf s m r l q := fun _ _ _ _ => by simp only [Cf, mul_comm]
  have e : ∀ l m, m ≤ l → l < nl s → g4 s l m = 2 * ∑ q ∈ range (sz (se s)), ∑ r ∈ range (sz (se s)), Cf s l q m r * gO s l q m r := fun l m h h' => by
    --> l m : ℕ;  h : m ≤ l;  h' : l < nl s
    --> ⊢ g4 s l m = 2 * ∑ q ∈ range (sz (se s)), ∑ r ∈ range (sz (se s)), Cf s l q m r * gO s l q m r
    simp only [g4, if_pos (And.intro h h'), Cf_eq s h]
    --> ⊢ ∑ x ∈ range (sz (se s)), ∑ x_1 ∈ range (x + 1), tw x x_1 * ((Cf s l x m x_1 + Cf s l x_1 m x) * gO s l x m x_1) = …
    rw [sum_tri _ _ fun q r => by rw [s1]; ring, two_mul]; simp only [add_mul, sum_add_distrib]; congr 1
    --> ⊢ ∑ x ∈ range (sz (se s)), ∑ x_1 ∈ range (sz (se s)), Cf s l x_1 m x * gO s l x m x_1 = ∑ x ∈ range (sz (se s)), ∑ x_1 ∈ range (sz (se s)), Cf s l x m x_1 * gO s l x m x_1
    rw [sum_comm]; /-> ⊢ ∑ y ∈ range (sz (se s)), ∑ x ∈ range (sz (se s)), Cf s l y m x * gO s l x m y = … -/ exact sum_congr rfl fun _ _ => sum_congr rfl fun _ _ => by rw [s1]
  rw [sum_congr (s₁ := range (nl s)) rfl fun l hl => sum_congr rfl fun m hm => by rw [e l m (by simpa [Nat.lt_succ_iff] using hm) (mem_range.1 hl)],
    sum_tri _ _ fun l m => congrArg₂ _ (mul_comm _ _) (congrArg _ (sum_comm.trans (sum_congr rfl fun q _ => sum_congr rfl fun r _ => by rw [s3, s2, s1])))]
  --> ⊢ … = (∑ i ∈ range (nl s), ∑ j ∈ range (nl s), yy s i * yy s j * (2 * ∑ q ∈ range (sz (se s)), ∑ r ∈ range (sz (se s)), Cf s i q j r * gO s i q j r)) / 2
  simp only [ρt, bil_sum, mul_sum _ _ (lam _), sum_div]
  --> ⊢ ∑ x ∈ range (NM + RF), ∑ x_1 ∈ range (nl s), ∑ i ∈ range (nl s), lam x * ((yy s x_1 * ∑ i_1 ∈ range (sz (se s)), ∑ j ∈ range (sz (se s)), Rc s x x_1 i_1 * (ip (NV (QP s x_1 i_1))) (NV (QP s i j)) * Rc s x i j) * yy s i) = ∑ x ∈ range (nl s), ∑ i ∈ range (nl s), yy s x * yy s i * (2 * ∑ q ∈ range (sz (se s)), ∑ r ∈ range (sz (se s)), Cf s x q i r * gO s x q i r) / 2
  rw [sum_comm]; refine sum_congr rfl fun l _ => ?_
  --> l : ℕ;  x✝ : l ∈ range (nl s)
  --> ⊢ ∑ x ∈ range (NM + RF), ∑ i ∈ range (nl s), lam x * ((yy s l * ∑ i_1 ∈ range (sz (se s)), ∑ j ∈ range (sz (se s)), Rc s x l i_1 * (ip (NV (QP s l i_1))) (NV (QP s i j)) * Rc s x i j) * yy s i) = ∑ i ∈ range (nl s), yy s l * yy s i * (2 * ∑ q ∈ range (sz (se s)), ∑ r ∈ range (sz (se s)), Cf s l q i r * gO s l q i r) / 2
  rw [sum_comm]; refine sum_congr rfl fun m _ => ?_
  --> m : ℕ;  x✝ : m ∈ range (nl s)
  --> ⊢ ∑ x ∈ range (NM + RF), lam x * ((yy s l * ∑ i ∈ range (sz (se s)), ∑ j ∈ range (sz (se s)), Rc s x l i * (ip (NV (QP s l i))) (NV (QP s m j)) * Rc s x m j) * yy s m) = yy s l * yy s m * (2 * ∑ q ∈ range (sz (se s)), ∑ r ∈ range (sz (se s)), Cf s l q m r * gO s l q m r) / 2
  simp only [Cf, mul_sum, sum_mul, sum_div]
  --> ⊢ ∑ x ∈ range (NM + RF), ∑ x_1 ∈ range (sz (se s)), ∑ i ∈ range (sz (se s)), lam x * (yy s l * (Rc s x l x_1 * (ip (NV (QP s l x_1))) (NV (QP s m i)) * Rc s x m i) * yy s m) = ∑ x ∈ range (sz (se s)), ∑ x_1 ∈ range (sz (se s)), ∑ i ∈ range (NM + RF), yy s l * yy s m * (2 * (lam i * (Rc s i l x * Rc s i m x_1) * gO s l x m x_1)) / 2
  rw [sum_comm]; refine sum_congr rfl fun q hq => ?_
  --> q : ℕ;  hq : q ∈ range (sz (se s))
  --> ⊢ ∑ x ∈ range (NM + RF), ∑ i ∈ range (sz (se s)), lam x * (yy s l * (Rc s x l q * (ip (NV (QP s l q))) (NV (QP s m i)) * Rc s x m i) * yy s m) = ∑ x ∈ range (sz (se s)), ∑ i ∈ range (NM + RF), yy s l * yy s m * (2 * (lam i * (Rc s i l q * Rc s i m x) * gO s l q m x)) / 2
  rw [sum_comm]; refine sum_congr rfl fun r hr => sum_congr rfl fun a _ => ?_
  --> r : ℕ;  hr : r ∈ range (sz (se s));  a : ℕ;  x✝ : a ∈ range (NM + RF)
  --> ⊢ lam a * (yy s l * (Rc s a l q * (ip (NV (QP s l q))) (NV (QP s m r)) * Rc s a m r) * yy s m) = yy s l * yy s m * (2 * (lam a * (Rc s a l q * Rc s a m r) * gO s l q m r)) / 2
  rw [show ip _ _ = gO s l q m r from ip_NV (QP_pos hF hs l hq) (QP_pos hF hs m hr)]; /-> ⊢ lam a * (yy s l * (Rc s a l q * gO s l q m r * Rc s a m r) * yy s m) = … -/ ring

lemma site_le (x : ℕ → ℝ) (e ψ : V Space) (hψ : ψ = ∑ p ∈ range M, x p • χ p + e) (v : ℕ → ℝ) :
    ∑ a ∈ range (NM + RF), ip (hw (sw s) (ρt s a)) ψ * v a ≤ ∑ a ∈ range (NM + RF), (dot M (fun p => gZ p s a) (fun p => ip (χ p) ψ) + gc s a * v a) * v a
      + ∑ a ∈ range (NM + RF), dot M (fun p => gD p s a) x * dot M (fun p => gD p s a) x + exp (lt s) * ip (hw (sw s) e) (hw (sw s) e) := by
  have t0 : 0 < tau := exp_pos _
  have a : ∀ a, ip (hw (sw s) (ρt s a)) ψ * v a + gN s / (4 * exp (lt s)) * (v a ^ 2 / lam a) ≤ (dot M (fun p => gZ p s a) (fun p => ip (χ p) ψ) + gc s a * v a) * v a
      + dot M (fun p => gD p s a) x * dot M (fun p => gD p s a) x + v a * ip (rr s a) (hw (sw s) e) := by
    intro a
    --> a : ℕ
    have k : ∀ u, ip (rr s a) (hw (sw s) u) = ip (ρt s a) (hw (sw s) u) - ∑ b ∈ range (sz (sf s)), mz s a b * ip (χ (ix (sf s) b)) u := fun u => by
      --> u : V Space
      --> ⊢ (ip (rr s a)) ((hw (sw s)) u) = (ip (ρt s a)) ((hw (sw s)) u) - ∑ b ∈ range (sz (sf s)), mz s a b * (ip (χ (ix (sf s) b))) u
      simp only [rr, map_smul, map_sub, map_sum, LinearMap.sub_apply, LinearMap.sum_apply, LinearMap.smul_apply, smul_eq_mul]
      --> ⊢ (ip (ρt s a)) ((hw (sw s)) u) - ∑ x ∈ range (sz (sf s)), mz s a x * (ip (NV (TP s (M + x)))) ((hw (sw s)) u) = …
      congr 1; refine sum_congr rfl fun b hb => ?_
      --> b : ℕ;  hb : b ∈ range (sz (sf s))
      --> ⊢ mz s a b * (ip (NV (TP s (M + b)))) ((hw (sw s)) u) = mz s a b * (ip (χ (ix (sf s) b))) u
      rw [hw, ← ip_mu]; congr 3; ext z
      --> z : Space  ⊢ ((mu fun x => (χ (sw s)) x) (NV (TP s (M + b)))) z = (χ (ix (sf s) b)) z
      rw [mu_apply (V.bd _), NV_apply (TP_pos hF hs hb), TP_hi, χ_nG (ix _ _)]; /-> ⊢ (χ (sw s)) z * nG (WP s (ix (sf s) b)) z = nG (P (ix (sf s) b)) z -/ exact nG_sub _ _ _
    have k1 : dot M (fun p => gZ p s a) (fun p => ip (χ p) ψ) = ∑ b ∈ range (sz (sf s)), mz s a b * ip (χ (ix (sf s) b)) ψ :=
      scat hF (hF.site s hs).2.2.1 (hF.site s hs).2.2.2.1 (mz s a) _
    have k2 : dot M (fun p => gD p s a) x = √(lam a / (4 * tau)) * (ip (rr s a) (hw (sw s) ψ) - ip (rr s a) (hw (sw s) e)) := by
      simp only [hψ, map_add, add_sub_cancel_right, map_sum, map_smul, mul_sum]
      --> ⊢ dot M (fun p => gD p s a) x = ∑ i ∈ range M, √(lam a / (4 * tau)) * x i • (ip (rr s a)) ((hw (sw s)) (χ i))
      refine sum_congr rfl fun p hp => ?_
      --> p : ℕ;  hp : p ∈ range M
      --> ⊢ (fun p => gD p s a) p * x p = √(lam a / (4 * tau)) * x p • (ip (rr s a)) ((hw (sw s)) (χ p))
      rw [mem_range] at hp
      --> hp : p < M
      have p0 : 0 < TP s p 3 := by rw [TP, if_pos hp, P3, P3]; /-> ⊢ 0 < ex p + ex (sw s) -/ exact pa_pos _ _
      have : hw (sw s) (χ p) = NV (TP s p) := by
        ext z; rw [hw_apply, NV_apply p0, χ_nG, χ_nG, mul_comm, ← nG_add]; unfold TP; /-> z : Space  ⊢ nG (fun k => P p k + P (sw s) k) z = nG (fun k => if p < M then P p k + P (sw s) k else WP s (ix (sf s) (p - M)) k) z -/ simp only [if_pos hp]
      rw [k, this, gT_eq hF hs a (by omega) p0]; simp only [gD, ip_χ, smul_eq_mul]; /-> ⊢ √(lam a / (4 * tau)) * (gT s a p - ∑ b ∈ range (sz (sf s)), mz s a b * S (ix (sf s) b) p) * x p = √(lam a / (4 * tau)) * (x p * (gT s a p - ∑ b ∈ range (sz (sf s)), mz s a b * S (ix (sf s) b) p)) -/ ring
    have l := lam_pos a
    --> l : 0 < lam a
    rw [k1, k2, mul_mul_mul_comm, mul_self_sqrt (by positivity), k ψ, show ip (hw (sw s) (ρt s a)) ψ = ip (ρt s a) (hw (sw s) ψ) from ip_mu _ _ _, gc]
    generalize ip (ρt s a) _ = A; generalize ip (rr s a) _ = B; generalize ∑ b ∈ range (sz (sf s)), mz s a b * ip (χ (ix (sf s) b)) ψ = C; generalize gN s / _ = D
    --> A B C D : ℝ
    --> ⊢ A * v a + D * (v a ^ 2 / lam a) ≤ (C + (tau + D) / lam a * v a) * v a + lam a / (4 * tau) * ((A - C - B) * (A - C - B)) + v a * B
    field_simp; /-> ⊢ v a * (A * lam a + v a * D) * tau * 4 ≤ v a * tau * (lam a * C + v a * (tau + D)) * 4 + lam a ^ 2 * (A - C - B) ^ 2 + v a * lam a * tau * 4 * B -/ linarith [sq_nonneg (lam a * (A - C - B) - 2 * tau * v a)]
  have b := sum_le_sum (s := range (NM + RF)) fun c _ => a c
  --> b : ∑ i ∈ range (NM + RF), ((ip ((hw (sw s)) (ρt s i))) ψ * v i + gN s / (4 * rexp (lt s)) * (v i ^ 2 / lam i)) ≤ ∑ i ∈ range (NM + RF), (((dot M (fun p => gZ p s i) fun p => (ip (χ p)) ψ) + gc s i * v i) * v i + dot M (fun p => gD p s i) x * dot M (fun p => gD p s i) x + v i * (ip (rr s i)) ((hw (sw s)) e))
  rw [sum_add_distrib, sum_add_distrib, sum_add_distrib, ← mul_sum] at b
  --> b : ∑ x ∈ range (NM + RF), (ip ((hw (sw s)) (ρt s x))) ψ * v x + gN s / (4 * rexp (lt s)) * ∑ i ∈ range (NM + RF), v i ^ 2 / lam i ≤ ∑ x ∈ range (NM + RF), ((dot M (fun p => gZ p s x) fun p => (ip (χ p)) ψ) + gc s x * v x) * v x + ∑ x_1 ∈ range (NM + RF), dot M (fun p => gD p s x_1) x * dot M (fun p => gD p s x_1) x + ∑ x ∈ range (NM + RF), v x * (ip (rr s x)) ((hw (sw s)) e)
  generalize hw (sw s) e = u at *
  --> u : V Space;  a : ∀ (a : ℕ), … ≤ … + v a * (ip (rr s a)) u
  --> b : … ≤ … + ∑ x ∈ range (NM + RF), v x * (ip (rr s x)) u  ⊢ … ≤ … + rexp (lt s) * (ip u) u
  have c := sum_sq_le_sum_mul_sum_of_sq_le_mul (range (NM + RF)) (r := fun a => v a * ip (rr s a) u) (f := fun a => v a ^ 2 / lam a) (g := fun a => lam a * ip (rr s a) (rr s a) * ip u u)
    (fun a _ => div_nonneg (sq_nonneg _) (lam_pos a).le) (fun a _ => mul_nonneg (mul_nonneg (lam_pos a).le (ip_nn _)) (ip_nn _)) (fun a _ => by
      --> a : ℕ;  x✝ : a ∈ range (NM + RF)
      --> ⊢ (v a * (ip (rr s a)) u) ^ 2 ≤ v a ^ 2 / lam a * (lam a * (ip (rr s a)) (rr s a) * (ip u) u)
      have := LinearMap.BilinForm.apply_mul_apply_le_of_forall_zero_le ip ip_nn (rr s a) u
      --> this : (ip (rr s a)) u * (ip u) (rr s a) ≤ (ip (rr s a)) (rr s a) * (ip u) u
      have l := lam_pos a
      --> l : 0 < lam a
      rw [ip_comm u] at this
      --> this : (ip (rr s a)) u * (ip (rr s a)) u ≤ (ip (rr s a)) (rr s a) * (ip u) u
      exact le_of_eq_of_le (by ring) ((mul_le_mul_of_nonneg_left this (sq_nonneg (v a))).trans_eq (by field_simp)))
  --> c : (∑ i ∈ range (NM + RF), v i * (ip (rr s i)) u) ^ 2 ≤ (∑ i ∈ range (NM + RF), v i ^ 2 / lam i) * ∑ i ∈ range (NM + RF), lam i * (ip (rr s i)) (rr s i) * (ip u) u
  rw [← sum_mul, gN_eq hF hs] at c
  --> c : … ≤ … * (gN s * (ip u) u)
  have n0 : 0 ≤ gN s := gN_eq hF hs ▸ sum_nonneg fun a _ => mul_nonneg (lam_pos a).le (ip_nn _)
  have q0 : 0 ≤ ∑ a ∈ range (NM + RF), v a ^ 2 / lam a := sum_nonneg fun a _ => div_nonneg (sq_nonneg _) (lam_pos a).le
  have u0 := ip_nn u
  --> u0 : 0 ≤ (ip u) u
  have : ∑ a ∈ range (NM + RF), v a * ip (rr s a) u ≤ gN s / (4 * exp (lt s)) * ∑ a ∈ range (NM + RF), v a ^ 2 / lam a + exp (lt s) * ip u u :=
    le_of_sq_le_sq (c.trans (le_of_eq_of_le (by field_simp) (four_mul_le_sq_add _ _))) (by positivity)
  linarith
end

lemma FG_eq (hF : Facts) (ψ : V Space) : BF M FG (fun p => ip (χ p) ψ) (fun p => ip (χ p) ψ) =
    ∑ s ∈ range NS, ∑ a ∈ range (NM + RF), (dot M (fun p => gZ p s a) (fun p => ip (χ p) ψ) + gc s a * ip (mf s a) ψ) * ip (mf s a) ψ
    + ∑ a ∈ MD, modeB (fun u v => ip u ψ * ip v ψ) (mg a.1 a.2 0) (mg a.1 a.2 1) (mb a.1 a.2) 0
    + 1 / 2 * ∑ a ∈ MD, ∑ c ∈ MD, mA (a.1 * NM + a.2) (c.1 * NM + c.2) * comB (fun u v => ip u ψ * ip v ψ) (mg a.1 a.2 0) (mg a.1 a.2 1) (mg c.1 c.2 0) (mg c.1 c.2 1) (mb a.1 a.2) := by
  set y := fun p => ip (χ p) ψ with hy
  --> ⊢ BF M FG y y = ∑ s ∈ range NS, ∑ a ∈ range (NM + RF), (dot M (fun p => gZ p s a) y + gc s a * (ip (mf s a)) ψ) * (ip (mf s a)) ψ + … + …
  have k0 : ∀ s a, dot (sz (se s)) (fun q => me s a q) (fun q => y (ix (se s) q)) = ip (mf s a) ψ := fun s a => by simp [mf, dot, hy]
  have k3 : ∀ s a x, dot (sz (se s)) (fun q => mu2 s a x q) (fun q => y (ix (se s) q)) = ip (mg s a x) ψ := fun s a x => by simp [mg_eq, dot, hy]
  have sc := fun s (hs : s ∈ range NS) => scat hF (hF.site s (mem_range.1 hs)).1 (hF.site s (mem_range.1 hs)).2.1
  --> sc : ∀ s ∈ range NS, ∀ (f y : ℕ → ℝ), dot M (fun p => if iv (se s) p < sz (se s) then f (iv (se s) p) else 0) y = dot (sz (se s)) f fun a => y (ix (se s) a)
  have k2 : ∀ s a x, dot M (fun q => mCe s a x q) y = ∑ t ∈ range NS, ∑ c ∈ range NM, (mC s a x t c 0 * ip (mg t c 0) ψ + mC s a x t c 1 * ip (mg t c 1) ψ) := fun s a x => by
    --> s a x : ℕ
    --> ⊢ dot M (fun q => mCe s a x q) y = ∑ t ∈ range NS, ∑ c ∈ range NM, (mC s a x t c 0 * (ip (mg t c 0)) ψ + mC s a x t c 1 * (ip (mg t c 1)) ψ)
    unfold mCe; rw [dot_sum]; refine sum_congr rfl fun t ht => ?_
    --> t : ℕ;  ht : t ∈ range NS
    --> ⊢ dot M (fun q => if iv (se t) q < sz (se t) then ∑ c ∈ range NM, (mC s a x t c 0 * mu2 t c 0 (iv (se t) q) + mC s a x t c 1 * mu2 t c 1 (iv (se t) q)) else 0) y = …
    rw [sc t ht fun q => ∑ c ∈ range NM, (mC s a x t c 0 * mu2 t c 0 q + mC s a x t c 1 * mu2 t c 1 q)]; dsimps; /-> ⊢ ∑ x_1 ∈ range NM, ((mC s a x t x_1 0 * dot (sz (se t)) (mu2 t x_1 0) fun a => y (ix (se t) a)) + mC s a x t x_1 1 * dot (sz (se t)) (mu2 t x_1 1) fun a => y (ix (se t) a)) = … -/ simp only [k3]
  unfold FG; rw [BF_sum]; simp only [MD, sum_product]
  rw [mul_sum, ← sum_add_distrib, ← sum_add_distrib]; refine sum_congr rfl fun s hs => ?_
  --> s : ℕ;  hs : s ∈ range NS  ⊢ (long)
  have k1 : ∀ a x, dot M (fun q => gE q s a x) y = ip (mg s a x) ψ := fun a x => (sc s hs (mu2 s a x) y).trans (k3 s a x)
  have k4 : ∀ a, dot M (fun q => gY q s a) y = dot M (fun q => gZ q s a) y + gc s a * ip (mf s a) ψ := fun a => by
    --> a : ℕ  ⊢ dot M (fun q => gY q s a) y = dot M (fun q => gZ q s a) y + gc s a * (ip (mf s a)) ψ
    unfold gY; /-> ⊢ dot M (fun q => gZ q s a + gc s a * if iv (se s) q < sz (se s) then me s a (iv (se s) q) else 0) y = … -/ rw [dot_add, dot_l, sc s hs (me s a) y, k0]
  rw [scat2 hF (hF.site s (mem_range.1 hs)).1 (hF.site s (mem_range.1 hs)).2.1 fun p q => ∑ a ∈ range (NM + RF), me s a p * gY q s a +
    ∑ a ∈ range NM, (mu2 s a 0 p * gW q s a 0 + mu2 s a 1 p * gW q s a 1)]
  simp only [gW, if_true, one_ne_zero, if_false]; dsimps; simp only [k0, k1, k2, k3, k4]
  rw [add_assoc]; congr 1
  --> ⊢ ∑ x ∈ range (NM + RF), (ip (mf s x)) ψ * (dot M (fun q => gZ q s x) y + gc s x * (ip (mf s x)) ψ) = …
  · exact sum_congr rfl fun _ _ => mul_comm _ _
  rw [mul_sum, ← sum_add_distrib]
  refine sum_congr rfl fun a ha => ?_
  --> a : ℕ;  ha : a ∈ range NM  ⊢ (long)
  have : 1 / 2 * ∑ t ∈ range NS, ∑ c ∈ range NM, mA (s * NM + a) (t * NM + c) * comB (fun u v => ip u ψ * ip v ψ) (mg s a 0) (mg s a 1) (mg t c 0) (mg t c 1) (mb s a) =
      ip (mg s a 0) ψ * ∑ t ∈ range NS, ∑ c ∈ range NM, (mC s a 0 t c 0 * ip (mg t c 0) ψ + mC s a 0 t c 1 * ip (mg t c 1) ψ) +
      ip (mg s a 1) ψ * ∑ t ∈ range NS, ∑ c ∈ range NM, (mC s a 1 t c 0 * ip (mg t c 0) ψ + mC s a 1 t c 1 * ip (mg t c 1) ψ) := by
    simp only [mul_sum, ← sum_add_distrib]
    --> ⊢ ∑ x ∈ range NS, ∑ i ∈ range NM, 1 / 2 * (mA (s * NM + a) (x * NM + i) * comB (fun u v => (ip u) ψ * (ip v) ψ) (mg s a 0) (mg s a 1) (mg x i 0) (mg x i 1) (mb s a)) = ∑ x ∈ range NS, ∑ x_1 ∈ range NM, ((ip (mg s a 0)) ψ * (mC s a 0 x x_1 0 * (ip (mg x x_1 0)) ψ + mC s a 0 x x_1 1 * (ip (mg x x_1 1)) ψ) + (ip (mg s a 1)) ψ * (mC s a 1 x x_1 0 * (ip (mg x x_1 0)) ψ + mC s a 1 x x_1 1 * (ip (mg x x_1 1)) ψ))
    exact sum_congr rfl fun _ _ => sum_congr rfl fun _ _ => by simp only [mC, comB, mS_eq, if_true, one_ne_zero, if_false, Nat.sub_zero, Nat.sub_self]; /-> x✝² : x✝³ ∈ range NS;  x✝ : x✝¹ ∈ range NM  ⊢ (long) -/ ring
  rw [this]; simp only [modeB, mS_eq]; ring

lemma fG_ge (hF : Facts) (x : ℕ → ℝ) (e ψ : V Space) (hψ : ψ = ∑ p ∈ range M, x p • χ p + e) :
    -fG (fun a => ip a.1 ψ * ip a.2 ψ) ≤ BF M FG (fun p => ip (χ p) ψ) (fun p => ip (χ p) ψ) +
      BF M (fun p q => ∑ s ∈ range NS, ∑ a ∈ range (NM + RF), gD p s a * gD q s a) x x + ∑ s ∈ range NS, exp (lt s) * ip (hw (sw s) e) (hw (sw s) e) := by
  have a := sum_le_sum (s := range NS) fun s hs => site_le hF (mem_range.1 hs) x e ψ hψ fun a => ip (mf s a) ψ
  --> a : ∑ i ∈ range NS, ∑ a ∈ range (NM + RF), (ip ((hw (sw i)) (ρt i a))) ψ * (ip (mf i a)) ψ ≤ ∑ i ∈ range NS, (∑ a ∈ range (NM + RF), ((dot M (fun p => gZ p i a) fun p => (ip (χ p)) ψ) + gc i a * (ip (mf i a)) ψ) * (ip (mf i a)) ψ + ∑ a ∈ range (NM + RF), dot M (fun p => gD p i a) x * dot M (fun p => gD p i a) x + rexp (lt i) * (ip ((hw (sw i)) e)) ((hw (sw i)) e))
  have b := sum_congr (s₁ := range NS) rfl fun s hs => ρt_sum hF (mem_range.1 hs) ψ
  --> b : ∑ s ∈ range NS, ∑ a ∈ range NM, ((ip ((mu (Lf s a)) (mg s a 0))) ψ * (ip (mg s a 1)) ψ - (ip ((mu (Lf s a)) (mg s a 1))) ψ * (ip (mg s a 0)) ψ) = ∑ s ∈ range NS, -∑ a ∈ range (NM + RF), (ip ((hw (sw s)) (ρt s a))) ψ * (ip (mf s a)) ψ
  rw [sum_neg_distrib] at b; rw [sum_add_distrib, sum_add_distrib] at a
  --> a : … ≤ ∑ x ∈ range NS, ∑ a ∈ range (NM + RF), ((dot M (fun p => gZ p x a) fun p => (ip (χ p)) ψ) + gc x a * (ip (mf x a)) ψ) * (ip (mf x a)) ψ + ∑ x_1 ∈ range NS, ∑ a ∈ range (NM + RF), dot M (fun p => gD p x_1 a) x * dot M (fun p => gD p x_1 a) x + ∑ x ∈ range NS, rexp (lt x) * (ip ((hw (sw x)) e)) ((hw (sw x)) e)
  --> b : … = -∑ x ∈ range NS, ∑ a ∈ range (NM + RF), (ip ((hw (sw x)) (ρt x a))) ψ * (ip (mf x a)) ψ
  rw [FG_eq hF, fG]; dsimps; simp only [MD, sum_product]; linarith

end Z
end

noncomputable section
open MeasureTheory Finset Real Numerics
namespace Z

def Ux (s : ℕ) (x : Space) : ℝ := ∑ n ∈ range (vn s), vc s n * χ (vg s n) x
def Ut (s : ℕ) (x : Space) : ℝ := ∑ n ∈ range (vn s), vc s n * nG (VP s n) x
lemma Ux_eq (s : ℕ) (x) : Ux s x = χ (vw s) x * Ut s x := by
  rw [Ut, mul_sum]; /-> ⊢ Ux s x = ∑ i ∈ range (vn s), (χ (vw s)) x * (vc s i * nG (VP s i) x) -/ exact sum_congr rfl fun n _ => by rw [mul_left_comm, χ_nG (vg _ _)]; /-> n : ℕ;  x✝ : n ∈ range (vn s)  ⊢ vc s n * nG (P (vg s n)) x = vc s n * ((χ (vw s)) x * nG (VP s n) x) -/ exact congrArg _ (nG_sub _ _ _).symm
lemma Ux_bd (s : ℕ) : Bd (Ux s) := Bd.sum _ fun _ _ => (Bd.const _).mul (V.bd _)
lemma vi_pos (s : ℕ) : 0 < vi s := by unfold vi; /-> ⊢ 0 < 1 / rexp (vt s) -/ positivity

section
variable (hF : Facts) {s : ℕ} (hs : s < nV)
include hF hs
lemma VP_pos {n : ℕ} (h : n ∈ range (vn s)) : 0 < VP s n 3 := by
  simp only [VP, P3]; /-> ⊢ 0 < ex (vg s n) - ex (vw s) -/ exact sub_pos.2 ((hF.vset.2 s hs).2.2.1 n (mem_range.1 h))
lemma ZP_pos {n : ℕ} (h : n < sz (vf s)) : 0 < ZP s n 3 := by
  simp only [ZP, P3]; /-> ⊢ 0 < ex (ix (vf s) n) - ex (vw s) -/ exact sub_pos.2 ((hF.vset.2 s hs).2.2.2 n h)
lemma vU_hi (p q : ℕ) : HI (fun x => (Ux s x + vi s * Ut s x ^ 2) * (χ p x * χ q x)) (vU s p q) := by
  have pp : 0 < PP p q 3 := by simp only [PP, P3]; /-> ⊢ 0 < ex p + ex q -/ exact pa_pos p q
  have e : ∀ x, nG (PP p q) x = χ p x * χ q x := fun x => by rw [χ_nG, χ_nG, ← nG_add]; /-> x : Space  ⊢ nG (PP p q) x = nG (fun k => P p k + P q k) x -/ rfl
  have e' : ∀ n m x, nG (VV s n m) x = nG (VP s n) x * nG (VP s m) x := fun _ _ _ => nG_add _ _ _
  rw [vU, sum_tri _ _ fun n m => by simp only [VV, add_comm (VP s n _), mul_comm (vc s n)]]
  --> ⊢ HI … (∑ n ∈ range (vn s), vc s n * gi (P (vg s n) 0 + PP p q 0) (P (vg s n) 1 + PP p q 1) (P (vg s n) 2 + PP p q 2) (P (vg s n) 3 + PP p q 3) (P (vg s n) 4 + PP p q 4) + vi s * ∑ i ∈ range (vn s), ∑ j ∈ range (vn s), vc s i * vc s j * gi (VV s i j 0 + PP p q 0) (VV s i j 1 + PP p q 1) (VV s i j 2 + PP p q 2) (VV s i j 3 + PP p q 3) (VV s i j 4 + PP p q 4))
  refine ((HI.sum _ fun n _ => (nG_hi (fun k => P (vg s n) k + PP p q k) (add_pos (P3 _ ▸ ex_pos _) pp)).mul _).add
    ((HI.sum _ fun n hn => HI.sum _ fun m hm => (nG_hi (fun k => VV s n m k + PP p q k) (add_pos (add_pos (VP_pos hF hs hn) (VP_pos hF hs hm)) pp)).mul _).mul _)).congr (fun x => ?_) rfl
  --> x : Space
  --> ⊢ ∑ a ∈ range (vn s), vc s a * nG (fun k => P (vg s a) k + PP p q k) x + vi s * ∑ a ∈ range (vn s), ∑ a_1 ∈ range (vn s), vc s a * vc s a_1 * nG (fun k => VV s a a_1 k + PP p q k) x = …
  simp only [nG_add, e, e', ← χ_nG]
  --> ⊢ ∑ x_1 ∈ range (vn s), vc s x_1 * ((χ (vg s x_1)) x * ((χ p) x * (χ q) x)) + vi s * ∑ x_1 ∈ range (vn s), ∑ x_2 ∈ range (vn s), vc s x_1 * vc s x_2 * (nG (VP s x_1) x * nG (VP s x_2) x * ((χ p) x * (χ q) x)) = …
  rw [add_mul, mul_assoc, sq, Ut, sum_mul_sum, Ux]; simp only [sum_mul]
  --> ⊢ … = ∑ i ∈ range (vn s), vc s i * (χ (vg s i)) x * ((χ p) x * (χ q) x) + vi s * ∑ x_1 ∈ range (vn s), ∑ i ∈ range (vn s), vc s x_1 * nG (VP s x_1) x * (vc s i * nG (VP s i) x) * ((χ p) x * (χ q) x)
  exact congrArg₂ (· + vi s * ·) (sum_congr rfl fun _ _ => by ring) (sum_congr rfl fun _ _ => sum_congr rfl fun _ _ => by ring)

lemma vU_cut (p q : ℕ) (a b : ℝ) : a * vU s p q * b ≤ a * (if vd p s * vd q s < cut then 0 else vU s p q) * b + vx s p q / 2 * (S p p * (a * a) + S q q * (b * b)) := by
  have sp := S_pos p p; have sq' := S_pos q q
  --> sp : 0 < S p p;  sq' : 0 < S q q
  have nn : ∀ p, vU s p p = vd p s ^ 2 * S p p := fun p => by
    --> sp : 0 < S p✝ p✝  ⊢ vU s p p = vd p s ^ 2 * S p p
    rw [vd, sq_sqrt (div_nonneg ((vU_hi hF hs p p).nn fun x => ?_) (S_pos p p).le), div_mul_cancel₀ _ (S_pos p p).ne']
    --> x : Space  ⊢ 0 ≤ (Ux s x + vi s * Ut s x ^ 2) * ((χ p) x * (χ p) x)
    have u : 0 ≤ Ux s x := sum_nonneg fun n hn => mul_nonneg (hF.vc s hs n (mem_range.1 hn)).1 (χ_pos _ _).le
    have := vi_pos s; have := χ_pos p x; /-> this✝ : 0 < vi s;  this : 0 < (χ p) x -/ positivity
  simp only [← sq, vx]
  --> ⊢ a * vU s p q * b ≤ … + (if vd p s * vd q s < cut then vd p s * vd q s else 0) / 2 * (S p p * a ^ 2 + S q q * b ^ 2)
  split_ifs with h
  swap; /-> h : ¬vd p s * vd q s < cut  ⊢ a * vU s p q * b ≤ a * vU s p q * b + 0 / 2 * (S p p * a ^ 2 + S q q * b ^ 2) -/ simp
  --> h : vd p s * vd q s < cut
  --> ⊢ a * vU s p q * b ≤ a * 0 * b + vd p s * vd q s / 2 * (S p p * a ^ 2 + S q q * b ^ 2)
  have d := discrim_le_zero (a := vU s p p) (b := 2 * vU s p q) (c := vU s q q) fun t =>
    le_of_le_of_eq (((((vU_hi hF hs p p).mul (t * t)).add ((vU_hi hF hs p q).mul (2 * t))).add (vU_hi hF hs q q)).nn fun x => by
      --> t : ℝ;  x : Space
      --> ⊢ 0 ≤ t * t * ((Ux s x + vi s * Ut s x ^ 2) * ((χ p) x * (χ p) x)) + 2 * t * ((Ux s x + vi s * Ut s x ^ 2) * ((χ p) x * (χ q) x)) + (Ux s x + vi s * Ut s x ^ 2) * ((χ q) x * (χ q) x)
      have u : 0 ≤ Ux s x := sum_nonneg fun n hn => mul_nonneg (hF.vc s hs n (mem_range.1 hn)).1 (χ_pos _ _).le
      have := vi_pos s
      --> this : 0 < vi s
      linarith [show 0 ≤ (Ux s x + vi s * Ut s x ^ 2) * (t * χ p x + χ q x) ^ 2 by positivity]) (by ring)
  --> d : discrim (vU s p p) (2 * vU s p q) (vU s q q) ≤ 0
  rw [discrim, nn, nn] at d
  --> d : (2 * vU s p q) ^ 2 - 4 * (vd p s ^ 2 * S p p) * (vd q s ^ 2 * S q q) ≤ 0
  rw [mul_zero, zero_mul, zero_add]
  --> ⊢ a * vU s p q * b ≤ vd p s * vd q s / 2 * (S p p * a ^ 2 + S q q * b ^ 2)
  refine le_of_sq_le_sq ?_ (by unfold vd; /-> ⊢ 0 ≤ √(vU s p p / S p p) * √(vU s q q / S q q) / 2 * (S p p * a ^ 2 + S q q * b ^ 2) -/ positivity)
  --> ⊢ (a * vU s p q * b) ^ 2 ≤ (vd p s * vd q s / 2 * (S p p * a ^ 2 + S q q * b ^ 2)) ^ 2
  linarith [mul_le_mul_of_nonneg_left d (sq_nonneg (a * b)), sq_nonneg (vd p s * vd q s * (S p p * a ^ 2 - S q q * b ^ 2))]

lemma group_le (x : ℕ → ℝ) (e ψ : V Space) (hψ : ψ = ∑ p ∈ range M, x p • χ p + e) :
    ∫ z, Ux s z * (ψ z * ψ z) ≤ BF M (vU s) x x + BF M (fun p q => vi s * ∑ a ∈ range (sz (vf s)), vW s p a * vY s q a) x x
      + 2 * dot Mz (fun i => dot M (fun p => if iv (vf s) i < sz (vf s) then vW s p (iv (vf s) i) else 0) x) (fun i => ip (χ i) e)
      + ∫ z, (Ux s z + exp (vt s) * χ (vw s) z ^ 2) * (e z * e z) := by
  obtain ⟨w, hw⟩ : ∃ w : ℕ → ℝ, ∀ a, dot M (fun p => vW s p a) x = w a := ⟨_, fun _ => rfl⟩
  have h0 := HI.bil (n := sz (vf s)) (m := sz (vf s)) (w := fun _ => 1) (f := fun a => nG (ZP s a)) (g := fun a => nG (ZP s a)) (A := fun a b => v0 s a b) (fun a ha b hb =>
    (nG_hi (fun k => ZP s a k + ZP s b k) (add_pos (ZP_pos hF hs ha) (ZP_pos hF hs hb))).congr (fun z => by rw [nG_add, one_mul]) rfl) w w
  --> h0 : HI (fun z => 1 * (dot (sz (vf s)) (fun x => nG (ZP s x) z) w * dot (sz (vf s)) (fun x => nG (ZP s x) z) w)) (dot (sz (vf s)) (fun i => dot (sz (vf s)) (fun b => v0 s i b) w) w)
  obtain ⟨A, hA⟩ : ∃ A : ℕ → ℕ → ℝ, ∀ a q, ∑ n ∈ range (vn s), vc s n * GI (fun k => ZP s a k + (VP s n k + P q k)) = A a q := ⟨_, fun _ _ => rfl⟩
  have h1 := HI.bil (n := sz (vf s)) (m := M) (w := Ut s) (f := fun a => nG (ZP s a)) (g := fun q z => χ q z) (A := A) (fun a ha q _ =>
    (HI.sum _ fun n hn => (nG_hi (fun k => ZP s a k + (VP s n k + P q k)) (add_pos (ZP_pos hF hs ha) (add_pos (VP_pos hF hs hn) (P3 _ ▸ ex_pos _)))).mul (vc s n)).congr
      (fun z => by simp only [nG_add, Ut, sum_mul, χ_nG]; exact sum_congr rfl fun _ _ => by ring) (hA a q)) w x
  --> h1 : HI (fun z => Ut s z * (dot (sz (vf s)) (fun x => nG (ZP s x) z) w * dot M (fun x => (χ x) z) x)) (dot (sz (vf s)) (fun i => dot M (A i) x) w)
  have h2 := HI.bil (n := M) (m := M) (fun p _ q _ => vU_hi hF hs p q) x x
  --> h2 : HI (fun z => (Ux s z + vi s * Ut s z ^ 2) * (dot M (fun x => (χ x) z) x * dot M (fun x => (χ x) z) x)) (dot M (fun i => dot M (vU s i) x) x)
  have h3 : HI (fun z => χ (vw s) z * dot (sz (vf s)) (fun a => nG (ZP s a) z) w * e z) (dot (sz (vf s)) w fun a => ip (χ (ix (vf s) a)) e) :=
    (HI.sum _ fun a _ => (HI.ip _ _).mul _).congr (fun z => by
      --> z : Space
      --> ⊢ ∑ a ∈ range (sz (vf s)), w a * ((χ (ix (vf s) a)) z * e z) = (χ (vw s)) z * dot (sz (vf s)) (fun a => nG (ZP s a) z) w * e z
      simp only [dot, mul_sum, sum_mul]; exact sum_congr rfl fun a _ => by rw [χ_nG, ← nG_sub _ (vw s)]; unfold ZP; ring) rfl
  have h4 := HI.of (f := fun z => (Ux s z + exp (vt s) * χ (vw s) z ^ 2) * (e z * e z)) (by
    --> ⊢ Integrable (fun z => (Ux s z + rexp (vt s) * (χ (vw s)) z ^ 2) * (e z * e z)) volume
    simp only [sq]; /-> ⊢ Integrable (fun z => (Ux s z + rexp (vt s) * ((χ (vw s)) z * (χ (vw s)) z)) * (e z * e z)) volume -/ exact ((Ux_bd s).add ((Bd.const _).mul ((V.bd _).mul (V.bd _)))).int (e.int2 e))
  --> h4 : HI (fun z => (Ux s z + rexp (vt s) * (χ (vw s)) z ^ 2) * (e z * e z)) (∫ (x : Space), (Ux s x + rexp (vt s) * (χ (vw s)) x ^ 2) * (e x * e x))
  refine ((HI.of ((Ux_bd s).int (ψ.int2 ψ))).le (((h2.add ((h0.sub (h1.mul 2)).mul (vi s))).add (h3.mul 2)).add h4) fun z => ?_).trans_eq ?_
  --> z : Space
  --> ⊢ Ux s z * (ψ z * ψ z) ≤ (Ux s z + vi s * Ut s z ^ 2) * (dot M (fun x => (χ x) z) x * dot M (fun x => (χ x) z) x) + vi s * (1 * (dot (sz (vf s)) (fun x => nG (ZP s x) z) w * dot (sz (vf s)) (fun x => nG (ZP s x) z) w) - 2 * (Ut s z * (dot (sz (vf s)) (fun x => nG (ZP s x) z) w * dot M (fun x => (χ x) z) x))) + 2 * ((χ (vw s)) z * dot (sz (vf s)) (fun a => nG (ZP s a) z) w * e z) + …
  · have : ψ z = dot M (fun p => χ p z) x + e z := by simp [hψ, dot, mul_comm]
    rw [this, Ux_eq, vi]
    --> ⊢ (χ (vw s)) z * Ut s z * ((dot M (fun p => (χ p) z) x + e z) * (dot M (fun p => (χ p) z) x + e z)) ≤ ((χ (vw s)) z * Ut s z + 1 / rexp (vt s) * Ut s z ^ 2) * … + 1 / rexp (vt s) * … + … + ((χ (vw s)) z * Ut s z + rexp (vt s) * (χ (vw s)) z ^ 2) * (e z * e z)
    generalize dot M _ x = a; generalize dot _ _ w = b
    --> a b : ℝ
    --> ⊢ (χ (vw s)) z * Ut s z * ((a + e z) * (a + e z)) ≤ … * (a * a) + 1 / rexp (vt s) * (1 * (b * b) - 2 * (Ut s z * (b * a))) + 2 * ((χ (vw s)) z * b * e z) + …
    field_simp; /-> ⊢ (χ (vw s)) z * Ut s z * (a + e z) ^ 2 * rexp (vt s) ≤ Ut s z * a ^ 2 * ((χ (vw s)) z * rexp (vt s) + Ut s z) + b * (b - Ut s z * a * 2) + (χ (vw s)) z * e z * rexp (vt s) * b * 2 + (χ (vw s)) z * e z ^ 2 * rexp (vt s) * (Ut s z + (χ (vw s)) z * rexp (vt s)) -/ linarith [sq_nonneg (Ut s z * a - b - exp (vt s) * χ (vw s) z * e z)]
  --> ⊢ (dot M (fun i => dot M (vU s i) x) x + vi s * (dot (sz (vf s)) (fun i => dot (sz (vf s)) (fun b => v0 s i b) w) w - 2 * dot (sz (vf s)) (fun i => dot M (A i) x) w) + 2 * dot (sz (vf s)) w fun a => (ip (χ (ix (vf s) a))) e) + ∫ (x : Space), (Ux s x + rexp (vt s) * (χ (vw s)) x ^ 2) * (e x * e x) = …
  · congr 2
    --> ⊢ dot M (fun i => dot M (vU s i) x) x + vi s * (dot (sz (vf s)) (fun i => dot (sz (vf s)) (fun b => v0 s i b) w) w - 2 * dot (sz (vf s)) (fun i => dot M (A i) x) w) = BF M (vU s) x x + BF M (fun p q => vi s * ∑ a ∈ range (sz (vf s)), vW s p a * vY s q a) x x
    · congr 1
      --> ⊢ vi s * (dot (sz (vf s)) (fun i => dot (sz (vf s)) (fun b => v0 s i b) w) w - 2 * dot (sz (vf s)) (fun i => dot M (A i) x) w) = BF M (fun p q => vi s * ∑ a ∈ range (sz (vf s)), vW s p a * vY s q a) x x
      rw [BF_congr fun p _ q _ => by rw [sum_congr rfl fun a ha => by
        --> p : ℕ;  x✝¹ : p < M;  q : ℕ;  x✝ : q < M;  a : ℕ;  ha : a ∈ range (sz (vf s))
        --> ⊢ vW s p a * vY s q a = ?m.688 a
        rw [show vY s q a = ∑ b ∈ range (sz (vf s)), v0 s a b * vW s q b - 2 * A a q by rw [← hA]; /-> ⊢ vY s q a = … - 2 * ∑ n ∈ range (vn s), vc s n * GI fun k => ZP s a k + (VP s n k + P q k) -/ exact if_pos (mem_range.1 ha)]]]
      --> ⊢ … = BF M (fun p q => vi s * ∑ a ∈ range (sz (vf s)), vW s p a * (∑ b ∈ range (sz (vf s)), v0 s a b * vW s q b - 2 * A a q)) x x
      dsimps; simp only [hw]; congr 1
      --> ⊢ … - … = ∑ x_1 ∈ range (sz (vf s)), w x_1 * (∑ x ∈ range (sz (vf s)), v0 s x_1 x * w x - 2 * dot M (A x_1) x)
      rw [dot, dot, mul_sum, ← sum_sub_distrib]; /-> ⊢ ∑ x_1 ∈ range (sz (vf s)), (dot (sz (vf s)) (fun b => v0 s x_1 b) w * w x_1 - 2 * (dot M (A x_1) x * w x_1)) = … -/ exact sum_congr rfl fun a _ => by rw [dot]; /-> a : ℕ;  x✝ : a ∈ range (sz (vf s))  ⊢ (∑ i ∈ range (sz (vf s)), v0 s a i * w i) * w a - 2 * (dot M (A a) x * w a) = w a * (∑ x ∈ range (sz (vf s)), v0 s a x * w x - 2 * dot M (A a) x) -/ ring
    --> ⊢ (2 * dot (sz (vf s)) w fun a => (ip (χ (ix (vf s) a))) e) = 2 * dot Mz (fun i => dot M (fun p => if iv (vf s) i < sz (vf s) then vW s p (iv (vf s) i) else 0) x) fun i => (ip (χ i)) e
    · dsimps; simp only [hw]; /-> ⊢ … = 2 * dot Mz (fun i => if iv (vf s) i < sz (vf s) then w (iv (vf s) i) else 0) fun i => (ip (χ i)) e -/ rw [scat hF (hF.vset.2 s hs).1 (hF.vset.2 s hs).2.1]
end

lemma vT_ge (hF : Facts) (x : ℕ → ℝ) : ∑ s ∈ range nV, BF M (vU s) x x ≤ BF M vT x x + BF M (fun p q => de p q * (ve p * S p p)) x x := by
  unfold vT
  --> ⊢ ∑ s ∈ range nV, BF M (vU s) x x ≤ BF M (fun p q => if p < q then 0 else tw p q * ∑ s ∈ range nV, if vd p s * vd q s < cut then 0 else vU s p q) x x + …
  rw [BF_low _ _ _ fun p q => sum_congr rfl fun s _ => by rw [mul_comm (vd p s), show vU s p q = vU s q p by simp only [vU, PP, add_comm (P p _)]], BF_sum]
  --> ⊢ ∑ s ∈ range nV, BF M (vU s) x x ≤ ∑ k ∈ range nV, BF M (fun p q => if vd p k * vd q k < cut then 0 else vU k p q) x x + …
  simp only [de, ite_mul, one_mul, zero_mul, BF_diag]
  --> ⊢ ∑ s ∈ range nV, BF M (vU s) x x ≤ … + ∑ i ∈ range M, ve i * S i i * (x i * x i)
  simp only [← BF_eq]
  --> ⊢ ∑ x_1 ∈ range nV, ∑ i ∈ range M, ∑ j ∈ range M, x i * vU x_1 i j * x j ≤ ∑ x_1 ∈ range nV, ∑ i ∈ range M, ∑ j ∈ range M, (x i * if vd i x_1 * vd j x_1 < cut then 0 else vU x_1 i j) * x j + …
  refine (sum_le_sum fun s hs => sum_le_sum fun p _ => sum_le_sum fun q _ => vU_cut hF (mem_range.1 hs) p q (x p) (x q)).trans_eq ?_
  --> ⊢ ∑ i ∈ range nV, ∑ i_1 ∈ range M, ∑ i_2 ∈ range M, ((x i_1 * if vd i_1 i * vd i_2 i < cut then 0 else vU i i_1 i_2) * x i_2 + vx i i_1 i_2 / 2 * (S i_1 i_1 * (x i_1 * x i_1) + S i_2 i_2 * (x i_2 * x i_2))) = …
  simp only [sum_add_distrib]; congr 1
  --> ⊢ ∑ x_1 ∈ range nV, ∑ x_2 ∈ range M, ∑ x_3 ∈ range M, vx x_1 x_2 x_3 / 2 * (S x_2 x_2 * (x x_2 * x x_2) + S x_3 x_3 * (x x_3 * x x_3)) = …
  simp only [ve, sum_mul, sum_comm (s := range M) (t := range nV)]
  --> ⊢ … = ∑ y ∈ range nV, ∑ x_1 ∈ range M, ∑ i ∈ range M, vx y x_1 i * S x_1 x_1 * (x x_1 * x x_1)
  refine sum_congr rfl fun s _ => ?_
  --> s : ℕ;  x✝ : s ∈ range nV
  --> ⊢ ∑ x_1 ∈ range M, ∑ x_2 ∈ range M, vx s x_1 x_2 / 2 * (S x_1 x_1 * (x x_1 * x x_1) + S x_2 x_2 * (x x_2 * x x_2)) = ∑ x_1 ∈ range M, ∑ i ∈ range M, vx s x_1 i * S x_1 x_1 * (x x_1 * x x_1)
  simp only [mul_add, sum_add_distrib]
  --> ⊢ ∑ x_1 ∈ range M, ∑ x_2 ∈ range M, vx s x_1 x_2 / 2 * (S x_1 x_1 * (x x_1 * x x_1)) + ∑ x_1 ∈ range M, ∑ x_2 ∈ range M, vx s x_1 x_2 / 2 * (S x_2 x_2 * (x x_2 * x x_2)) = …
  rw [sum_comm (f := fun p q => vx s p q / 2 * (S q q * (x q * x q)))]; simp only [← sum_add_distrib]
  --> ⊢ ∑ x_1 ∈ range M, ∑ x_2 ∈ range M, (… + vx s x_2 x_1 / 2 * (S x_1 x_1 * (x x_1 * x x_1))) = …
  exact sum_congr rfl fun p _ => sum_congr rfl fun q _ => by rw [show vx s q p = vx s p q by rw [vx, vx, mul_comm]]; /-> p : ℕ;  x✝¹ : p ∈ range M;  q : ℕ;  x✝ : q ∈ range M  ⊢ vx s p q / 2 * (S p p * (x p * x p)) + vx s p q / 2 * (S p p * (x p * x p)) = vx s p q * S p p * (x p * x p) -/ ring

lemma cQ_le (hF : Facts) (x : ℕ → ℝ) : BF nC (fun c d => (if c < d then 0 else tw c d * (0.99995 * cQ c d)) - (if c = d then 20000 * (cm 1 : ℝ) * nC * cz c ^ 2 else 0)) x x ≤
    BF nC (fun c d => ∑ k ∈ range (cm 1), cB c k * cB d k) x x := by
  obtain ⟨b, hb⟩ : ∃ b : ℕ → ℕ → ℝ, ∀ c k, cz c * ((cq c k : ℝ) - 8388608) = b c k := ⟨_, fun _ _ => rfl⟩
  have e : ∀ c d, cQ c d = ∑ k ∈ range (cm 1), b c k * b d k := fun c d => by
    --> c d : ℕ  ⊢ cQ c d = ∑ k ∈ range (cm 1), b c k * b d k
    simp only [cQ, cr, ← hb]; push_cast
    --> ⊢ cz c * cz d * (∑ x ∈ range (cm 1), ↑(cq c x) * ↑(cq d x) + ↑(cm 1) * 70368744177664 - 8388608 * (∑ x ∈ range (cm 1), ↑(cq c x) + ∑ x ∈ range (cm 1), ↑(cq d x))) = ∑ x ∈ range (cm 1), cz c * (↑(cq c x) - 8388608) * (cz d * (↑(cq d x) - 8388608))
    induction cm 1 with
    --> ⊢ cz c * cz d * (∑ x ∈ range 0, ↑(cq c x) * ↑(cq d x) + ↑0 * 70368744177664 - 8388608 * (∑ x ∈ range 0, ↑(cq c x) + ∑ x ∈ range 0, ↑(cq d x))) = ∑ x ∈ range 0, …
    | zero => simp
    --> n : ℕ
    --> ih : cz c * cz d * (∑ x ∈ range n, ↑(cq c x) * ↑(cq d x) + ↑n * 70368744177664 - 8388608 * (∑ x ∈ range n, ↑(cq c x) + ∑ x ∈ range n, ↑(cq d x))) = ∑ x ∈ range n, cz c * (↑(cq c x) - 8388608) * (cz d * (↑(cq d x) - 8388608))
    --> ⊢ cz c * cz d * (∑ x ∈ range (n + 1), ↑(cq c x) * ↑(cq d x) + ↑(n + 1) * 70368744177664 - 8388608 * (∑ x ∈ range (n + 1), ↑(cq c x) + ∑ x ∈ range (n + 1), ↑(cq d x))) = ∑ x ∈ range (n + 1), …
    | succ n ih => simp only [sum_range_succ, ← ih]; push_cast; /-> ⊢ cz c * cz d * (∑ x ∈ range n, ↑(cq c x) * ↑(cq d x) + ↑(cq c n) * ↑(cq d n) + (↑n + 1) * 70368744177664 - 8388608 * (∑ x ∈ range n, ↑(cq c x) + ↑(cq c n) + (∑ x ∈ range n, ↑(cq d x) + ↑(cq d n)))) = cz c * cz d * (∑ x ∈ range n, ↑(cq c x) * ↑(cq d x) + ↑n * 70368744177664 - 8388608 * (∑ x ∈ range n, ↑(cq c x) + ∑ x ∈ range n, ↑(cq d x))) + cz c * (↑(cq c n) - 8388608) * (cz d * (↑(cq d n) - 8388608)) -/ ring
  simp only [e]
  --> ⊢ BF nC (fun c d => (if c < d then 0 else tw c d * (0.99995 * ∑ k ∈ range (cm 1), b c k * b d k)) - …) x x ≤ …
  rw [BF_sub, BF_low _ _ _ fun c d => by simp only [mul_comm (b c _)], BF_diag]; dsimps
  --> ⊢ 0.99995 * ∑ x_1 ∈ range (cm 1), dot nC (fun i => b i x_1) x * dot nC (fun i => b i x_1) x - ∑ i ∈ range nC, 20000 * ↑(cm 1) * ↑nC * cz i ^ 2 * (x i * x i) ≤ ∑ x_1 ∈ range (cm 1), dot nC (fun i => cB i x_1) x * dot nC (fun i => cB i x_1) x
  have k : ∀ k ∈ range (cm 1), 0.99995 * (dot nC (fun c => b c k) x * dot nC (fun c => b c k) x) ≤ dot nC (fun c => cB c k) x * dot nC (fun c => cB c k) x
      + 20000 * (nC * ∑ c ∈ range nC, cz c ^ 2 * (x c * x c)) := fun k hk => by
    --> k : ℕ;  hk : k ∈ range (cm 1)
    --> ⊢ 0.99995 * (dot nC (fun c => b c k) x * dot nC (fun c => b c k) x) ≤ dot nC (fun c => cB c k) x * dot nC (fun c => cB c k) x + 20000 * (↑nC * ∑ c ∈ range nC, cz c ^ 2 * (x c * x c))
    have : dot nC (fun c => cB c k - b c k) x ^ 2 ≤ nC * ∑ c ∈ range nC, cz c ^ 2 * (x c * x c) := by
      refine sq_sum_le_card_mul_sum_sq.trans ?_
      --> ⊢ ↑(#(range nC)) * ∑ i ∈ range nC, ((fun c => cB c k - b c k) i * x i) ^ 2 ≤ …
      rw [card_range]; refine mul_le_mul_of_nonneg_left (sum_le_sum fun c hc => ?_) (Nat.cast_nonneg _)
      --> c : ℕ;  hc : c ∈ range nC  ⊢ ((fun c => cB c k - b c k) c * x c) ^ 2 ≤ cz c ^ 2 * (x c * x c)
      have := pow_le_pow_left₀ (abs_nonneg _) (hF.rnd c (mem_range.1 hc) k (mem_range.1 hk)) 2
      --> this : |cB c k - cz c * (↑(cq c k) - 8388608)| ^ 2 ≤ cz c ^ 2
      rw [hb, sq_abs] at this
      --> this : (cB c k - b c k) ^ 2 ≤ cz c ^ 2
      linarith [mul_le_mul_of_nonneg_right this (mul_self_nonneg (x c))]
    rw [dot_sub] at this
    --> this : (dot nC (fun c => cB c k) x - dot nC (fun c => b c k) x) ^ 2 ≤ ↑nC * ∑ c ∈ range nC, cz c ^ 2 * (x c * x c)
    linarith [sq_nonneg (20000 * (dot nC (fun c => cB c k) x - dot nC (fun c => b c k) x) + dot nC (fun c => b c k) x), sq_nonneg (dot nC (fun c => cB c k) x - dot nC (fun c => b c k) x)]
  have := sum_le_sum k
  --> this : ∑ i ∈ range (cm 1), 0.99995 * (dot nC (fun c => b c i) x * dot nC (fun c => b c i) x) ≤ ∑ i ∈ range (cm 1), (dot nC (fun c => cB c i) x * dot nC (fun c => cB c i) x + 20000 * (↑nC * ∑ c ∈ range nC, cz c ^ 2 * (x c * x c)))
  rw [← mul_sum, sum_add_distrib, sum_const, card_range, nsmul_eq_mul] at this
  --> this : 0.99995 * ∑ i ∈ range (cm 1), dot nC (fun c => b c i) x * dot nC (fun c => b c i) x ≤ ∑ x_1 ∈ range (cm 1), dot nC (fun c => cB c x_1) x * dot nC (fun c => cB c x_1) x + ↑(cm 1) * (20000 * …)
  simp only [mul_assoc, ← mul_sum]; /-> ⊢ … - 20000 * (↑(cm 1) * (↑nC * ∑ i ∈ range nC, cz i ^ 2 * (x i * x i))) ≤ … -/ linarith

def bC (w k : ℕ) : H1 := ∑ p ∈ range (min (Numerics.cl w k) M), cC w k p • χh p
lemma H_eq (p q : ℕ) : H0 ka kap (χh p) (χh q) = H p q := by simp only [H0_def, kin_χ, vl_χ, ip_χ, H]

lemma perp (hF : Facts) {w : ℕ} (hw : w < 2) {e : H1} (ho : ∀ p < M, H0 ka kap (χh p) e = 0) (N : ℕ) (z : ℕ → V Space) (x : ℕ → ℝ) :
    2 * dot N x (fun i => ip (z i) (vl e)) ≤ H0 ka kap e e + BF N (fun i i' => ∑ j ∈ range (rn w), rv w j * BB (rb w j) (z i) (z i') + re w * ip (z i) (z i')
      - ∑ k ∈ range (cm w), ip (z i) (vl (bC w k)) * ip (z i') (vl (bC w k))) x x := by
  rw [← QF_eq]
  --> ⊢ … ≤ ((H0 ka kap) e) e + QF N … x
  refine res_perp hF.ka.le kap_pos (res_ok hF hw).1 _ _ _ (hF.res w hw).1 (res_ok hF hw).2 e _ (bC w) (fun k => ?_) (fun y => ?_) N z x
  --> k : ℕ  ⊢ ((H0 ka kap) (bC w k)) e = 0
  · rw [bC, map_sum, LinearMap.sum_apply]; /-> ⊢ ∑ d ∈ range (min (Numerics.cl w k) M), ((H0 ka kap) (cC w k d • χh d)) e = 0 -/ exact sum_eq_zero fun p hp => by simp [ho p (lt_min_iff.1 (mem_range.1 hp)).2]
  --> y : ℕ → ℝ  ⊢ QF (cm w) (fun k l => ((H0 ka kap) (bC w k)) (bC w l)) y ≤ ∑ k ∈ range (cm w), y k * y k
  have a : ∀ k l, ∑ p ∈ range (min (Numerics.cl w l) M), cC w l p * HC w k p = H0 ka kap (bC w k) (bC w l) := fun k l => by
    --> k l : ℕ
    --> ⊢ ∑ p ∈ range (min (Numerics.cl w l) M), cC w l p * HC w k p = ((H0 ka kap) (bC w k)) (bC w l)
    rw [H0_comm, bC, bC, bil_sum]; simp only [HC, mul_sum, H_eq]; /-> ⊢ ∑ p ∈ range (min (Numerics.cl w l) M), ∑ i ∈ range (min (Numerics.cl w k) M), cC w l p * (cC w k i * H p i) = ∑ x ∈ range (min (Numerics.cl w l) M), ∑ x_1 ∈ range (min (Numerics.cl w k) M), cC w l x * H x x_1 * cC w k x_1 -/ exact sum_congr rfl fun _ _ => sum_congr rfl fun _ _ => by ring
  have := hF.C w hw y
  simp only [a] at this
  rw [BF_eq, BF_sub, BF_low _ _ _ fun _ _ => H0_comm _ _ _ _, BF_de] at this
  --> this : 0 ≤ ∑ i ∈ range (cm w), y i * y i - BF (cm w) (fun x x_1 => ((H0 ka kap) (bC w x)) (bC w x_1)) y y
  rw [QF_eq]; /-> ⊢ BF (cm w) (fun k l => ((H0 ka kap) (bC w k)) (bC w l)) y y ≤ ∑ k ∈ range (cm w), y k * y k -/ linarith

lemma Gp_comm (i l : ℕ) : Gp i l = Gp l i := by rw [Gp, Gp, max_comm, min_comm]
lemma perp_G (hF : Facts) {e : H1} (ho : ∀ p < M, H0 ka kap (χh p) e = 0) (r : ℕ → ℝ) :
    2 * dot Mz r (fun i => ip (χ i) (vl e)) ≤ dl * H0 ka kap e e + BF Mz Gp r r := by
  have d0 : 0 < dl := exp_pos _
  have := perp hF (w := 0) (by omega) (e := dl • e) (fun p hp => by simp [ho p hp]) Mz χ r
  --> this : (2 * dot Mz r fun i => (ip (χ i)) (vl (dl • e))) ≤ ((H0 ka kap) (dl • e)) (dl • e) + BF Mz (fun i i' => ∑ j ∈ range (rn 0), rv 0 j * BB (rb 0 j) (χ i) (χ i') + re 0 * (ip (χ i)) (χ i') - ∑ k ∈ range (cm 0), (ip (χ i)) (vl (bC 0 k)) * (ip (χ i')) (vl (bC 0 k))) r r
  have sy : ∀ a b c d, t2 a b c d = t2 b a c d := fun a b c d => by rw [t2, t2, mul_comm a, add_comm a]
  rw [BF_congr (b := fun i l => dl * Gp i l) fun i _ l _ => by
    --> i : ℕ;  x✝¹ : i < Mz;  l : ℕ;  x✝ : l < Mz
    --> ⊢ ∑ j ∈ range (rn 0), rv 0 j * BB (rb 0 j) (χ i) (χ l) + re 0 * (ip (χ i)) (χ l) - ∑ k ∈ range (cm 0), (ip (χ i)) (vl (bC 0 k)) * (ip (χ l)) (vl (bC 0 k)) = dl * Gp i l
    have a : ∀ j ∈ range (rn 0), BB (rb 0 j) (χ i) (χ l) = t2 (ex i) (ex l) (rb 0 j) (ds i l) := fun j hj => by
      --> j : ℕ;  hj : j ∈ range (rn 0)  ⊢ BB (rb 0 j) (χ i) (χ l) = t2 (ex i) (ex l) (rb 0 j) (ds i l)
      have := ((hF.res 0 (by omega)).1 j (mem_range.1 hj)).2; have := ex_pos i; have := ex_pos l
      --> this✝¹ : 0 < rb 0 j;  this✝ : 0 < ex i;  this : 0 < ex l
      simp only [BB, χ_apply]; /-> ⊢ ∫ (p : Space × Space), ga (ex i) (R i) p.1 * ga (ex l) (R l) p.2 * ga (rb 0 j) p.1 p.2 = t2 (ex i) (ex l) (rb 0 j) (ds i l) -/ exact (int_two (by positivity) (by positivity) _ _).2
    have b : ∀ i k, ip (χ i) (vl (bC 0 k)) = SC i k := fun i k => by simp only [bC, map_sum, map_smul, vl_χ, ip_χ]; /-> x✝¹ : i✝ < Mz;  a : ∀ j ∈ range (rn 0), BB (rb 0 j) (χ i✝) (χ l) = t2 (ex i✝) (ex l) (rb 0 j) (ds i✝ l);  k : ℕ  ⊢ ∑ x ∈ range (min (Numerics.cl 0 k) M), cC 0 k x • S i x = SC i k -/ rfl
    rw [Gp, ← mul_assoc, mul_one_div_cancel d0.ne', one_mul, Gl, if_neg (by omega), sum_congr rfl fun j hj => by rw [a j hj]]
    --> ⊢ ∑ j ∈ range (rn 0), rv 0 j * t2 (ex i) (ex l) (rb 0 j) (ds i l) + re 0 * (ip (χ i)) (χ l) - … = ∑ j ∈ range (rn 0), rv 0 j * t2 (ex (max i l)) (ex (min i l)) (rb 0 j) (ds (max i l) (min i l)) + re 0 * S (max i l) (min i l) - ∑ k ∈ range (cm 0), SC (max i l) k * SC (min i l) k
    simp only [b, ip_χ]
    --> ⊢ … + re 0 * S i l - ∑ x ∈ range (cm 0), SC i x * SC l x = …
    rcases le_total l i with h | h
    --> h : l ≤ i
    · rw [max_eq_left h, min_eq_right h]
    --> h : i ≤ l
    · simp only [max_eq_right h, min_eq_left h, S_comm l, sy (ex l), mul_comm (SC l _), ← ds_eq, d2_comm (R l)]] at this
  --> this : … ≤ ((H0 ka kap) (dl • e)) (dl • e) + BF Mz (fun i l => dl * Gp i l) r r
  simp only [map_smul, LinearMap.smul_apply, smul_eq_mul] at this
  --> this : (2 * dot Mz r fun i => dl * (ip (χ i)) (vl e)) ≤ dl * (dl * ((H0 ka kap) e) e) + BF Mz (fun i l => dl * Gp i l) r r
  rw [dot] at this; simp only [mul_left_comm _ dl, ← mul_sum] at this
  --> this : dl * (2 * ∑ i ∈ range Mz, r i * (ip (χ i)) (vl e)) ≤ …
  refine le_of_mul_le_mul_left ?_ d0
  --> ⊢ dl * (2 * dot Mz r fun i => (ip (χ i)) (vl e)) ≤ dl * (dl * ((H0 ka kap) e) e + BF Mz Gp r r)
  rw [dot]; dsimps at this ⊢; /-> this : … ≤ dl * (dl * ((H0 ka kap) e) e) + dl * dot Mz (fun i => dot Mz (Gp i) r) r  ⊢ dl * (2 * ∑ i ∈ range Mz, r i * (ip (χ i)) (vl e)) ≤ dl * (dl * ((H0 ka kap) e) e + dot Mz (fun i => dot Mz (fun j => Gp i j) r) r) -/ linarith

def Om (x : Space) : ℝ := ∑ s ∈ range nV, (Ux s x + exp (vt s) * χ (vw s) x ^ 2) + ∑ s ∈ range NS, exp (lt s) * χ (sw s) x ^ 2
def bL (c : ℕ) : Fin 3 → ℝ := fun k => co k (bl c k)
def bH (c : ℕ) : Fin 3 → ℝ := fun k => co k (bh c k)
def Bx (c : ℕ) : V Space := Box (bL c) (bH c)
lemma b_lt (hF : Facts) {c : ℕ} (h : c < 2 * nT + 1) (k : Fin 3) : bL c k < bH c k := hF.co c h k k.2

lemma leaves (hF : Facts) (x : Space) : ∑ c ∈ range (nT + 1), Bx c x = Bx (2 * nT) x := by
  refine tree_sum nT (fun c => Bx c x) ch ci hF.ch.2 fun t ht => ?_
  --> t : ℕ;  ht : t < nT  ⊢ (Bx (nT + 1 + t)) x = (Bx (ch t)) x + (Bx (ch (nT + t))) x
  obtain ⟨a, b, c⟩ := hF.split t ht
  --> a : ax t < 3;  b : bl (ch (nT + t)) (ax t) = bh (ch t) (ax t)
  --> c : ∀ k < 3, bl (ch t) k = bl (nT + 1 + t) k ∧ bh (ch (nT + t)) k = bh (nT + 1 + t) k ∧ (k = ax t ∨ bl (ch (nT + t)) k = bl (nT + 1 + t) k ∧ bh (ch t) k = bh (nT + 1 + t) k)
  have e1 : bL (ch t) = bL (nT + 1 + t) := funext fun k => by simp only [bL, (c k k.2).1]
  have e2 : bH (ch (nT + t)) = bH (nT + 1 + t) := funext fun k => by simp only [bH, (c k k.2).2.1]
  have e3 : bL (ch (nT + t)) ⟨_, a⟩ = bH (ch t) ⟨_, a⟩ := by simp only [bL, bH, b]
  --> e3 : bL (ch (nT + t)) ⟨ax t, a⟩ = bH (ch t) ⟨ax t, a⟩
  simp only [Bx]; rw [e1, e2]
  --> ⊢ (Box (bL (nT + 1 + t)) (bH (nT + 1 + t))) x = (Box (bL (nT + 1 + t)) (bH (ch t))) x + (Box (bL (ch (nT + t))) (bH (nT + 1 + t))) x
  refine Box_split ⟨_, a⟩ (fun k n => ?_) e3 ?_ ?_ x
  --> k : Fin 3;  n : k ≠ ⟨ax t, a⟩
  --> ⊢ bL (ch (nT + t)) k = bL (nT + 1 + t) k ∧ bH (ch t) k = bH (nT + 1 + t) k
  · have := (c k k.2).2.2.resolve_left fun h => n (Fin.ext h)
    --> this : bl (ch (nT + t)) ↑k = bl (nT + 1 + t) ↑k ∧ bh (ch t) ↑k = bh (nT + 1 + t) ↑k
    simp only [bL, bH, this, and_self]
  --> ⊢ bL (nT + 1 + t) ⟨ax t, a⟩ ≤ bL (ch (nT + t)) ⟨ax t, a⟩
  · rw [e3, ← e1]; /-> ⊢ bL (ch t) ⟨ax t, a⟩ ≤ bH (ch t) ⟨ax t, a⟩ -/ exact (b_lt hF (by have := (hF.ch.2 t (by omega)).1; omega) _).le
  --> ⊢ bL (ch (nT + t)) ⟨ax t, a⟩ ≤ bH (nT + 1 + t) ⟨ax t, a⟩
  · rw [← e2]; /-> ⊢ bL (ch (nT + t)) ⟨ax t, a⟩ ≤ bH (ch (nT + t)) ⟨ax t, a⟩ -/ exact (b_lt hF (by have := (hF.ch.2 (nT + t) (by omega)).1; omega) _).le

lemma cover (hF : Facts) (x : Space) : Om x ≤ th * kap + ∑ c ∈ range nC, cu c * Bx c x := by
  obtain ⟨c, hc, h1, h2⟩ : ∃ c < nT + 2, (c < nC → Bx c x = 1) ∧ ∀ i, χ i x ≤ gm c i := by
    by_cases h : ∀ k, bL (2 * nT) k ≤ x k ∧ x k < bH (2 * nT) k
    --> h : ∀ (k : Fin 3), bL (2 * nT) k ≤ x.ofLp k ∧ x.ofLp k < bH (2 * nT) k
    · obtain ⟨c, hc, n⟩ := exists_ne_zero_of_sum_ne_zero (s := range (nT + 1)) (f := fun c => Bx c x) (by rw [leaves hF x, Bx, Box_if, if_pos h]; /-> ⊢ 1 ≠ 0 -/ exact one_ne_zero)
      --> c : ℕ;  hc : c ∈ range (nT + 1);  n : (Bx c) x ≠ 0
      rw [mem_range] at hc; rw [Bx, Box_if] at n
      --> hc : c < nT + 1;  n : (if ∀ (k : Fin 3), bL c k ≤ x.ofLp k ∧ x.ofLp k < bH c k then 1 else 0) ≠ 0
      have m := (ite_ne_right_iff.1 n).1
      --> m : ∀ (k : Fin 3), bL c k ≤ x.ofLp k ∧ x.ofLp k < bH c k
      refine ⟨c, by omega, fun _ => by rw [Bx, Box_if, if_pos m], fun i => ?_⟩
      --> i : ℕ
      rw [χ_apply, gm, if_pos hc]
      --> ⊢ ga (ex i) (R i) x ≤ rexp (-ex i * ∑ k ∈ range 3, max 0 (max (co k (bl c k) - ce i k) (ce i k - co k (bh c k))) ^ 2)
      refine exp_le_exp.2 (mul_le_mul_of_nonpos_left ?_ (neg_nonpos.2 (ex_pos i).le))
      --> ⊢ ∑ k ∈ range 3, max 0 (max (co k (bl c k) - ce i k) (ce i k - co k (bh c k))) ^ 2 ≤ d2 x (R i)
      rw [d2, ← Fin.sum_univ_three fun k => (x k - R i k) ^ 2, sum_range]
      --> ⊢ ∑ i_1, max 0 (max (co (↑i_1) (bl c ↑i_1) - ce i ↑i_1) (ce i ↑i_1 - co (↑i_1) (bh c ↑i_1))) ^ 2 ≤ ∑ i_1, (x.ofLp i_1 - (R i).ofLp i_1) ^ 2
      refine sum_le_sum fun k _ => ?_
      --> k : Fin 3;  x✝ : k ∈ univ
      --> ⊢ max 0 (max (co (↑k) (bl c ↑k) - ce i ↑k) (ce i ↑k - co (↑k) (bh c ↑k))) ^ 2 ≤ (x.ofLp k - (R i).ofLp k) ^ 2
      obtain ⟨a, b⟩ := m k; rw [bL] at a; rw [bH] at b
      --> a : co (↑k) (bl c ↑k) ≤ x.ofLp k;  b : x.ofLp k < co (↑k) (bh c ↑k)
      rw [← sq_abs (x k - _), R_apply]
      --> ⊢ max 0 (max (co (↑k) (bl c ↑k) - ce i ↑k) (ce i ↑k - co (↑k) (bh c ↑k))) ^ 2 ≤ |x.ofLp k - ce i ↑k| ^ 2
      have a : co k (bl c k) ≤ x k := a
      have b : x k < co k (bh c k) := b
      exact pow_le_pow_left₀ (le_max_left _ _) (max_le (abs_nonneg _) (max_le (by linarith [le_abs_self (x k - ce i k)]) (by linarith [neg_abs_le (x k - ce i k)]))) 2
    --> h : ¬∀ (k : Fin 3), bL (2 * nT) k ≤ x.ofLp k ∧ x.ofLp k < bH (2 * nT) k
    · refine ⟨nT + 1, by omega, fun l => by have := hF.ch.1; omega, fun i => ?_⟩
      --> i : ℕ  ⊢ (χ i) x ≤ gm (nT + 1) i
      obtain ⟨k, hk⟩ := not_forall.1 h
      --> k : Fin 3;  hk : ¬(bL (2 * nT) k ≤ x.ofLp k ∧ x.ofLp k < bH (2 * nT) k)
      rw [χ_apply, gm, if_neg (lt_irrefl _)]
      --> ⊢ ga (ex i) (R i) x ≤ rexp (-ex i * min (gap 0 i) (min (gap 1 i) (gap 2 i)))
      refine exp_le_exp.2 (mul_le_mul_of_nonpos_left (le_trans (b := gap k i) (by fin_cases k <;> simp) (le_trans ?_ (co_le x (R i) k))) (neg_nonpos.2 (ex_pos i).le))
      --> ⊢ gap (↑k) i ≤ (x.ofLp k - (R i).ofLp k) ^ 2
      rw [← sq_abs (x k - _), R_apply]
      --> ⊢ gap (↑k) i ≤ |x.ofLp k - ce i ↑k| ^ 2
      refine pow_le_pow_left₀ (le_max_left _ _) (max_le (abs_nonneg _) (not_lt.1 fun l => hk ?_)) 2
      --> l : |x.ofLp k - ce i ↑k| < min (ce i ↑k - co (↑k) (bl (2 * nT) ↑k)) (co (↑k) (bh (2 * nT) ↑k) - ce i ↑k)
      --> ⊢ bL (2 * nT) k ≤ x.ofLp k ∧ x.ofLp k < bH (2 * nT) k
      rw [lt_min_iff] at l; rw [bL, bH]
      --> l : |x.ofLp k - ce i ↑k| < ce i ↑k - co (↑k) (bl (2 * nT) ↑k) ∧ |x.ofLp k - ce i ↑k| < co (↑k) (bh (2 * nT) ↑k) - ce i ↑k
      --> ⊢ co (↑k) (bl (2 * nT) ↑k) ≤ x.ofLp k ∧ x.ofLp k < co (↑k) (bh (2 * nT) ↑k)
      constructor <;> linarith [neg_abs_le (x k - ce i k), le_abs_self (x k - ce i k), l.1, l.2]
  have nn : ∀ c ∈ range nC, 0 ≤ cu c * Bx c x := fun c h => mul_nonneg (hF.cu c (mem_range.1 h)).1.le (Box_nn _ _ _)
  have sq : ∀ t i, exp t * χ i x ^ 2 ≤ exp t * gm c i ^ 2 := fun t i => mul_le_mul_of_nonneg_left (pow_le_pow_left₀ (χ_pos _ _).le (h2 i) 2) (exp_pos t).le
  refine le_trans ?_ ((hF.cov c hc).trans (add_le_add le_rfl ?_))
  --> ⊢ Om x ≤ ∑ s ∈ range nV, (∑ n ∈ range (vn s), vc s n * gm c (vg s n) + rexp (vt s) * gm c (vw s) ^ 2) + ∑ s ∈ range NS, rexp (lt s) * gm c (sw s) ^ 2
  · exact add_le_add (sum_le_sum fun s hs => add_le_add (sum_le_sum fun n hn =>
      mul_le_mul_of_nonneg_left (h2 _) (hF.vc s (mem_range.1 hs) n (mem_range.1 hn)).1) (sq _ _)) (sum_le_sum fun _ _ => sq _ _)
  --> ⊢ (if c < nC then cu c else 0) ≤ ∑ c ∈ range nC, cu c * (Bx c) x
  · split_ifs with l
    --> l : c < nC  ⊢ cu c ≤ ∑ c ∈ range nC, cu c * (Bx c) x
    · exact le_of_eq_of_le (by rw [h1 l, mul_one]) (single_le_sum nn (mem_range.2 l))
    --> l : ¬c < nC  ⊢ 0 ≤ ∑ c ∈ range nC, cu c * (Bx c) x
    · exact sum_nonneg nn

lemma crude (hF : Facts) {e : H1} (ho : ∀ p < M, H0 ka kap (χh p) e = 0) {v : ℝ} (hv : HI (fun x => Om x * (vl e x * vl e x)) v) : v ≤ (1 - dl) * H0 ka kap e e := by
  have le := hF.ch.1
  --> le : nC ≤ nT + 1
  have d0 : 0 < dc := exp_pos _
  have lt : ∀ c < nC, ∀ k, bL c k < bH c k := fun c h => b_lt hF (by omega)
  have dis : ∀ x, ∑ c ∈ range nC, Bx c x ≤ 1 := fun x => (sum_le_sum_of_subset_of_nonneg (range_mono le) fun _ _ _ => Box_nn _ _ _).trans (by
    --> x : Space  ⊢ ∑ i ∈ range (nT + 1), (Box (bL i) (bH i)) x ≤ 1
    refine (leaves hF x).trans_le ?_
    --> ⊢ (Bx (2 * nT)) x ≤ 1
    rw [Bx, Box_if]; /-> ⊢ (if ∀ (k : Fin 3), bL (2 * nT) k ≤ x.ofLp k ∧ x.ofLp k < bH (2 * nT) k then 1 else 0) ≤ 1 -/ split_ifs <;> simp)
  have a := cells nC bL bH cu (mul_pos hF.th hF.ka).le (fun c h => ⟨(hF.cu c h).1.le, fun k => ⟨lt c h k, (hF.cu c h).2 k k.2⟩⟩) dis (cover hF) e hv
  --> a : v ≤ ((H0 (th * ka) (th * kap)) e) e + ∑ c ∈ range nC, (cu c / ∏ k, (bH c k - bL c k)) * (ip (Box (bL c) (bH c))) (vl e) ^ 2
  obtain ⟨W, hW⟩ : ∃ W : ℕ → ℝ, ∀ c, ∏ k, (bH c k - bL c k) = W c := ⟨_, fun _ => rfl⟩
  have W0 : ∀ c < nC, 0 < W c := fun c h => hW c ▸ prod_pos fun k _ => sub_pos.2 (lt c h k)
  simp only [hW, ← Bx.eq_1] at a
  --> a : v ≤ ((H0 (th * ka) (th * kap)) e) e + ∑ x ∈ range nC, cu x / W x * (ip (Bx x)) (vl e) ^ 2
  obtain ⟨x, hx⟩ : ∃ x : ℕ → ℝ, ∀ c, x c = cu c / W c * ip (Bx c) (vl e) := ⟨_, fun _ => rfl⟩
  have b := perp hF (w := 1) (by omega) (e := dc • e) (fun p hp => by simp [ho p hp]) nC Bx x
  --> b : (2 * dot nC x fun i => (ip (Bx i)) (vl (dc • e))) ≤ ((H0 ka kap) (dc • e)) (dc • e) + BF nC (fun i i' => ∑ j ∈ range (rn 1), rv 1 j * BB (rb 1 j) (Bx i) (Bx i') + re 1 * (ip (Bx i)) (Bx i') - ∑ k ∈ range (cm 1), (ip (Bx i)) (vl (bC 1 k)) * (ip (Bx i')) (vl (bC 1 k))) x x
  have c := hF.cell x
  have sy : ∀ c d, cG c d = cG d c := fun c d => by
    --> c d : ℕ  ⊢ cG c d = cG d c
    have j : ∀ k i l j, Numerics.c2 k i l j = Numerics.c2 k l i j := fun k i l j => by
      --> k i l j : ℕ  ⊢ Numerics.c2 k i l j = Numerics.c2 k l i j
      have : ∀ x, Numerics.erf (-x) = -Numerics.erf x := fun x => by
        --> hx : ∀ (c : ℕ), x✝ c = cu c / W c * (ip (Bx c)) (vl e)
        --> b : (2 * dot nC x✝ fun i => (ip (Bx i)) (vl (dc • e))) ≤ ((H0 ka kap) (dc • e)) (dc • e) + BF nC … x✝ x✝
        --> x : ℝ  ⊢ erf (-x) = -erf x
        rw [Numerics.erf, Numerics.erf, ← neg_zero, ← intervalIntegral.integral_comp_neg, intervalIntegral.integral_symm]; /-> ⊢ 2 / √π * -∫ (x : ℝ) in 0..x, rexp (-(-x) ^ 2) = -(2 / √π * ∫ (t : ℝ) in -0..x, rexp (-t ^ 2)) -/ simp
      rw [Numerics.c2, Numerics.c2, ← neg_sub]; /-> ⊢ j2 (rb 1 j) (-(co k i - co k l)) = j2 (rb 1 j) (co k i - co k l) -/ simp only [j2, j1, mul_neg, this, neg_mul, neg_neg, neg_sq]
    exact sum_congr rfl fun i _ => congrArg _ (prod_congr rfl fun k _ => by simp only [j k (bh d k), j k (bl d k)]; /-> i : ℕ;  x✝¹ : i ∈ range (rn 1);  k : ℕ;  x✝ : k ∈ range 3  ⊢ Numerics.c2 k (bh c k) (bl d k) i - Numerics.c2 k (bh c k) (bh d k) i - (Numerics.c2 k (bl c k) (bl d k) i - Numerics.c2 k (bl c k) (bh d k) i) = Numerics.c2 k (bl c k) (bh d k) i - Numerics.c2 k (bh c k) (bh d k) i - (Numerics.c2 k (bl c k) (bl d k) i - Numerics.c2 k (bh c k) (bl d k) i) -/ ring)
  have hW' : ∀ c, ∏ k ∈ range 3, (co k (bh c k) - co k (bl c k)) = W c := fun c => by rw [prod_range]; /-> c : ℕ  ⊢ ∏ i, (co (↑i) (bh c ↑i) - co (↑i) (bl c ↑i)) = W c -/ exact hW c
  rw [BF_eq, BF_add, BF_sub, BF_low _ _ _ sy, BF_diag] at c
  --> c : 0 ≤ ∑ i ∈ range nC, ((dc / cu i - re 1) * ∏ k ∈ range 3, (co k (bh i k) - co k (bl i k))) * (x i * x i) - BF nC cG x x + BF nC (fun c d => … - …) x x
  have cq := cQ_le hF x
  --> cq : BF nC (fun c d => (if c < d then 0 else tw c d * (0.99995 * cQ c d)) - if c = d then 20000 * ↑(cm 1) * ↑nC * cz c ^ 2 else 0) x x ≤ BF nC (fun c d => ∑ k ∈ range (cm 1), cB c k * cB d k) x x
  rw [BF_congr (b := fun c d => cG c d - ∑ k ∈ range (cm 1), cB c k * cB d k + if c = d then re 1 * W c else 0) fun c hc d hd => by
    --> c : ℕ;  hc : c < nC;  d : ℕ;  hd : d < nC
    --> ⊢ ∑ j ∈ range (rn 1), rv 1 j * BB (rb 1 j) (Bx c) (Bx d) + re 1 * (ip (Bx c)) (Bx d) - ∑ k ∈ range (cm 1), (ip (Bx c)) (vl (bC 1 k)) * (ip (Bx d)) (vl (bC 1 k)) = cG c d - ∑ k ∈ range (cm 1), cB c k * cB d k + if c = d then re 1 * W c else 0
    have e1 : ∀ c < nC, ∀ k, ip (Bx c) (vl (bC 1 k)) = cB c k := fun c h k => by
      --> hc : c✝ < nC;  h : c < nC;  k : ℕ  ⊢ (ip (Bx c)) (vl (bC 1 k)) = cB c k
      simp only [bC, map_sum, map_smul, vl_χ]
      --> ⊢ ∑ x ∈ range (min (Numerics.cl 1 k) M), cC 1 k x • (ip (Bx c)) (χ x) = cB c k
      simp only [ip_def, χ_apply, Bx, box_ga (lt c h) (ex_pos _), R_apply, cB, cS, prod_range]; /-> ⊢ ∑ x ∈ range (min (Numerics.cl 1 k) M), cC 1 k x • ∏ x_1, (J1 (ex x) (bH c x_1 - ce x ↑x_1) - J1 (ex x) (bL c x_1 - ce x ↑x_1)) = ∑ x ∈ range (min (Numerics.cl 1 k) M), cC 1 k x * ∏ i, (c1 (↑i) (bh c ↑i) x - c1 (↑i) (bl c ↑i) x) -/ rfl
    have e2 : ip (Bx c) (Bx d) = if c = d then W c else 0 := by
      split_ifs with h
      --> h : c = d  ⊢ (ip (Bx c)) (Bx d) = W c
      · subst h; rw [ip_def, ← hW]; simp only [Bx, Box_sq]; simp only [Box_apply]
        --> hd : c < nC  ⊢ ∫ (x : Space), ∏ x_1, (I1 (bL c x_1) (bH c x_1)) (x.ofLp x_1) = ∏ k, (bH c k - bL c k)
        rw [int_sep fun k t => I1 (bL c k) (bH c k) t]; /-> ⊢ ∏ k, ∫ (t : ℝ), (I1 (bL c k) (bH c k)) t = ∏ k, (bH c k - bL c k) -/ simp only [I1_int (lt c hc _).le]
      --> h : ¬c = d  ⊢ (ip (Bx c)) (Bx d) = 0
      · refine integral_eq_zero_of_ae (ae_of_all _ fun x => ?_)
        --> hx : ∀ (c : ℕ), x✝ c = cu c / W c * (ip (Bx c)) (vl e)
        --> b : (2 * dot nC x✝ fun i => (ip (Bx i)) (vl (dc • e))) ≤ ((H0 ka kap) (dc • e)) (dc • e) + BF nC … x✝ x✝
        --> c✝ : 0 ≤ ∑ i ∈ range nC, ((dc / cu i - re 1) * ∏ k ∈ range 3, (co k (bh i k) - co k (bl i k))) * (x✝ i * x✝ i) - BF nC cG x✝ x✝ + BF nC (fun c d => (if c < d then 0 else tw c d * (0.99995 * cQ c d)) - if c = d then 20000 * ↑(cm 1) * ↑nC * cz c ^ 2 else 0) x✝ x✝
        --> cq : BF nC … x✝ x✝ ≤ BF nC … x✝ x✝;  x : Space  ⊢ (fun x => (Bx c) x * (Bx d) x) x = 0 x
        have := (add_le_sum (f := fun c => Bx c x) (fun _ _ => Box_nn _ _ _) (mem_range.2 hc) (mem_range.2 hd) h).trans (dis x)
        --> this : (Bx c) x + (Bx d) x ≤ 1
        simp only [Bx, Box_if] at this ⊢
        --> this : ((if ∀ (k : Fin 3), bL c k ≤ x.ofLp k ∧ x.ofLp k < bH c k then 1 else 0) + if ∀ (k : Fin 3), bL d k ≤ x.ofLp k ∧ x.ofLp k < bH d k then 1 else 0) ≤ 1
        --> ⊢ ((if ∀ (k : Fin 3), bL c k ≤ x.ofLp k ∧ x.ofLp k < bH c k then 1 else 0) * if ∀ (k : Fin 3), bL d k ≤ x.ofLp k ∧ x.ofLp k < bH d k then 1 else 0) = 0 x
        split_ifs at this ⊢ <;> first | linarith | simp
    simp only [e1 c hc, e1 d hd, e2, mul_ite, mul_zero, add_sub_right_comm, cG]; congr 2
    --> ⊢ … = ∑ j ∈ range (rn 1), rv 1 j * ∏ k ∈ range 3, (Numerics.c2 k (bh c k) (bl d k) j - Numerics.c2 k (bh c k) (bh d k) j - (Numerics.c2 k (bl c k) (bl d k) j - Numerics.c2 k (bl c k) (bh d k) j))
    exact sum_congr rfl fun j hj => by rw [Bx, Bx, box_box (lt c hc) (lt d hd) ((hF.res 1 (by omega)).1 j (mem_range.1 hj)).2, prod_range]; /-> j : ℕ;  hj : j ∈ range (rn 1)  ⊢ rv 1 j * ∏ k, (J2 (rb 1 j) (bL d k - bH c k) - J2 (rb 1 j) (bH d k - bH c k) - (J2 (rb 1 j) (bL d k - bL c k) - J2 (rb 1 j) (bH d k - bL c k))) = rv 1 j * ∏ i, (Numerics.c2 (↑i) (bh c ↑i) (bl d ↑i) j - Numerics.c2 (↑i) (bh c ↑i) (bh d ↑i) j - (Numerics.c2 (↑i) (bl c ↑i) (bl d ↑i) j - Numerics.c2 (↑i) (bl c ↑i) (bh d ↑i) j)) -/ rfl,
    BF_add, BF_sub, BF_diag] at b
  --> b : … ≤ ((H0 ka kap) (dc • e)) (dc • e) + (BF nC cG x x - BF nC (fun c d => ∑ k ∈ range (cm 1), cB c k * cB d k) x x + ∑ i ∈ range nC, re 1 * W i * (x i * x i))
  have k1 : dot nC x (fun i => ip (Bx i) (vl (dc • e))) = dc * ∑ c ∈ range nC, cu c / W c * ip (Bx c) (vl e) ^ 2 := by
    rw [mul_sum]; /-> ⊢ (dot nC x fun i => (ip (Bx i)) (vl (dc • e))) = ∑ i ∈ range nC, dc * (cu i / W i * (ip (Bx i)) (vl e) ^ 2) -/ exact sum_congr rfl fun c _ => by simp [hx]; /-> c : ℕ;  x✝ : c ∈ range nC  ⊢ cu c / W c * (ip (Bx c)) (vl e) * (dc * (ip (Bx c)) (vl e)) = dc * (cu c / W c * (ip (Bx c)) (vl e) ^ 2) -/ ring
  have k2 : ∑ c ∈ range nC, (dc / cu c - re 1) * W c * (x c * x c) + ∑ c ∈ range nC, re 1 * W c * (x c * x c) = dc * ∑ c ∈ range nC, cu c / W c * ip (Bx c) (vl e) ^ 2 := by
    rw [mul_sum, ← sum_add_distrib]; refine sum_congr rfl fun c h => ?_
    --> c : ℕ;  h : c ∈ range nC
    --> ⊢ (dc / cu c - re 1) * W c * (x c * x c) + re 1 * W c * (x c * x c) = dc * (cu c / W c * (ip (Bx c)) (vl e) ^ 2)
    have := W0 c (mem_range.1 h); have := (hF.cu c (mem_range.1 h)).1
    --> this✝ : 0 < W c;  this : 0 < cu c
    rw [hx]; field_simp; /-> ⊢ (ip (Bx c)) (vl e) ^ 2 * (dc - cu c * re 1 + cu c * re 1) = dc * (ip (Bx c)) (vl e) ^ 2 -/ ring
  rw [k1] at b
  --> b : 2 * (dc * ∑ c ∈ range nC, cu c / W c * (ip (Bx c)) (vl e) ^ 2) ≤ …
  simp only [map_smul, LinearMap.smul_apply, smul_eq_mul, hW'] at b c
  --> b : … ≤ dc * (dc * ((H0 ka kap) e) e) + …
  --> c : 0 ≤ ∑ x_1 ∈ range nC, (dc / cu x_1 - re 1) * W x_1 * (x x_1 * x x_1) - BF nC cG x x + …
  have : ∑ c ∈ range nC, cu c / W c * ip (Bx c) (vl e) ^ 2 ≤ dc * H0 ka kap e e := le_of_mul_le_mul_left (by linarith) d0
  simp only [H0_def, th] at a this ⊢; /-> a : v ≤ (1 - dl - dc) * ka * (kin e) e + (1 - dl - dc) * kap * (ip (vl e)) (vl e) + …;  this : ∑ c ∈ range nC, cu c / W c * (ip (Bx c)) (vl e) ^ 2 ≤ dc * (ka * (kin e) e + kap * (ip (vl e)) (vl e))  ⊢ v ≤ (1 - dl) * (ka * (kin e) e + kap * (ip (vl e)) (vl e)) -/ linarith

lemma algebra (hF : Facts) (x η y : ℕ → ℝ) (E : ℝ) (hy : ∀ p, y p = dot M (fun q => S p q) x + η p) (h : ∀ r, 2 * dot Mz r η ≤ E + BF Mz Gp r r) :
    0 ≤ BF M (fun p q => fA p q - ∑ k ∈ range nS1, SP p k * SP q k + if p < q then 0 else tw p q * ∑ i ∈ range Mz, fZ p i * GZ q i) x x
      - 2 * dot Mz (fun i => dot M (fun p => ∑ s ∈ range nV, if iv (vf s) i < sz (vf s) then vW s p (iv (vf s) i) else 0) x) η + E
      + BF M (fun p q => fF p q + ∑ k ∈ range nS1, fS p k * fS q k) y y := by
  obtain ⟨w, hw⟩ : ∃ w : ℕ → ℝ, ∀ r, dot M (fun q => fN q r) y = w r := ⟨_, fun _ => rfl⟩
  obtain ⟨z, hz⟩ : ∃ w : ℕ → ℝ, ∀ i, dot M (fun p => fZ p i) x = w i := ⟨_, fun _ => rfl⟩
  have a := psd_block fA (fun i j => S i j + GZ j i) (fun i j => fB i j - Gp i j) hF.psd1 x w
  --> a : 2 * BF M (fun i j => S i j + GZ j i) w x ≤ BF M fA x x + BF M (fun i j => fB i j - Gp i j) w w
  have b := psd_block (fun i j => fF i j + 2 * fN j i) BN fB hF.psd2 y w
  --> b : 2 * BF M BN w y ≤ BF M (fun i j => fF i j + 2 * fN j i) y y + BF M fB w w
  have cm : ∀ n u v, dot n u v = dot n v u := fun _ _ _ => by simp only [dot, mul_comm]
  have cut : ∀ u v, dot Mz (fun i => if i < M then u i else 0) v = dot M u v := fun u v => by
    --> u v : ℕ → ℝ  ⊢ dot Mz (fun i => if i < M then u i else 0) v = dot M u v
    simp only [dot, ite_mul, zero_mul, ← sum_filter]; congr 1; ext i; have := hF.vset.1; simp; /-> i : ℕ;  this : M ≤ Mz  ⊢ i < M → i < Mz -/ omega
  have b1 : BF M BN w y = BF M fB w w := dot_congr fun i _ => by unfold BN; dsimps; simp only [hw]; /-> i : ℕ;  x✝ : i < M  ⊢ ∑ x ∈ range M, fB i x * w x = dot M (fun j => fB i j) w -/ rfl
  have b2 : BF M (fun i j => 2 * fN j i) y y = 2 * (BF M S w x + dot M w η) := by
    dsimps; simp only [hw]; /-> ⊢ 2 * dot M (fun i => w i) y = 2 * (dot M (fun i => dot M (fun j => S i j) x) w + dot M w η) -/ rw [cm, funext hy, dot_add, cm _ η]
  have c := h fun i => z i + if i < M then w i else 0
  --> c : 2 * dot Mz (fun i => z i + if i < M then w i else 0) η ≤ E + BF Mz Gp (fun i => z i + if i < M then w i else 0) fun i => z i + if i < M then w i else 0
  have gz : ∀ i, dot M (fun q => GZ q i) x = dot Mz (fun l => Gp i l) z := fun i => by unfold GZ; dsimps; simp only [hz]; /-> i : ℕ  ⊢ ∑ x ∈ range Mz, Gp i x * z x = dot Mz (fun l => Gp i l) z -/ rfl
  have c1 : BF Mz Gp (fun i => z i + if i < M then w i else 0) (fun i => z i + if i < M then w i else 0) =
      BF Mz Gp z z + 2 * BF M (fun i j => GZ j i) w x + BF M Gp w w := by
    have r : ∀ u, dot Mz u (fun i => z i + if i < M then w i else 0) = dot Mz u z + dot M u w := fun u => by rw [cm, dot_add, cut, cm, cm M]
    have t : dot Mz (fun i => dot M (fun j => Gp i j) w) z = dot M (fun i => dot Mz (fun j => Gp i j) z) w := by
      simp only [dot, sum_mul]; rw [sum_comm]; /-> ⊢ ∑ y ∈ range M, ∑ x ∈ range Mz, Gp x y * w y * z x = ∑ x ∈ range M, ∑ i ∈ range Mz, Gp x i * z i * w x -/ exact sum_congr rfl fun _ _ => sum_congr rfl fun _ _ => by rw [Gp_comm]; /-> x✝³ : ℕ;  x✝² : x✝³ ∈ range M;  x✝¹ : ℕ;  x✝ : x✝¹ ∈ range Mz  ⊢ Gp x✝³ x✝¹ * w x✝³ * z x✝¹ = Gp x✝³ x✝¹ * z x✝¹ * w x✝³ -/ ring
    simp only [BF, r, dot_add, gz, t]; /-> ⊢ dot Mz (fun i => dot Mz (fun j => Gp i j) z) z + dot M (fun i => dot Mz (fun j => Gp i j) z) w + (dot M (fun i => dot Mz (fun j => Gp i j) z) w + dot M (fun i => dot M (fun j => Gp i j) w) w) = dot Mz (fun i => dot Mz (fun j => Gp i j) z) z + 2 * dot M (fun i => dot Mz (fun j => Gp i j) z) w + dot M (fun i => dot M (fun j => Gp i j) w) w -/ ring
  have c2 : BF M (fun p q => if p < q then 0 else tw p q * ∑ i ∈ range Mz, fZ p i * GZ q i) x x = BF Mz Gp z z := by
    rw [BF_low _ _ _ fun p q => by simp only [GZ, mul_sum]; rw [sum_comm]; /-> p q : ℕ  ⊢ ∑ y ∈ range Mz, ∑ x ∈ range Mz, fZ p x * (Gp x y * fZ q y) = ∑ i ∈ range Mz, ∑ i_1 ∈ range Mz, fZ q i * (Gp i i_1 * fZ p i_1) -/ exact sum_congr rfl fun _ _ => sum_congr rfl fun _ _ => by rw [Gp_comm]; /-> x✝² : x✝³ ∈ range Mz;  x✝ : x✝¹ ∈ range Mz  ⊢ fZ p x✝¹ * (Gp x✝³ x✝¹ * fZ q x✝³) = fZ q x✝³ * (Gp x✝³ x✝¹ * fZ p x✝¹) -/ ring]
    --> ⊢ BF M (fun p q => ∑ i ∈ range Mz, fZ p i * GZ q i) x x = BF Mz Gp z z
    dsimps; simp only [gz, hz]; /-> ⊢ ∑ x ∈ range Mz, z x * dot Mz (fun l => Gp x l) z = dot Mz (fun i => dot Mz (fun j => Gp i j) z) z -/ exact cm _ _ _
  have c3 : dot Mz z η = dot Mz (fun i => dot M (fun p => ∑ s ∈ range nV, if iv (vf s) i < sz (vf s) then vW s p (iv (vf s) i) else 0) x) η
      - ∑ k ∈ range nS1, dot M (fun i => fS i k) η * dot M (fun p => SP p k) x := by
    rw [← funext hz]; unfold fZ; simp only [dot_sub, dot_if, dot_0]; rw [cut]; /-> ⊢ dot Mz (fun i => dot M (fun i_1 => ∑ s ∈ range nV, if iv (vf s) i < sz (vf s) then vW s i_1 (iv (vf s) i) else 0) x) η - dot M (fun i => dot M (fun i_1 => ∑ k ∈ range nS1, fS i k * SP i_1 k) x) η = dot Mz (fun i => dot M (fun i_1 => ∑ s ∈ range nV, if iv (vf s) i < sz (vf s) then vW s i_1 (iv (vf s) i) else 0) x) η - … -/ dsimps
  have c4 : ∀ k, dot M (fun p => fS p k) y = dot M (fun p => SP p k) x + dot M (fun i => fS i k) η := fun k => by
    --> k : ℕ  ⊢ dot M (fun p => fS p k) y = dot M (fun p => SP p k) x + dot M (fun i => fS i k) η
    unfold SP; dsimps; rw [dot]; simp only [hy, mul_add, sum_add_distrib]; /-> ⊢ ∑ x_1 ∈ range M, fS x_1 k * dot M (fun q => S x_1 q) x + ∑ x ∈ range M, fS x k * η x = ∑ x_1 ∈ range M, fS x_1 k * dot M (S x_1) x + dot M (fun p => fS p k) η -/ rfl
  have c5 : BF M (fun p q => ∑ k ∈ range nS1, SP p k * SP q k) x x + 2 * ∑ k ∈ range nS1, dot M (fun i => fS i k) η * dot M (fun p => SP p k) x ≤
      BF M (fun p q => ∑ k ∈ range nS1, fS p k * fS q k) y y := by
    dsimps; rw [mul_sum, ← sum_add_distrib]
    --> ⊢ ∑ x_1 ∈ range nS1, (dot M (fun i => SP i x_1) x * dot M (fun i => SP i x_1) x + 2 * (dot M (fun i => fS i x_1) η * dot M (fun p => SP p x_1) x)) ≤ ∑ x ∈ range nS1, dot M (fun i => fS i x) y * dot M (fun i => fS i x) y
    exact sum_le_sum fun k _ => by rw [c4]; /-> k : ℕ;  x✝ : k ∈ range nS1  ⊢ dot M (fun i => SP i k) x * dot M (fun i => SP i k) x + 2 * (dot M (fun i => fS i k) η * dot M (fun p => SP p k) x) ≤ (dot M (fun p => SP p k) x + dot M (fun i => fS i k) η) * (dot M (fun p => SP p k) x + dot M (fun i => fS i k) η) -/ linarith [sq_nonneg (dot M (fun i => fS i k) η)]
  rw [c1, dot_add, cut, c3] at c
  --> c : 2 * (dot Mz (fun i => dot M (fun p => ∑ s ∈ range nV, if iv (vf s) i < sz (vf s) then vW s p (iv (vf s) i) else 0) x) η - ∑ k ∈ range nS1, dot M (fun i => fS i k) η * dot M (fun p => SP p k) x + dot M w η) ≤ E + (BF Mz Gp z z + 2 * BF M (fun i j => GZ j i) w x + BF M Gp w w)
  simp only [BF_add, BF_sub] at a b ⊢
  --> a : 2 * (BF M S w x + BF M (fun i j => GZ j i) w x) ≤ BF M fA x x + (BF M fB w w - BF M Gp w w)
  --> b : 2 * BF M BN w y ≤ BF M fF y y + BF M (fun i j => 2 * fN j i) y y + BF M fB w w
  --> ⊢ 0 ≤ BF M fA x x - BF M (fun i j => ∑ k ∈ range nS1, SP i k * SP j k) x x + BF M (fun i j => if i < j then 0 else tw i j * ∑ i_1 ∈ range Mz, fZ i i_1 * GZ j i_1) x x - … + E + (BF M fF y y + BF M (fun i j => ∑ k ∈ range nS1, fS i k * fS j k) y y)
  linarith

def fQ (γ : V Space × V Space → ℝ) : ℝ := ∑ k ∈ range nO, γ (∑ p ∈ range M, fO p k • χ p, ∑ p ∈ range M, fO p k • χ p)
def w1 (x : Space) : ℝ := vmf x + (kap + ∑ A ∈ range 15, ac A) - ∑ A ∈ range 15, ZN A * (1 / ‖x - R (oN + A)‖)

lemma one_body (hF : Facts) (ψ : H1) : ∃ v, HI (fun x => w1 x * (vl ψ x * vl ψ x)) v ∧
    0 ≤ 1 / 2 * kin ψ ψ + v + (fun γ => fP γ + fG γ + fQ γ) (fun a => ip a.1 (vl ψ) * ip a.2 (vl ψ)) := by
  have i0 := HI.ip (vl ψ) (vl ψ)
  --> i0 : HI (fun x => (vl ψ) x * (vl ψ) x) ((ip (vl ψ)) (vl ψ))
  have i1 := HI.of (vmf_bd.int i0.1)
  --> i1 : HI (fun x => vmf x * ((vl ψ) x * (vl ψ) x)) (∫ (x : Space), vmf x * ((vl ψ) x * (vl ψ) x))
  refine ⟨_, ((i1.add (i0.mul (kap + ∑ A ∈ range 15, ac A))).sub (HI.sum (range 15) fun A _ => (HI.of (nuc_int (vl ψ) (vl ψ) (R (oN + A)))).mul (ZN A))).congr
    (fun x => by rw [w1, sub_mul, sum_mul]; exact congrArg₂ _ (by ring) (sum_congr rfl fun _ _ => by ring)) rfl, ?_⟩
  --> ⊢ 0 ≤ 1 / 2 * (kin ψ) ψ + ((∫ (x : Space), vmf x * ((vl ψ) x * (vl ψ) x)) + (kap + ∑ A ∈ range 15, ac A) * (ip (vl ψ)) (vl ψ) - ∑ a ∈ range 15, ZN a * ∫ (x : Space), (vl ψ) x * (vl ψ) x / ‖x - R (oN + a)‖) + …
  have s1 := sum_le_sum (s := range 15) fun A _ => mul_le_mul_of_nonneg_left (soften ψ (R (oN + A)) (exp_pos (lr A))) (ZN_nn A)
  --> s1 : ∑ i ∈ range 15, ZN i * ∫ (x : Space), (vl ψ) x * (vl ψ) x / ‖x - R (oN + i)‖ ≤ ∑ i ∈ range 15, ZN i * ((∫ (x : Space), 1 / √(d2 x (R (oN + i)) + rexp (lr i) ^ 2) * ((vl ψ) x * (vl ψ) x)) + 1.5 * rexp (lr i) * (kin ψ) ψ)
  simp only [mul_add, sum_add_distrib, ← mul_assoc (ZN _) _ (kin _ _), ← sum_mul] at s1
  --> s1 : … ≤ (∑ x ∈ range 15, ZN x * ∫ (x_1 : Space), 1 / √(d2 x_1 (R (oN + x)) + rexp (lr x) ^ 2) * ((vl ψ) x_1 * (vl ψ) x_1)) + (∑ i ∈ range 15, ZN i * (1.5 * rexp (lr i))) * (kin ψ) ψ
  have s2 := (HI.sum (range 15) fun A _ => (HI.of ((soft_bd (R (oN + A)) (pow_pos (exp_pos (lr A)) 2)).int i0.1)).mul (ZN A)).le
    ((i1.add (i0.mul (∑ A ∈ range 15, ac A))).add (HI.sum (range nV) fun s _ => HI.of ((Ux_bd s).int i0.1))) fun x => by
    --> x : Space
    --> ⊢ ∑ a ∈ range 15, ZN a * (1 / √(d2 x (R (oN + a)) + rexp (lr a) ^ 2) * ((vl ψ) x * (vl ψ) x)) ≤ vmf x * ((vl ψ) x * (vl ψ) x) + (∑ A ∈ range 15, ac A) * ((vl ψ) x * (vl ψ) x) + ∑ a ∈ range nV, Ux a x * ((vl ψ) x * (vl ψ) x)
    simp only [← mul_assoc (ZN _), ← sum_mul, ← add_mul]
    --> ⊢ (∑ i ∈ range 15, ZN i * (1 / √(d2 x (R (oN + i)) + rexp (lr i) ^ 2))) * ((vl ψ) x * (vl ψ) x) ≤ (vmf x + ∑ A ∈ range 15, ac A + ∑ i ∈ range nV, Ux i x) * ((vl ψ) x * (vl ψ) x)
    refine mul_le_mul_of_nonneg_right ?_ (mul_self_nonneg _)
    --> ⊢ ∑ i ∈ range 15, … ≤ vmf x + ∑ A ∈ range 15, ac A + ∑ i ∈ range nV, Ux i x
    have a := sum_le_sum (s := range 15) fun A hA => atom_ok hF (mem_range.1 hA) _ (d2_nn x (R (oN + A)))
    --> a : ∑ i ∈ range 15, -ac i ≤ ∑ i ∈ range 15, ((∑ k ∈ range 3, ∑ j ∈ range nK, mq i k * Ka j |ms i k| * rexp (-Ke j |ms i k| * d2 x (R (oN + i))) + ∑ s ∈ range nV, ∑ n ∈ range (vn s), if va s n = i then vc s n * rexp (-ex (vg s n) * d2 x (R (oN + i))) else 0) + -(ZN i / √(d2 x (R (oN + i)) + rexp (lr i) ^ 2)))
    have b : ∑ A ∈ range 15, ∑ s ∈ range nV, ∑ n ∈ range (vn s), (if va s n = A then vc s n * exp (-ex (vg s n) * d2 x (R (oN + A))) else 0) = ∑ s ∈ range nV, Ux s x := by
      rw [sum_comm]; refine sum_congr rfl fun s hs => ?_
      --> s : ℕ;  hs : s ∈ range nV
      --> ⊢ (∑ x_1 ∈ range 15, ∑ n ∈ range (vn s), if va s n = x_1 then vc s n * rexp (-ex (vg s n) * d2 x (R (oN + x_1))) else 0) = Ux s x
      rw [sum_comm]; refine sum_congr rfl fun n hn => ?_
      --> n : ℕ;  hn : n ∈ range (vn s)  ⊢ (∑ x_1 ∈ range 15, …) = vc s n * (χ (vg s n)) x
      obtain ⟨_, l, e⟩ := hF.vc s (mem_range.1 hs) n (mem_range.1 hn)
      --> left✝ : 0 ≤ vc s n;  l : va s n < 15;  e : ∀ k < 3, raw (vg s n) k = raw (oN + va s n) k
      rw [sum_ite_eq, if_pos (mem_range.2 l), χ_apply]
      --> ⊢ vc s n * rexp (-ex (vg s n) * d2 x (R (oN + va s n))) = vc s n * ga (ex (vg s n)) (R (vg s n)) x
      simp only [ga, R, ce, e 0 (by omega), e 1 (by omega), e 2 (by omega)]
    rw [sum_add_distrib, sum_add_distrib, ← vmf_eq, b] at a
    --> a : ∑ i ∈ range 15, -ac i ≤ vmf x + ∑ s ∈ range nV, Ux s x + ∑ x_1 ∈ range 15, -(ZN x_1 / √(d2 x (R (oN + x_1)) + rexp (lr x_1) ^ 2))
    simp only [sum_neg_distrib, mul_one_div] at a ⊢; /-> a : -∑ x ∈ range 15, ac x ≤ vmf x + ∑ s ∈ range nV, Ux s x + -∑ x_1 ∈ range 15, ZN x_1 / …  ⊢ ∑ x_1 ∈ range 15, ZN x_1 / √(d2 x (R (oN + x_1)) + rexp (lr x_1) ^ 2) ≤ … -/ linarith
  --> s2 : ∑ a ∈ range 15, ZN a * ∫ (x : Space), 1 / √(d2 x (R (oN + a)) + rexp (lr a) ^ 2) * ((vl ψ) x * (vl ψ) x) ≤ (∫ (x : Space), vmf x * ((vl ψ) x * (vl ψ) x)) + (∑ A ∈ range 15, ac A) * (ip (vl ψ)) (vl ψ) + ∑ a ∈ range nV, ∫ (x : Space), Ux a x * ((vl ψ) x * (vl ψ) x)
  obtain ⟨x, ho⟩ := exists_proj (H0 ka kap) (H0_comm _ _) (H0_nn hF.ka.le kap_pos.le) χh M ψ
  --> x : ℕ → ℝ;  ho : ∀ p < M, ((H0 ka kap) (χh p)) (ψ - ∑ q ∈ range M, x q • χh q) = 0
  obtain ⟨e, he⟩ : ∃ e, ψ - ∑ q ∈ range M, x q • χh q = e := ⟨_, rfl⟩
  rw [he] at ho; rw [sub_eq_iff_eq_add'] at he
  --> ho : ∀ p < M, ((H0 ka kap) (χh p)) e = 0;  he : ψ = ∑ q ∈ range M, x q • χh q + e
  have hψ : vl ψ = ∑ p ∈ range M, x p • χ p + vl e := by simp [he]
  have s3 : H0 ka kap ψ ψ = BF M H x x + H0 ka kap e e := by
    have : H0 ka kap (∑ q ∈ range M, x q • χh q) e = 0 := by
      rw [map_sum, LinearMap.sum_apply]; /-> ⊢ ∑ d ∈ range M, ((H0 ka kap) (x d • χh d)) e = 0 -/ exact sum_eq_zero fun p hp => by simp [ho p (mem_range.1 hp)]
    rw [he]; simp only [map_add, LinearMap.add_apply]
    --> ⊢ ((H0 ka kap) (∑ q ∈ range M, x q • χh q)) (∑ q ∈ range M, x q • χh q) + ((H0 ka kap) e) (∑ q ∈ range M, x q • χh q) + (((H0 ka kap) (∑ q ∈ range M, x q • χh q)) e + ((H0 ka kap) e) e) = BF M H x x + ((H0 ka kap) e) e
    rw [H0_comm _ _ e, this, bil_sum]; simp only [H_eq, BF_eq]; /-> ⊢ BF M H x x + 0 + (0 + ((H0 ka kap) e) e) = BF M H x x + ((H0 ka kap) e) e -/ ring
  have s4 := sum_le_sum (s := range nV) fun s hs => group_le hF (mem_range.1 hs) x _ _ hψ
  --> s4 : ∑ i ∈ range nV, ∫ (z : Space), Ux i z * ((vl ψ) z * (vl ψ) z) ≤ ∑ i ∈ range nV, ((BF M (vU i) x x + BF M (fun p q => vi i * ∑ a ∈ range (sz (vf i)), vW i p a * vY i q a) x x + 2 * dot Mz (fun i_1 => dot M (fun p => if iv (vf i) i_1 < sz (vf i) then vW i p (iv (vf i) i_1) else 0) x) fun i => (ip (χ i)) (vl e)) + ∫ (z : Space), (Ux i z + rexp (vt i) * (χ (vw i)) z ^ 2) * ((vl e) z * (vl e) z))
  rw [sum_add_distrib, sum_add_distrib, sum_add_distrib, ← mul_sum, ← dot_sum, ← BF_sum M _ fun s p q => vi s * _] at s4
  --> s4 : … ≤ (∑ x_1 ∈ range nV, BF M (vU x_1) x x + BF M (fun i j => ∑ k ∈ range nV, vi k * ∑ a ∈ range (sz (vf k)), vW k i a * vY k j a) x x + 2 * dot Mz (fun i => ∑ k ∈ range nV, dot M (fun p => if iv (vf k) i < sz (vf k) then vW k p (iv (vf k) i) else 0) x) fun i => (ip (χ i)) (vl e)) + ∑ x ∈ range nV, ∫ (z : Space), (Ux x z + rexp (vt x) * (χ (vw x)) z ^ 2) * ((vl e) z * (vl e) z)
  simp only [← dot_sum] at s4
  --> s4 : … ≤ (… + 2 * dot Mz (fun i => dot M (fun i_1 => ∑ k ∈ range nV, if iv (vf k) i < sz (vf k) then vW k i_1 (iv (vf k) i) else 0) x) fun i => (ip (χ i)) (vl e)) + …
  have s5 := vT_ge hF x
  --> s5 : ∑ s ∈ range nV, BF M (vU s) x x ≤ BF M vT x x + BF M (fun p q => de p q * (ve p * S p p)) x x
  have s6 := fG_ge hF x _ _ hψ
  --> s6 : (-fG fun a => (ip a.1) (vl ψ) * (ip a.2) (vl ψ)) ≤ (BF M FG (fun p => (ip (χ p)) (vl ψ)) fun p => (ip (χ p)) (vl ψ)) + BF M (fun p q => ∑ s ∈ range NS, ∑ a ∈ range (NM + RF), gD p s a * gD q s a) x x + ∑ s ∈ range NS, rexp (lt s) * (ip ((hw (sw s)) (vl e))) ((hw (sw s)) (vl e))
  have s7 := crude hF ho (((HI.sum (range nV) fun s _ => HI.of (f := fun z => (Ux s z + exp (vt s) * χ (vw s) z ^ 2) * (vl e z * vl e z)) (by
    --> s : ℕ;  x✝ : s ∈ range nV
    --> ⊢ Integrable (fun z => (Ux s z + rexp (vt s) * (χ (vw s)) z ^ 2) * ((vl e) z * (vl e) z)) volume
    simp only [sq]; exact ((Ux_bd s).add ((Bd.const _).mul ((V.bd _).mul (V.bd _)))).int (V.int2 _ _))).add
    (HI.sum (range NS) fun s _ => (HI.ip (hw (sw s) (vl e)) (hw (sw s) (vl e))).mul (exp (lt s)))).congr (fun z => by
      --> z : Space
      --> ⊢ ∑ a ∈ range nV, (Ux a z + rexp (vt a) * (χ (vw a)) z ^ 2) * ((vl e) z * (vl e) z) + ∑ a ∈ range NS, rexp (lt a) * (((hw (sw a)) (vl e)) z * ((hw (sw a)) (vl e)) z) = Om z * ((vl e) z * (vl e) z)
      rw [Om, add_mul, sum_mul, sum_mul]; exact congrArg _ (sum_congr rfl fun _ _ => by rw [hw_apply]; ring)) rfl)
  --> s7 : (∑ a ∈ range nV, ∫ (x : Space), (Ux a x + rexp (vt a) * (χ (vw a)) x ^ 2) * ((vl e) x * (vl e) x)) + ∑ a ∈ range NS, rexp (lt a) * (ip ((hw (sw a)) (vl e))) ((hw (sw a)) (vl e)) ≤ (1 - dl) * ((H0 ka kap) e) e
  have s8 := algebra hF x (fun i => ip (χ i) (vl e)) (fun i => ip (χ i) (vl ψ)) _ (fun p => by simp [hψ, dot, ip_χ, mul_comm]) (perp_G hF ho)
  have s9 : fQ (fun a => ip a.1 (vl ψ) * ip a.2 (vl ψ)) = BF M (fun p q => ∑ k ∈ range nO, fO p k * fO q k) (fun i => ip (χ i) (vl ψ)) (fun i => ip (χ i) (vl ψ)) := by
    dsimps; /-> ⊢ … = ∑ x ∈ range nO, (dot M (fun i => fO i x) fun i => (ip (χ i)) (vl ψ)) * dot M (fun i => fO i x) fun i => (ip (χ i)) (vl ψ) -/ simp [fQ, dot]
  rw [← BF_low _ (fun p q => ∑ s ∈ range NS, ∑ a ∈ range (NM + RF), gD p s a * gD q s a) x fun _ _ => by simp only [mul_comm]] at s6
  --> s6 : … ≤ … + BF M (fun i j => if i < j then 0 else tw i j * ∑ s ∈ range NS, ∑ a ∈ range (NM + RF), gD i s a * gD j s a) x x + …
  have mk : ∀ s p q, (if vm s p = 0 then 0 else vi s * ∑ a ∈ range (sz (vf s)), vW s p a * vY s q a) = vi s * ∑ a ∈ range (sz (vf s)), vW s p a * vY s q a :=
    fun s p q => by split_ifs with h <;> simp [vW, h]
  simp only [fA, fF, mk, BF_add, BF_sub] at s8
  rw [H0_def _ _ ψ] at s3
  --> s3 : ka * (kin ψ) ψ + kap * (ip (vl ψ)) (vl ψ) = BF M H x x + ((H0 ka kap) e) e
  nth_rw 1 [ka] at s3
  --> s3 : (1 / 2 - ∑ A ∈ range 15, ZN A * (1.5 * rexp (lr A))) * (kin ψ) ψ + kap * (ip (vl ψ)) (vl ψ) = BF M H x x + ((H0 ka kap) e) e
  simp only [fP_eq hF, s9]
  --> ⊢ 0 ≤ … + (((BF M FP (fun p => (ip (χ p)) (vl ψ)) fun p => (ip (χ p)) (vl ψ)) + fG …) + BF M (fun p q => ∑ k ∈ range nO, fO p k * fO q k) (fun p => (ip (χ p)) (vl ψ)) fun p => (ip (χ p)) (vl ψ))
  linarith

lemma lower_ok (hF : Facts) {ψ} (h : (molecule 42 21 nuclei).IsState ψ) : lower ≤ (molecule 42 21 nuclei).energy ψ := by
  obtain ⟨cd, cs, pl, n⟩ := h
  --> cd : ContDiff ℝ (↑⊤) ψ;  cs : HasCompactSupport ψ;  pl : (molecule 42 21 nuclei).Allowed ψ
  --> n : ∫ (x : Fin 42 → Space), ψ x ^ 2 = 1
  obtain ⟨Ψ, rfl⟩ : ∃ Ψ : V (Fin 42 → Space), (fun x => Ψ x) = ψ := ⟨V.cc ψ cd.continuous cs, rfl⟩
  --> ⊢ lower ≤ (molecule 42 21 nuclei).energy fun x => Ψ x
  have n : ip Ψ Ψ = 1 := by simpa only [sq, ip_def] using n
  have an : Anti (fun a : Fin 42 => decide (a.val < 21)) Ψ := fun i j a b => V.ext (pl i j a (decide_eq_decide.1 b))
  have r := rep an n
  --> r : Rep (g1 Ψ univ) (g2 Ψ univ univ)
  have i0 := HI.ip Ψ Ψ
  --> i0 : HI (fun x => Ψ x * Ψ x) ((ip Ψ) Ψ)
  have sg := cs_sing cd.continuous cs
  --> sg : ∀ (i : Fin 42) (C : (Fin 42 → Space) → Space), Measurable C → (∀ (x : Fin 42 → Space) (y : Space), C (Function.update x i y) = C x) → Integrable (fun x => 1 / ‖x i - C x‖ * (Ψ x * Ψ x)) volume
  obtain ⟨v1, a1, b1⟩ := lift_one cd cs (f := fun γ => fP γ + fG γ + fQ γ) (w := w1)
    (.add (.add (.sum _ fun _ => .sum _ fun _ => .sum _ fun _ => .mul _ (.ev _)) fG_lin) (.sum _ fun _ => .ev _))
    (fun i => (((HI.of (((vmf_bd.comp (measurable_pi_apply i)).add (Bd.const (kap + ∑ A ∈ range 15, ac A))).int i0.1)).sub
      (HI.sum (range 15) fun A _ => (HI.of (sg i (fun _ => R (oN + A)) measurable_const (by simp))).mul (ZN A))).congr
      (fun x => by simp only [w1, sub_mul, sum_mul, mul_assoc]) rfl).1) (one_body hF)
  --> v1 : ℝ
  --> a1 : HI (fun x => ∑ i, (1 / 2 * ∑ k, (fderiv ℝ (fun x => Ψ x) x) (Pi.single i (ek k)) ^ 2 + w1 (x i) * (Ψ x * Ψ x))) v1
  --> b1 : 0 ≤ v1 + (((fP fun a => ((g1 Ψ univ) a.1) a.2) + fG fun a => ((g1 Ψ univ) a.1) a.2) + fQ fun a => ((g1 Ψ univ) a.1) a.2)
  obtain ⟨v2, a2, b2⟩ := lift_two cd.continuous cs f2_lin (wS_bd hF) (f2_le hF)
  --> v2 : ℝ;  a2 : HI (fun x => (∑ i, ∑ j, if i = j then 0 else wS (x i, x j)) * (Ψ x * Ψ x)) v2
  --> b2 : (f2 fun a => g2 Ψ univ univ a.1 a.2.1 a.2.2.1 a.2.2.2) ≤ v2
  obtain ⟨v3, a3, b3⟩ := fG_le hF an n
  --> v3 : ℝ
  --> a3 : HI (fun x => (∑ i, ∑ j, Kf (d2 (x i) (x j)) - 2 * ∑ i, vmf (x i) + Emf) * (Ψ x * Ψ x)) v3
  --> b3 : (2 * fG fun a => ((g1 Ψ univ) a.1) a.2) ≤ v3
  have b4 := f2_ge r
  --> b4 : 2 * ((fP fun a => ((g1 Ψ univ) a.1) a.2) - EP) ≤ f2 fun a => g2 Ψ univ univ a.1 a.2.1 a.2.2.1 a.2.2.2
  have b5 : fQ (fun a => g1 Ψ univ a.1 a.2) ≤ 2 * EO := by
    rw [EO, mul_sum]; refine sum_le_sum fun k _ => (r.pauli _).trans_eq ?_
    --> k : ℕ;  x✝ : k ∈ range nO
    --> ⊢ 2 * (ip (∑ p ∈ range M, fO p k • χ p, ∑ p ∈ range M, fO p k • χ p).1) (∑ p ∈ range M, fO p k • χ p, ∑ p ∈ range M, fO p k • χ p).1 = 2 * ∑ p ∈ range M, (∑ q ∈ range M, S p q * fO q k) * fO p k
    rw [bil_sum, BF_eq]; simp only [ip_χ]; /-> ⊢ (2 * BF M (fun i j => S i j) (fun i => fO i k) fun i => fO i k) = … -/ rfl
  obtain ⟨v4, a4⟩ : ∃ v, HI (fun x => (∑ i, ∑ j, 1 / ‖x i - x j‖) * (Ψ x * Ψ x)) v := by
    simp only [sum_mul]
    --> ⊢ ∃ v, HI (fun x => ∑ x_1, ∑ i, 1 / ‖x x_1 - x i‖ * (Ψ x * Ψ x)) v
    refine ⟨_, HI.sum _ fun i _ => HI.sum _ fun j _ => HI.of ?_⟩
    --> i : Fin 42;  x✝¹ : i ∈ univ;  j : Fin 42;  x✝ : j ∈ univ
    --> ⊢ Integrable (fun x => 1 / ‖x i - x j‖ * (Ψ x * Ψ x)) volume
    by_cases e : j = i
    --> e : j = i
    · simp [e]
    --> e : ¬j = i
    · exact sg i (fun x => x j) (by fun_prop) (by simp [e])
  have ne : ∀ᵐ x : Fin 42 → Space, ∀ i j, i ≠ j → x i ≠ x j := by
    simp only [ae_all_iff]; intro i j e
    --> i j : Fin 42;  e : i ≠ j  ⊢ ∀ᵐ (a : Fin 42 → Space), a i ≠ a j
    have := Measure.addHaar_submodule (volume : Measure (Fin 42 → Space)) (LinearMap.ker (LinearMap.proj (R := ℝ) (φ := fun _ : Fin 42 => Space) i - LinearMap.proj j)) (fun h => by
      --> h : (LinearMap.proj i - LinearMap.proj j).ker = ⊤  ⊢ False
      have := Submodule.eq_top_iff'.1 h (Pi.single i (ek 0))
      --> this : Pi.single i (ek 0) ∈ (LinearMap.proj i - LinearMap.proj j).ker
      simp [e.symm, ek] at this)
    --> this : volume ↑(LinearMap.proj i - LinearMap.proj j).ker = 0
    filter_upwards [compl_mem_ae_iff.2 this] with x hx
    --> x : Fin 42 → Space;  hx : x ∈ (↑(LinearMap.proj i - LinearMap.proj j).ker)ᶜ  ⊢ x i ≠ x j
    simpa [sub_eq_zero] using hx
  have J := (((a1.add (a2.mul (1 / 2))).add (a3.mul (1 / 2))).add (i0.mul (En - Emf / 2 - 21 * ∑ j ∈ range nK, Kc j - 882 * |c0| - 42 * (kap + ∑ A ∈ range 15, ac A))))
  have kn : ∀ x, kinetic (molecule 42 21 nuclei).mass (fun x => Ψ x) x + (molecule 42 21 nuclei).potential x * Ψ x ^ 2 =
      ∑ i, (1 / 2 * ∑ k, fderiv ℝ (fun x => Ψ x) x (Pi.single i (ek k)) ^ 2 + w1 (x i) * (Ψ x * Ψ x)) + 1 / 2 * ((∑ i, ∑ j, 1 / ‖x i - x j‖) * (Ψ x * Ψ x))
      - (∑ i, vmf (x i) + (42 * (kap + ∑ A ∈ range 15, ac A) - En)) * (Ψ x * Ψ x) := fun x => by
    --> x : Fin 42 → Space
    --> ⊢ kinetic (molecule 42 21 nuclei).mass (fun x => Ψ x) x + (molecule 42 21 nuclei).potential x * Ψ x ^ 2 = ∑ i, (1 / 2 * ∑ k, (fderiv ℝ (fun x => Ψ x) x) (Pi.single i (ek k)) ^ 2 + w1 (x i) * (Ψ x * Ψ x)) + 1 / 2 * ((∑ i, ∑ j, 1 / ‖x i - x j‖) * (Ψ x * Ψ x)) - (∑ i, vmf (x i) + (42 * (kap + ∑ A ∈ range 15, ac A) - En)) * (Ψ x * Ψ x)
    rw [pot hF x, sum_add_distrib, ← sum_mul, ← mul_sum]
    --> ⊢ … + (1 / 2 * ∑ i, ∑ j, 1 / ‖x i - x j‖ - ∑ i, ∑ A ∈ range 15, ZN A * (1 / ‖x i - (fun A => R (oN + A)) A‖) + En) * Ψ x ^ 2 = 1 / 2 * ∑ i, … + (∑ i, w1 (x i)) * (Ψ x * Ψ x) + … - …
    simp only [kinetic, molecule, ← sum_div, w1, sum_sub_distrib, sum_add_distrib, sum_const, card_univ, Fintype.card_fin, nsmul_eq_mul, ek]; push_cast; ring
  refine le_trans ?_ (J.2.symm.trans_le (integral_mono_ae J.1 ?_ (ne.mono fun x hx => ?_)))
  --> ⊢ lower ≤ v1 + 1 / 2 * v2 + 1 / 2 * v3 + (En - Emf / 2 - 21 * ∑ j ∈ range nK, Kc j - 882 * |c0| - 42 * (kap + ∑ A ∈ range 15, ac A)) * (ip Ψ) Ψ
  · rw [n, lower]; /-> ⊢ … - EP - 2 * EO - 42 * (kap + ∑ A ∈ range 15, ac A) ≤ v1 + 1 / 2 * v2 + 1 / 2 * v3 + (En - Emf / 2 - 21 * ∑ j ∈ range nK, Kc j - 882 * |c0| - 42 * (kap + ∑ A ∈ range 15, ac A)) * 1 -/ linarith
  --> ⊢ Integrable (fun x => kinetic (molecule 42 21 nuclei).mass (fun x => Ψ x) x + (molecule 42 21 nuclei).potential x * (fun x => Ψ x) x ^ 2) volume
  · simp only [kn]
    --> ⊢ Integrable (fun x => ∑ i, (1 / 2 * ∑ k, (fderiv ℝ (fun x => Ψ x) x) (Pi.single i (ek k)) ^ 2 + w1 (x i) * (Ψ x * Ψ x)) + 1 / 2 * ((∑ i, ∑ j, 1 / ‖x i - x j‖) * (Ψ x * Ψ x)) - (∑ i, vmf (x i) + (42 * (kap + ∑ A ∈ range 15, ac A) - En)) * (Ψ x * Ψ x)) volume
    exact ((a1.add (a4.mul _)).sub (HI.of (((Bd.sum _ fun i _ => vmf_bd.comp (measurable_pi_apply i)).add (Bd.const _)).int i0.1))).1
  --> x : Fin 42 → Space;  hx : ∀ (i j : Fin 42), i ≠ j → x i ≠ x j  ⊢ (long)
  simp only [kn]
  have k : ∀ i j, (if i = j then 0 else wS (x i, x j)) + Kf (d2 (x i) (x j)) ≤ 1 / ‖x i - x j‖ + |c0| + if i = j then ∑ j ∈ range nK, Kc j else 0 := fun i j => by
    --> i j : Fin 42
    --> ⊢ (if i = j then 0 else wS (x i, x j)) + Kf (d2 (x i) (x j)) ≤ 1 / ‖x i - x j‖ + |c0| + if i = j then ∑ j ∈ range nK, Kc j else 0
    split_ifs with e
    --> e : i = j  ⊢ 0 + Kf (d2 (x i) (x j)) ≤ 1 / ‖x i - x j‖ + |c0| + ∑ j ∈ range nK, Kc j
    · simp [e, Kf]
    --> e : ¬i = j  ⊢ wS (x i, x j) + Kf (d2 (x i) (x j)) ≤ 1 / ‖x i - x j‖ + |c0| + 0
    have := (kernel_ok hF _ (d2_nn (x i) (x j))).2 (by rw [d2_eq]; /-> ⊢ 0 < ‖x i - x j‖ ^ 2 -/ exact pow_pos (norm_pos_iff.2 (sub_ne_zero.2 (hx i j e))) _)
    --> this : Kf (d2 (x i) (x j)) + 1 / kk (d2 (x i) (x j)) ≤ 1 / √(d2 (x i) (x j)) + c0
    rw [norm_d2, wS]; /-> ⊢ 1 / kk (d2 (x i, x j).1 (x i, x j).2) + Kf (d2 (x i) (x j)) ≤ 1 / √(d2 (x i) (x j)) + |c0| + 0 -/ linarith [le_abs_self c0]
  have := sum_le_sum (s := univ) fun i _ => sum_le_sum (s := univ) fun j _ => k i j
  --> this : ∑ i, ∑ i_1, ((if i = i_1 then 0 else wS (x i, x i_1)) + Kf (d2 (x i) (x i_1))) ≤ ∑ i, ∑ i_1, (1 / ‖x i - x i_1‖ + |c0| + if i = i_1 then ∑ j ∈ range nK, Kc j else 0)
  --> ⊢ (long)
  simp only [sum_add_distrib, sum_ite_eq, mem_univ, if_true, sum_const, card_univ, Fintype.card_fin, nsmul_eq_mul] at this
  --> this : (∑ x_1, ∑ x_2, if x_1 = x_2 then 0 else wS (x x_1, x x_2)) + ∑ x_1, ∑ x_2, Kf (d2 (x x_1) (x x_2)) ≤ ∑ x_1, ∑ x_2, 1 / ‖x x_1 - x x_2‖ + ↑42 * (↑42 * |c0|) + ↑42 * ∑ j ∈ range nK, Kc j
  --> ⊢ (long)
  push_cast at this
  --> this : … ≤ ∑ x_1, ∑ x_2, 1 / ‖x x_1 - x x_2‖ + 42 * (42 * |c0|) + 42 * ∑ j ∈ range nK, Kc j  ⊢ (long)
  linarith [mul_le_mul_of_nonneg_right this (mul_self_nonneg (Ψ x))]

lemma both (hF : Facts) {a b : ℝ} (ha : a ≤ lower) (hb : upper < b) : Claim a ∧ ¬Claim b := by
  obtain ⟨ψ, s, l⟩ := upper_ok hF hb
  --> ψ : (Fin 42 → Space) → ℝ;  s : (molecule 42 21 nuclei).IsState ψ
  --> l : (molecule 42 21 nuclei).energy ψ < b
  have lb : a ∈ lowerBounds ((molecule 42 21 nuclei).energy '' {ψ | (molecule 42 21 nuclei).IsState ψ}) := by
    rintro _ ⟨φ, h, rfl⟩; /-> φ : (Fin 42 → Space) → ℝ;  h : φ ∈ {ψ | (molecule 42 21 nuclei).IsState ψ}  ⊢ a ≤ (molecule 42 21 nuclei).energy φ -/ exact ha.trans (lower_ok hF h)
  exact ⟨le_csInf ⟨_, ψ, s, rfl⟩ lb, not_le.2 (lt_of_le_of_lt (csInf_le ⟨a, lb⟩ ⟨ψ, s, rfl⟩) l)⟩

end Z
end

theorem main : Facts → Claim (-240.1607) ∧ ¬Claim (-232.1785) :=
  fun hF => Z.both hF hF.low hF.up
```
